# Energy of the cluster Be₂N²⁺ with every distance scaled by about 1.6: bounds proved in Lean

## Problem

I want rigorous lower and upper bounds on the ground-state energy of the cluster Be₂N²⁺ with every distance scaled by about 1.6, in hartree. It has 13 electrons, whose total spin is free. The Hamiltonian is the nonrelativistic Coulomb one, with fixed point nuclei, and the energy includes their repulsion. The Lean file below gives their positions in bohr.

## Result

The exact value is between -83.500992 and -83.100664. The bounds differ by 0.48% of the size of the lower one.

## The claim in Lean 4

```lean
import Mathlib

open MeasureTheory

abbrev Space := EuclideanSpace ℝ (Fin 3)

/-- `N` quantum particles: their masses, their potential energy, and a condition on their wave function. -/
structure Particles (N : ℕ) where
  mass : Fin N → ℝ
  potential : (Fin N → Space) → ℝ
  Allowed : ((Fin N → Space) → ℝ) → Prop

def Particles.IsState {N : ℕ} (S : Particles N) (ψ : (Fin N → Space) → ℝ) : Prop :=
  ContDiff ℝ (⊤ : ℕ∞) ψ ∧ HasCompactSupport ψ ∧ S.Allowed ψ ∧ ∫ x, ψ x ^ 2 = 1

noncomputable def kinetic {N : ℕ} (mass : Fin N → ℝ) (ψ : (Fin N → Space) → ℝ)
    (x : Fin N → Space) : ℝ :=
  ∑ i, ∑ k, fderiv ℝ ψ x (Pi.single i (EuclideanSpace.single k 1)) ^ 2 / (2 * mass i)

noncomputable def Particles.energy {N : ℕ} (S : Particles N) (ψ : (Fin N → Space) → ℝ) : ℝ :=
  ∫ x, (kinetic S.mass ψ x + S.potential x * ψ x ^ 2)

noncomputable def Particles.groundEnergy {N : ℕ} (S : Particles N) : ℝ :=
  sInf (S.energy '' {ψ | S.IsState ψ})

/-- The Pauli principle for electrons, of which the first `up` have spin up and the rest spin down. -/
def Pauli {N : ℕ} (up : ℕ) (ψ : (Fin N → Space) → ℝ) : Prop :=
  ∀ i j : Fin N, i ≠ j → (i.val < up ↔ j.val < up) → ∀ x, ψ (x ∘ Equiv.swap i j) = -ψ x

/-- The Coulomb energy of electrons at `x`, among nuclei given as (charge, position). -/
noncomputable def coulomb {N : ℕ} (nuclei : List (ℝ × Space)) (x : Fin N → Space) : ℝ :=
  ∑ i, ((∑ j ∈ Finset.Iio i, 1 / ‖x i - x j‖) - (nuclei.map fun n => n.1 / ‖x i - n.2‖).sum)

/-- The Coulomb repulsion of the nuclei, with each pair counted once. -/
noncomputable def nuclearRepulsion : List (ℝ × Space) → ℝ
  | [] => 0
  | n :: rest => (rest.map fun m => n.1 * m.1 / ‖n.2 - m.2‖).sum + nuclearRepulsion rest

/-- `N` electrons, `up` of them with spin up, among fixed nuclei. -/
noncomputable def molecule (N up : ℕ) (nuclei : List (ℝ × Space)) : Particles N where
  mass _ := 1
  potential x := coulomb nuclei x + nuclearRepulsion nuclei
  Allowed := Pauli up

/-- The same particles, with a further condition on their wave function. -/
def Particles.restrict {N : ℕ} (S : Particles N) (P : ((Fin N → Space) → ℝ) → Prop) : Particles N :=
  { S with Allowed := fun ψ => S.Allowed ψ ∧ P ψ }

/-- The same particles, with `V` added to their potential energy. -/
def Particles.perturb {N : ℕ} (S : Particles N) (V : (Fin N → Space) → ℝ) : Particles N :=
  { S with potential := fun x => S.potential x + V x }

/-- The energy levels, by the min-max principle. They are counted from 0, with multiplicity. -/
noncomputable def Particles.level {N : ℕ} (S : Particles N) (k : ℕ) : ℝ :=
  sInf {E | ∃ ψ : Fin (k + 1) → (Fin N → Space) → ℝ, ∀ c : Fin (k + 1) → ℝ, ∑ a, c a ^ 2 = 1 →
    S.IsState (∑ a, c a • ψ a) ∧ S.energy (∑ a, c a • ψ a) ≤ E}

noncomputable def mean {N : ℕ} (f ψ : (Fin N → Space) → ℝ) : ℝ :=
  ∫ x, f x * ψ x ^ 2

/-- The value of `A` in the ground state, or its least value if there are several: the lower limit of
`A ψ` as the energy of `ψ` tends to the lowest. -/
noncomputable def Particles.groundValue {N : ℕ} (S : Particles N) (A : ((Fin N → Space) → ℝ) → ℝ) : ℝ :=
  sSup {a | ∃ ε > 0, ∀ ψ, S.IsState ψ → S.energy ψ ≤ S.groundEnergy + ε → a ≤ A ψ}

noncomputable def nuclei : List (ℝ × Space) :=
  [(7, !₂[0, 0, -4.683]), (4, !₂[0, 0, 0.888]), (4, !₂[0, 0, 7.307])]

noncomputable def quantity : ℝ :=
  (molecule 13 7 nuclei).groundEnergy

def Claim (bound : ℝ) : Prop :=
  bound ≤ quantity
```

## Numerical facts

These assertions were checked in ball arithmetic. The proof assumes them, as the proposition `Facts` about exact real numbers, with their definitions in the namespace `Numerics`. A body of `...` stands for an array in the certificate.

```python
# Left out here: 62 repetitive lines, which define qm_gauss_derivative, qm_gauss_coefficient, qm_boys_down, qm_hermite_coulomb, qm_expansion, qm_product, qm_overlap, qm_slopes, qm_triple.

def xat(i0: Nat) -> Nat: ...
def nrad() -> Nat: ...
def rl(i0: Nat) -> Nat: ...
def rat(i0: Nat) -> Nat: ...
def rcnt(i0: Nat) -> Nat: ...
def rexd(i0: Nat, i1: Nat) -> Nat: ...
def xlog(i0: Nat) -> Real: ...
def rcf(i0: Nat, i1: Nat) -> Real: ...
@table(3)
def zc(A: Nat) -> Real:
    return -4.683 if A == 0 else 0.888 if A == 1 else 7.307
def zn(A: Nat) -> Real:
    return 7.0 if A == 0 else 4.0
@table(256)
def xa(e: Nat) -> Real:
    return exp(xlog(e))
def xz(e: Nat) -> Real:
    return zc(xat(e))
def rex(k: Nat, i: Nat) -> Nat:
    return rexd(k, i) % 256
assert all(xat(rex(k, i)) == rat(k) for k in range(nrad()) for i in range(rcnt(k)))
def tm(t: Nat) -> Nat:
    return (t + 1) // 2
def kd(i: Nat, j: Nat) -> Real:
    return real(1) if i == j else real(0)
@table(30, 30)
def bino(n: Nat, k: Nat) -> Real:
    return choose(n, k)
@table(10, 10)
def ynorm(l: Nat, m: Nat) -> Real:
    return sqrt((2 * real(l) + 1) * factorial(l - m) / ((2 + 2 * kd(m, 0)) * pi * factorial(l + m)))
@table(10, 12, 7)
def Lc(m: Nat, j: Nat, i: Nat) -> Real:
    return kd(i, 0) * prod(2 * real(k) + 1 for k in range(m)) if j == 0 else (2 * real(m) + 1) * Lc(m, j - 1, i) if j == 1 else ((2 * real(j) + 2 * real(m) - 1) * Lc(m, j - 1, i) - (real(j) + 2 * real(m) - 1) * (Lc(m, j - 2, i) + (0 if i == 0 else Lc(m, j - 2, i - 1)))) / real(j)
@table(2, 10, 10, 7)
def Lr(k: Nat, m: Nat, j: Nat, i: Nat) -> Real:
    return Lc(m, j, i) if k == 0 else Lc(m, j, i) + (0 if i == 0 else Lc(m, j, i - 1))
@table(30)
def gmu(b: Nat) -> Real:
    return 1 if b == 0 else 0 if b == 1 else (real(b) - 1) / 2 * gmu(b - 2)
def radS(l: Nat, p: Real) -> Real:
    return sqrt(pi / p) * gmu(2 * l + 2) * (1 / p) ** (l + 1) / 2

def nu() -> Nat: ...
def nv() -> Nat: ...
def ngrid(i0: Nat) -> Nat: ...
def uc(i0: Nat) -> Real: ...
def ugd(i0: Nat) -> Real: ...
def vc(i0: Nat) -> Real: ...
def vgd(i0: Nat) -> Real: ...
def lcd(i0: Nat) -> Real: ...
def lgd(i0: Nat) -> Real: ...
def czero() -> Real: ...
def vepsd() -> Real: ...
def gridc(i0: Nat, i1: Nat) -> Real: ...
@table(nu())
def ug(k: Nat) -> Real:
    return abs(ugd(k))
@table(nv())
def vg(k: Nat) -> Real:
    return abs(vgd(k))
def lc(k: Nat) -> Real:
    return abs(lcd(k))
def lg(k: Nat) -> Real:
    return abs(lgd(k))
veps = abs(vepsd())
def grid(g: Nat, t: Nat) -> Real:
    x = real(t) / ngrid(g) * gridc(g, 3) - gridc(g, 4)
    return 0 if t == 0 else exp(gridc(g, 0) + gridc(g, 1) * x + gridc(g, 2) * x ** 3)
def low1(c: Real, g: Real, a: Real, b: Real) -> Real:
    return c * exp(-g * (a if c < 0 else b))
def low0(c: Real, g: Real, a: Real) -> Real:
    return c if g == 0 else c * exp(-g * a) if c < 0 else 0
def ucheck(a: Real, b: Real) -> Real:
    s = a ** 2
    h = b ** 2 - s
    @table(nu())
    def term(k: Nat) -> Real:
        return uc(k) * exp(-ug(k) * s)
    u = sum(term(k) for k in range(nu())) - h * max(0, sum(term(k) * ug(k) for k in range(nu()))) - h ** 2 * sum(abs(term(k)) * ug(k) ** 2 for k in range(nu()))
    return min(u, u * (1 / b + czero() + sum(low1(-lc(k), lg(k), s, b ** 2) for k in range(2))) - 1)
def vcheck(a: Real, b: Real) -> Real:
    t = b ** 2
    v = sum(vc(k) * exp(-vg(k) * t) for k in range(nv()))
    d = sum(vc(k) * exp(-vg(k) * t) * vg(k) for k in range(nv()))
    return min(v * b, (v + (t - a ** 2) * d) * a) + veps / b - 1
utail = sum(low0(uc(k), ug(k), grid(0, ngrid(0)) ** 2) for k in range(nu()))
vtail = sum(low0(vc(k), vg(k), grid(1, ngrid(1)) ** 2) for k in range(nv()))
#@a
assert all(0 < ucheck(grid(0, t), grid(0, t + 1)) for t in range(ngrid(0)))
assert 0 < utail and 1 < utail * (czero() + sum(low0(-lc(k), lg(k), grid(0, ngrid(0)) ** 2) for k in range(2)))
assert all(0 < vcheck(grid(1, t), grid(1, t + 1)) and all(0 <= vc(k) for k in range(nv())) for t in range(ngrid(1)))
assert 0 < vtail and 1 < vtail * grid(1, ngrid(1))

def sgq(i0: Nat) -> Real: ...
def splog(i0: Nat) -> Real: ...
def ethr() -> Real: ...
def sp(A: Nat) -> Real:
    return exp(splog(A))
nV = nv() + 2 + 1
def scrc(A: Nat, k: Nat) -> Real:
    return sgq(A) * lc(k) * sqrt(pi / (sp(A) + lg(k))) ** 3
def scrg(A: Nat, k: Nat) -> Real:
    return sp(A) * lg(k) / (sp(A) + lg(k))
def Vc(A: Nat, k: Nat) -> Real:
    return -zn(A) * vc(k) if k < nv() else scrc(A, k - nv()) if k < nv() + 2 else -ethr() / 3
def Vg(A: Nat, k: Nat) -> Real:
    return vg(k) if k < nv() else scrg(A, k - nv()) if k < nv() + 2 else 0
theta = 1 - 120 * veps
selfE = sum(sgq(B) * scrc(A, k) * sqrt(pi / (sp(B) + scrg(A, k))) ** 3 * exp(-(sp(B) * scrg(A, k) / (sp(B) + scrg(A, k))) * (zc(B) - zc(A)) ** 2) for B in range(3) for A in range(3) for k in range(2))
econst = 28 / 5.571 + 28 / 11.99 + 16 / 6.419 - 78 * czero() - 13 * sum(lc(k) for k in range(2)) / 2 - selfE / 2 + 13 * ethr()

def nsq() -> Nat: ...
def sqa(i0: Nat) -> Nat: ...
def sqb(i0: Nat) -> Nat: ...
def nop() -> Nat: ...
def opid(i0: Nat, i1: Nat) -> Nat: ...
def ope(i0: Nat) -> Nat: ...
def opf(i0: Nat) -> Nat: ...
def xl(i0: Nat) -> Nat: ...
def nmo() -> Nat: ...
def mooff(i0: Nat, i1: Nat) -> Nat: ...
def mox(i0: Nat) -> Nat: ...
def moi(i0: Nat) -> Nat: ...
def moj(i0: Nat) -> Nat: ...
def sqw(k: Nat) -> Real:
    return 1 - kd(sqa(k), sqb(k)) / 2
assert all(sqa(k) < nV and sqb(k) < nV for k in range(nsq()))
assert all(sum(sqw(k) * (kd(sqa(k), a) * kd(sqb(k), b) + kd(sqb(k), a) * kd(sqa(k), b)) for k in range(nsq())) == 1 for a in range(nV) for b in range(nV))
# operators: 0 is the identity, 1 + A is V_A, 4 + A is its square
def onum(o: Nat) -> Nat:
    return 1 if o == 0 else nV if o < 4 else nsq()
def oz(o: Nat) -> Real:
    return zc((o - 1) % 3)
@table(7, nsq())
def oc(o: Nat, k: Nat) -> Real:
    return 1 if o == 0 else Vc(o - 1, k) if o < 4 else 2 * sqw(k) * Vc(o - 4, sqa(k)) * Vc(o - 4, sqb(k))
@table(7, nsq())
def og(o: Nat, k: Nat) -> Real:
    return 0 if o == 0 else Vg(o - 1, k) if o < 4 else Vg(o - 4, sqa(k)) + Vg(o - 4, sqb(k))
def odeg(o: Nat, e: Nat, f: Nat) -> Nat:
    return xl(e) + xl(f) + (4 if o == 0 else 0)
def nok() -> Nat: ...
def okoff(i0: Nat) -> Nat: ...
def oko(i0: Nat) -> Nat: ...
def okk(i0: Nat) -> Nat: ...
@table(3, 3)
def dist2(A: Nat, B: Nat) -> Real:
    return (zc(A) - zc(B)) ** 2
def Kt0(o: Nat, e: Nat, f: Nat, k: Nat) -> Real:
    r = 1 / (xa(e) + xa(f) + og(o, k))
    y = pi * r
    return oc(o, k) * y * sqrt(y) * exp(-(xa(e) * xa(f) * dist2(xat(e), xat(f)) + og(o, k) * (xa(e) * dist2(xat(e), (o - 1) % 3) + xa(f) * dist2(xat(f), (o - 1) % 3))) * r)
def KtC(o: Nat, e: Nat, f: Nat, k: Nat) -> Nat:
    return 1 if opid(e, f) < nop() else 0
@table(nop(), nok())
def KtT(x: Nat, y: Nat) -> Real:
    return Kt0(oko(y), ope(x), opf(x), okk(y)) if KtC(oko(y), ope(x), opf(x), okk(y)) == 1 else 0
def Kt(o: Nat, e: Nat, f: Nat, k: Nat) -> Real:
    return KtT(opid(e, f), okoff(o) + k) if KtC(o, e, f, k) == 1 and oko((okoff(o) + k)) == o and ope((opid(e, f))) == e and opf((opid(e, f))) == f and okk((okoff(o) + k)) == k else Kt0(o, e, f, k)
def erp(i0: Nat) -> Nat: ...
def ncp() -> Nat: ...
def cpe(i0: Nat) -> Nat: ...
def cpf(i0: Nat) -> Nat: ...
def cpid(i0: Nat, i1: Nat) -> Nat: ...
@table(256)
def erep(e: Nat) -> Nat:
    return erp(e) if xlog(erp(e)) == xlog(e) else e
def tquo0(o: Nat, e: Nat, f: Nat, k: Nat) -> Real:
    return og(o, k) / (xa(e) + xa(f) + og(o, k))
def tquoC(o: Nat, e: Nat, f: Nat, k: Nat) -> Nat:
    return 1 if cpid(e, f) < ncp() else 0
@table(ncp(), nok())
def tquoT(x: Nat, y: Nat) -> Real:
    return tquo0(oko(y), cpe(x), cpf(x), okk(y)) if tquoC(oko(y), cpe(x), cpf(x), okk(y)) == 1 else 0
def tquo(o: Nat, e: Nat, f: Nat, k: Nat) -> Real:
    return tquoT(cpid(e, f), okoff(o) + k) if tquoC(o, e, f, k) == 1 and oko((okoff(o) + k)) == o and cpe((cpid(e, f))) == e and cpf((cpid(e, f))) == f and okk((okoff(o) + k)) == k else tquo0(o, e, f, k)
def fpow(c: Real, t: Real, n: Nat) -> Real:
    return c if n == 0 else c * t if n == 1 else fpow(c, t * t, n // 2) if n % 2 == 0 else fpow(c * t, t * t, n // 2)
def Ga0(o: Nat, e: Nat, f: Nat, n: Nat) -> Real:
    return sum(Kt(o, e, f, k) if n == 0 else fpow(Kt(o, e, f, k), tquo(o, erep(e), erep(f), k), n) for k in range(onum(o)))
def GaC(o: Nat, e: Nat, f: Nat, n: Nat) -> Nat:
    return 1 if opid(e, f) < nop() and n <= odeg(o, e, f) else 0
@table(nop(), 7, 23)
def GaT(x: Nat, o: Nat, n: Nat) -> Real:
    return Ga0(o, ope(x), opf(x), n) if GaC(o, ope(x), opf(x), n) == 1 else 0
def Ga(o: Nat, e: Nat, f: Nat, n: Nat) -> Real:
    return GaT(opid(e, f), o, n) if GaC(o, e, f, n) == 1 and ope((opid(e, f))) == e and opf((opid(e, f))) == f else Ga0(o, e, f, n)
def Gb0(o: Nat, e: Nat, f: Nat, i: Nat, j: Nat) -> Real:
    p = xa(e) + xa(f)
    u = xa(f) * (xz(f) - xz(e)) / p
    w = oz(o) - xz(e) - u
    return (1 / p) ** i * sum(bino(j, c) * w ** c * u ** (j - c) * sum(bino(i, b) * (-1) ** b * Ga(o, e, f, c + b) for b in range(i + 1)) for c in range(j + 1))
def GbC(o: Nat, e: Nat, f: Nat, i: Nat, j: Nat) -> Nat:
    return 1 if opid(e, f) < nop() and 2 * i + j <= odeg(o, e, f) else 0
@table(nmo(), 7)
def GbT(x: Nat, o: Nat) -> Real:
    return Gb0(o, ope(mox(x)), opf(mox(x)), moi(x), moj(x)) if GbC(o, ope(mox(x)), opf(mox(x)), moi(x), moj(x)) == 1 else 0
def Gb(o: Nat, e: Nat, f: Nat, i: Nat, j: Nat) -> Real:
    return GbT(mooff(e, f) + (2 * i + j + 1) ** 2 // 4 + i, o) if GbC(o, e, f, i, j) == 1 and ope(mox((mooff(e, f) + (2 * i + j + 1) ** 2 // 4 + i))) == e and opf(mox((mooff(e, f) + (2 * i + j + 1) ** 2 // 4 + i))) == f and moi((mooff(e, f) + (2 * i + j + 1) ** 2 // 4 + i)) == i and moj((mooff(e, f) + (2 * i + j + 1) ** 2 // 4 + i)) == j else Gb0(o, e, f, i, j)
def Gm0(o: Nat, e: Nat, f: Nat, i: Nat, j: Nat) -> Real:
    return factorial(i) * sum(bino(j, b) * gmu(b) * Gb(o, e, f, i + b // 2, j - b) for b in range(j + 1))
def GmC(o: Nat, e: Nat, f: Nat, i: Nat, j: Nat) -> Nat:
    return 1 if opid(e, f) < nop() and 2 * i + j <= odeg(o, e, f) else 0
@table(nmo(), 7)
def GmT(x: Nat, o: Nat) -> Real:
    return Gm0(o, ope(mox(x)), opf(mox(x)), moi(x), moj(x)) if GmC(o, ope(mox(x)), opf(mox(x)), moi(x), moj(x)) == 1 else 0
def Gm(o: Nat, e: Nat, f: Nat, i: Nat, j: Nat) -> Real:
    return GmT(mooff(e, f) + (2 * i + j + 1) ** 2 // 4 + i, o) if GmC(o, e, f, i, j) == 1 and ope(mox((mooff(e, f) + (2 * i + j + 1) ** 2 // 4 + i))) == e and opf(mox((mooff(e, f) + (2 * i + j + 1) ** 2 // 4 + i))) == f and moi((mooff(e, f) + (2 * i + j + 1) ** 2 // 4 + i)) == i and moj((mooff(e, f) + (2 * i + j + 1) ** 2 // 4 + i)) == j else Gm0(o, e, f, i, j)
@table(3, 3, 12, 12)
def shift(A: Nat, B: Nat, d: Nat, b: Nat) -> Real:
    return bino(d, b) * (zc(A) - zc(B)) ** (d - b)
def elem(o: Nat, m: Nat, e: Nat, l: Nat, k: Nat, f: Nat, n: Nat, h: Nat) -> Real:
    J = l - m + 2 * k
    N = n - m + 2 * h
    return ynorm(l, m) * ynorm(n, m) * ((1 + kd(m, 0)) / 2) * sum(Lr(k, m, l - m, i) * sum(Lr(h, m, n - m, j) * sum(shift(xat(e), xat(f), N - 2 * j, b) * Gm(o, e, f, m + i + j, J - 2 * i + b) for b in range(N - 2 * j + 1)) for j in range(N // 2 + 1)) for i in range(J // 2 + 1))
def tco(e: Nat, l: Nat, k: Nat) -> Real:
    return xa(e) * (2 * real(l) + 3) if k == 0 else -2 * xa(e) ** 2
def elemT(m: Nat, e: Nat, l: Nat, f: Nat, n: Nat) -> Real:
    return sum(tco(f, n, h) * elem(0, m, e, l, 0, f, n, h) for h in range(2))
def elemTT(m: Nat, e: Nat, l: Nat, f: Nat, n: Nat) -> Real:
    return sum(tco(e, l, k) * sum(tco(f, n, h) * elem(0, m, e, l, k, f, n, h) for h in range(2)) for k in range(2))
# 7 is T, 8 is its square
def elemO(o: Nat, m: Nat, e: Nat, l: Nat, f: Nat, n: Nat) -> Real:
    return elem(o, m, e, l, 0, f, n, 0) if o < 7 else elemT(m, e, l, f, n) if o == 7 else elemTT(m, e, l, f, n)
def elemS(o: Nat, m: Nat, e: Nat, l: Nat, f: Nat, n: Nat) -> Real:
    return elemO(o, m, e, l, f, n) if f <= e else elemO(o, m, f, n, e, l)
def radO(o: Nat, m: Nat, k: Nat, h: Nat) -> Real:
    return sum(rcf(k, i) * sum(rcf(h, j) * elemS(o, m, rex(k, i), rl(k), rex(h, j), rl(h)) for j in range(rcnt(h))) for i in range(rcnt(k)))
def npr(i0: Nat) -> Nat: ...
def pe(i0: Nat) -> Nat: ...
def pl(i0: Nat) -> Nat: ...
def npm() -> Nat: ...
def pmoff(i0: Nat) -> Nat: ...
def pmm(i0: Nat) -> Nat: ...
def pma(i0: Nat) -> Nat: ...
def pmb(i0: Nat) -> Nat: ...
def PMa0(o: Nat, m: Nat, a: Nat, b: Nat) -> Real:
    return elemS(o, m, pe(a), pl(a), pe(b), pl(b))
def PMaC(o: Nat, m: Nat, a: Nat, b: Nat) -> Nat:
    return 1 if b <= a else 0
@table(9, npm())
def PMaT(o: Nat, x: Nat) -> Real:
    return PMa0(o, pmm(x), pma(x), pmb(x)) if PMaC(o, pmm(x), pma(x), pmb(x)) == 1 else 0
def PMa(o: Nat, m: Nat, a: Nat, b: Nat) -> Real:
    return PMaT(o, pmoff(m) + a * (a + 1) // 2 + b) if PMaC(o, m, a, b) == 1 and pmm((pmoff(m) + a * (a + 1) // 2 + b)) == m and pma((pmoff(m) + a * (a + 1) // 2 + b)) == a and pmb((pmoff(m) + a * (a + 1) // 2 + b)) == b else PMa0(o, m, a, b)
def PM(o: Nat, m: Nat, a: Nat, b: Nat) -> Real:
    return PMa(o, m, a, b) if b <= a else PMa(o, m, b, a)

def srd(i0: Nat, i1: Nat) -> Nat: ...
def sn(i0: Nat, i1: Nat) -> Nat: ...
def C0(i0: Nat, i1: Nat, i2: Nat, i3: Nat) -> Real: ...
def sr(b: Nat, a: Nat) -> Nat:
    return srd(b, a) % 1024
assert all(m <= rl(sr(b, a)) and a < 64 for b in range(2) for m in range(4) for a in range(sn(b, m)))
@table(2, 4, 43, 43)
def Sao(b: Nat, m: Nat, a: Nat, c: Nat) -> Real:
    return radO(0, m, sr(b, a), sr(b, c)) if a < sn(b, m) and c < sn(b, m) else 0
@table(2, 4, 44, 43, 43)
def Og(b: Nat, m: Nat, n: Nat, i: Nat, j: Nat) -> Real:
    return sum(C0(b, m, i, a) * sum(C0(b, m, j, c) * Sao(b, m, a, c) for c in range(sn(b, m))) for a in range(sn(b, m))) if n == 0 else 0 if sn(b, m) < n else Og(b, m, n - 1, i, j) - Og(b, m, n - 1, i, n - 1) * Og(b, m, n - 1, j, n - 1) / Og(b, m, n - 1, n - 1, n - 1) + kd(i, n - 1) * kd(j, n - 1)
assert all(0 < Og(b, m, n, n, n) for b in range(2) for m in range(4) for n in range(sn(b, m)))
def Ow(b: Nat, m: Nat, n: Nat, j: Nat) -> Real:
    return (Og(b, m, n, j, n) - kd(j, n) * sqrt(Og(b, m, n, n, n))) / Og(b, m, n, n, n)
@table(2, 4, 44, 43, 43)
def Oc(b: Nat, m: Nat, n: Nat, j: Nat, a: Nat) -> Real:
    return C0(b, m, j, a) if n == 0 else 0 if sn(b, m) < n else Oc(b, m, n - 1, j, a) - Ow(b, m, n - 1, j) * Oc(b, m, n - 1, n - 1, a)
def Cf(b: Nat, m: Nat, j: Nat, a: Nat) -> Real:
    return Oc(b, m, sn(b, m), j, a)

@table(7, 4, 4)
def Lg(M: Nat, N: Nat, j: Nat) -> Real:
    return choose(N, j) * factorial(M + N) * 2 ** (N - j) / factorial(M + j)
def dfac(n: Nat) -> Nat:
    return 1 if n == 0 else 2 * n * dfac(n - 1)
@table(7, 7)
def twz(M: Nat, n: Nat) -> Nat:
    return dfac(n) if M == 0 else dfac(M + n) // 2
@table(13, 13)
def gcf(v: Nat, k: Nat) -> Real:
    return qm_gauss_coefficient(v, k, 1)
def tsin(t: Nat) -> Nat:
    return 1 if 0 < t and t % 2 == 0 else 0
def adm(M: Nat, a: Nat, b: Nat) -> Nat:
    return 1 if M == a + b or M == (a - b) + (b - a) else 0
# twice the coefficient of T in the product of s and t is cgp - cgm
def cgp(s: Nat, t: Nat, T: Nat) -> Nat:
    return 0 if (tsin(s) + tsin(t) + tsin(T)) % 2 == 1 else (1 if tm(T) == tm(s) + tm(t) and tsin(s) * tsin(t) == 0 else 0) + (1 if tm(T) == (tm(s) - tm(t)) + (tm(t) - tm(s)) and tsin(T) * tsin(min(s, t)) == 0 else 0)
def cgm(s: Nat, t: Nat, T: Nat) -> Nat:
    return 0 if (tsin(s) + tsin(t) + tsin(T)) % 2 == 1 else (1 if tm(T) == tm(s) + tm(t) and tsin(s) * tsin(t) == 1 else 0) + (1 if tm(T) == (tm(s) - tm(t)) + (tm(t) - tm(s)) and tsin(T) * tsin(min(s, t)) == 1 else 0)
@table(7, 7, 13)
def cg(s: Nat, t: Nat, T: Nat) -> Real:
    return (real(cgp(s, t, T)) - real(cgm(s, t, T))) / 2
@table(7, 7, 7, 7, 7)
def an(s: Nat, u: Nat, t: Nat, v: Nat, M: Nat) -> Real:
    return sum(kd(tm(T), M) * (cg(s, u, T) * cg(t, v, T)) for T in range(13))
def Lp(M: Nat, N: Nat, j: Nat, p: Real) -> Real:
    return Lg(M, N, j) * (2 * p) ** (N - j) / (2 * p) ** (M + 2 * N)

def nxp() -> Nat: ...
def xS(i0: Nat) -> Nat: ...
def xe(i0: Nat) -> Nat: ...
def xf(i0: Nat) -> Nat: ...
def xL(i0: Nat) -> Nat: ...
def nq() -> Nat: ...
def nqw() -> Nat: ...
def qo(i0: Nat) -> Nat: ...
def qx(i0: Nat) -> Nat: ...
def taug(i0: Nat) -> Real: ...
@table(nxp())
def xp(x: Nat) -> Real:
    return xa(xe(x)) + xa(xf(x))
@table(nxp())
def xP(x: Nat) -> Real:
    return (xa(xe(x)) * xz(xe(x)) + xa(xf(x)) * xz(xf(x))) / (xa(xe(x)) + xa(xf(x)))
@table(182, nu())
def kg(S: Nat, k: Nat) -> Real:
    return ug(k) + (0 if S < 2 else abs(taug(S - 2)))
def QW0(x: Nat, y: Nat, k: Nat) -> Real:
    m = xp(x) * xp(y) / (xp(x) + xp(y))
    return uc(k) * sqrt(pi / (m + kg(xS(x), k))) ** 3 * exp(-(m * kg(xS(x), k) / (m + kg(xS(x), k))) * (xP(x) - xP(y)) ** 2)
def QWC(x: Nat, y: Nat, k: Nat) -> Nat:
    return 1 if y <= x else 0
@table(nqw(), nu())
def QWT(q: Nat, k: Nat) -> Real:
    return QW0(qx(q), q - qo(qx(q)), k) if QWC(qx(q), q - qo(qx(q)), k) == 1 else 0
def QW(x: Nat, y: Nat, k: Nat) -> Real:
    return QWT(qo(x) + y, k) if QWC(x, y, k) == 1 and qx((qo(x) + y)) == x and (qo(x) + y) - qo(qx((qo(x) + y))) == y else QW0(x, y, k)
def QF0(x: Nat, y: Nat, n: Nat) -> Real:
    m = xp(x) * xp(y) / (xp(x) + xp(y))
    return 2 * pi ** 2 * sqrt(pi / (xp(x) + xp(y))) / (xp(x) * xp(y)) * ((-2 * m) ** n * boys(n, m * (xP(x) - xP(y)) ** 2)) if xS(x) == 1 else sqrt(pi / (xp(x) + xp(y))) ** 3 * (-2 * m) ** n * sum(QW(x, y, k) * (kg(xS(x), k) / (m + kg(xS(x), k))) ** n for k in range(nu()))
def QFC(x: Nat, y: Nat, n: Nat) -> Nat:
    return 1 if y <= x and n <= xL(x) + xL(y) else 0
@table(nq(), 13)
def QFT(q: Nat, n: Nat) -> Real:
    return QF0(qx(q), q - qo(qx(q)), n) if QFC(qx(q), q - qo(qx(q)), n) == 1 else 0
def QF(x: Nat, y: Nat, n: Nat) -> Real:
    return QFT(qo(x) + y, n) if QFC(x, y, n) == 1 and qx((qo(x) + y)) == x and (qo(x) + y) - qo(qx((qo(x) + y))) == y else QF0(x, y, n)
# codes of functions: primitives below 1024, then radial functions, and orbitals from 2048
def fkind(o: Nat, i: Nat) -> Nat:
    return 0 if o == 0 or i < 1024 else 2 if 2048 <= i else 1 if rl(i - 1024) < 4 else 0
def fn(o: Nat, m: Nat, i: Nat) -> Nat:
    return 1 if fkind(o, i) == 0 else rcnt(i - 1024) if fkind(o, i) == 1 else sn(i // 64 - 32, m)
def fc(o: Nat, m: Nat, i: Nat, s: Nat) -> Real:
    return 1 if fkind(o, i) == 0 else rcf(i - 1024, s) if fkind(o, i) == 1 else Cf(i // 64 - 32, m, i % 64, s)
def fi(o: Nat, i: Nat, s: Nat) -> Nat:
    return i if fkind(o, i) == 0 else 256 * rl(i - 1024) + rex(i - 1024, s) if fkind(o, i) == 1 else 1024 + sr(i // 64 - 32, s)
def nden() -> Nat: ...
def dlv(i0: Nat) -> Nat: ...
def dS(i0: Nat) -> Nat: ...
def dM(i0: Nat) -> Nat: ...
def dm1(i0: Nat) -> Nat: ...
def di1(i0: Nat) -> Nat: ...
def dm2(i0: Nat) -> Nat: ...
def di2(i0: Nat) -> Nat: ...
def dh(i0: Nat) -> Nat: ...
def floc(i0: Nat, i1: Nat) -> Nat: ...
def prow(i0: Nat, i1: Nat, i2: Nat) -> Nat: ...
def ptab(i0: Nat) -> Nat: ...
def coff(i0: Nat) -> Nat: ...
def crow(i0: Nat) -> Nat: ...
def dpos(S: Nat, M: Nat, a: Nat, i: Nat, b: Nat, j: Nat) -> Nat:
    return ptab(prow(S, 0 if M == a + b else 1, min(floc(a, i), floc(b, j))) + max(floc(a, i), floc(b, j)))
def dok(r: Nat, lv: Nat, S: Nat, M: Nat, a: Nat, i: Nat, b: Nat, j: Nat) -> Nat:
    return 1 if r < nden() and dlv(r) == lv and dS(r) == S and dM(r) == M and (dm1(r) == a and di1(r) == i and dm2(r) == b and di2(r) == j or dm1(r) == b and di1(r) == j and dm2(r) == a and di2(r) == i) else 0
def dV(r: Nat) -> Nat:
    return (di1(r) // 256 - dm1(r)) + (di2(r) // 256 - dm2(r)) + 1
def do1(r: Nat) -> Nat:
    return 1 - dlv(r) % 2
def do2(r: Nat) -> Nat:
    return 4 - dlv(r)
def dn2(r: Nat) -> Nat:
    return fn(do2(r), dm2(r), di2(r))
@table(nden())
def cn(r: Nat) -> Nat:
    return 0 if dlv(r) == 0 else ((dm1(r) + dm2(r) - dM(r)) // 2 + (di1(r) // 256 - dm1(r)) // 2 + (di2(r) // 256 - dm2(r)) // 2 + 1) * dV(r) if dlv(r) == 1 else fn(do1(r), dm1(r), di1(r)) * dn2(r)
def hco(M: Nat, a: Nat, e: Nat, l: Nat, b: Nat, f: Nat, n: Nat, j: Nat, v: Nat) -> Real:
    return ynorm(l, a) * ynorm(n, b) * sum(Lc(a, l - a, i) * Lc(b, n - b, h) * (Lp(M, (a + b - M) // 2 + i + h, j, xa(e) + xa(f)) * qm_product(xa(e), xz(e), l - a - 2 * i, xa(f), xz(f), n - b - 2 * h, v)) for i in range((l - a) // 2 + 1) for h in range((n - b) // 2 + 1))
def co0(r: Nat, k: Nat) -> Real:
    return hco(dM(r), dm1(r), di1(r) % 256, di1(r) // 256, dm2(r), di2(r) % 256, di2(r) // 256, k // dV(r), k % dV(r)) if dlv(r) == 1 else fc(do1(r), dm1(r), di1(r), k // dn2(r)) * fc(do2(r), dm2(r), di2(r), k % dn2(r))
def ixh(r: Nat, j: Nat, v: Nat) -> Nat:
    return dh(r) if di1(r) // 256 + di2(r) // 256 < dM(r) + 2 * j + v else dh(r) + j * (xL(di1(dh(r))) + 2 - dM(r) - j) + v
def ix0(r: Nat, k: Nat) -> Nat:
    return ixh(r, k // dV(r), k % dV(r)) if dlv(r) == 1 else dpos(dS(r), dM(r), dm1(r), fi(do1(r), di1(r), k // dn2(r)), dm2(r), fi(do2(r), di2(r), k % dn2(r)))
@table(coff(nden()))
def coT(x: Nat) -> Real:
    return co0(crow(x), x - coff(crow(x)))
@table(coff(nden()))
def ixT(x: Nat) -> Nat:
    return ix0(crow(x), x - coff(crow(x)))
def hok(r: Nat, k: Nat, s: Nat) -> Nat:
    return 1 if s < nden() and dlv(s) == 0 and dS(s) == dS(r) and dM(s) == dM(r) and dm1(s) == k // dV(r) and dm2(s) == k % dV(r) and xe(di1(s)) == di1(r) % 256 and xf(di1(s)) == di2(r) % 256 else 0
assert all(dlv(r) != 0 or (dM(r) + 2 * dm1(r) <= 6 and xS(di1(r)) == dS(r)) for r in range(nden()))
assert all(dlv(r) != 1 or (di1(r) < 1024 and di2(r) < 1024 and dm1(r) <= di1(r) // 256 and dm2(r) <= di2(r) // 256 and dM(r) <= dm1(r) + dm2(r) and xe(di1(dh(r))) == di1(r) % 256 and xf(di1(dh(r))) == di2(r) % 256 and all(hok(r, k, ixT(coff(r) + k)) == 1 or coT(coff(r) + k) == 0 for k in range(cn(r)))) for r in range(nden()))
assert all(dlv(r) < 2 or dok(ixT(coff(r) + k), dlv(r) - 1, dS(r), dM(r), dm1(r), fi(do1(r), di1(r), k // dn2(r)), dm2(r), fi(do2(r), di2(r), k % dn2(r))) == 1 for r in range(nden()) for k in range(cn(r)))
assert all(crow(coff(r) + k) == r for r in range(nden()) for k in range(cn(r)))
def rsz(i0: Nat) -> Nat: ...
def rr(i0: Nat, i1: Nat) -> Nat: ...
def ro(i0: Nat, i1: Nat) -> Nat: ...
def rend(i0: Nat, i1: Nat) -> Nat: ...
def Gh0(r: Nat, s: Nat) -> Real:
    v = dm2(r) + dm2(s)
    X = xP(di1(r)) - xP(di1(s))
    return (-1) ** (dM(r) + dm2(s)) * real(twz(dM(r), dm1(r) + dm1(s))) * sum(0 if 2 * k < v else gcf(v, k) * X ** (2 * k - v) * QF(di1(r), di1(s), dM(r) + dm1(r) + dm1(s) + k) for k in range(v + 1))
@table(rsz(0))
def GhT(x: Nat) -> Real:
    r = rr(0, x // 64)
    return Gh0(r, x - ro(0, r)) if ro(0, r) <= x and x - ro(0, r) < rend(0, r) else 0
def Gh(r: Nat, s: Nat) -> Real:
    return GhT(ro(0, r) + s) if s < rend(0, r) and rr(0, (ro(0, r) + s) // 64) == r else Gh0(r, s)
def Ghh(r: Nat, s: Nat) -> Real:
    return Gh(r, s) if s <= r else Gh(s, r)
def Ghp0(r: Nat, s: Nat) -> Real:
    return sum(coT(coff(s) + k) * Ghh(r, ixT(coff(s) + k)) for k in range(cn(s)))
@table(rsz(1))
def GhpT(x: Nat) -> Real:
    r = rr(1, x // 64)
    return Ghp0(r, x - ro(1, r)) if ro(1, r) <= x and x - ro(1, r) < rend(1, r) else 0
def Ghp(r: Nat, s: Nat) -> Real:
    return GhpT(ro(1, r) + s) if s < rend(1, r) and rr(1, (ro(1, r) + s) // 64) == r else Ghp0(r, s)
def Gha0(r: Nat, s: Nat) -> Real:
    return sum(coT(coff(s) + k) * Ghp(r, ixT(coff(s) + k)) for k in range(cn(s)))
@table(rsz(2))
def GhaT(x: Nat) -> Real:
    r = rr(2, x // 64)
    return Gha0(r, x - ro(2, r)) if ro(2, r) <= x and x - ro(2, r) < rend(2, r) else 0
def Gha(r: Nat, s: Nat) -> Real:
    return GhaT(ro(2, r) + s) if s < rend(2, r) and rr(2, (ro(2, r) + s) // 64) == r else Gha0(r, s)
def Gap0(r: Nat, s: Nat) -> Real:
    return sum(coT(coff(s) + k) * Gha(ixT(coff(s) + k), r) for k in range(cn(s)))
@table(rsz(3))
def GapT(x: Nat) -> Real:
    r = rr(3, x // 64)
    return Gap0(r, x - ro(3, r)) if ro(3, r) <= x and x - ro(3, r) < rend(3, r) else 0
def Gap(r: Nat, s: Nat) -> Real:
    return GapT(ro(3, r) + s) if s < rend(3, r) and rr(3, (ro(3, r) + s) // 64) == r else Gap0(r, s)
def Gaa0(r: Nat, s: Nat) -> Real:
    return sum(coT(coff(s) + k) * Gap(r, ixT(coff(s) + k)) for k in range(cn(s)))
@table(rsz(4))
def GaaT(x: Nat) -> Real:
    r = rr(4, x // 64)
    return Gaa0(r, x - ro(4, r)) if ro(4, r) <= x and x - ro(4, r) < rend(4, r) else 0
def Gaa(r: Nat, s: Nat) -> Real:
    return GaaT(ro(4, r) + s) if s < rend(4, r) and rr(4, (ro(4, r) + s) // 64) == r else Gaa0(r, s)
def Gas(r: Nat, s: Nat) -> Real:
    return Gaa(r, s) if s <= r else Gaa(s, r)
def Gax0(r: Nat, s: Nat) -> Real:
    return sum(coT(coff(s) + k) * Gas(r, ixT(coff(s) + k)) for k in range(cn(s)))
@table(rsz(5))
def GaxT(x: Nat) -> Real:
    r = rr(5, x // 64)
    return Gax0(r, x - ro(5, r)) if ro(5, r) <= x and x - ro(5, r) < rend(5, r) else 0
def Gax(r: Nat, s: Nat) -> Real:
    return GaxT(ro(5, r) + s) if s < rend(5, r) and rr(5, (ro(5, r) + s) // 64) == r else Gax0(r, s)
def Gam0(r: Nat, s: Nat) -> Real:
    return sum(coT(coff(s) + k) * Gax(r, ixT(coff(s) + k)) for k in range(cn(s)))
@table(rsz(6))
def GamT(x: Nat) -> Real:
    r = rr(6, x // 64)
    return Gam0(r, x - ro(6, r)) if ro(6, r) <= x and x - ro(6, r) < rend(6, r) else 0
def Gam(r: Nat, s: Nat) -> Real:
    return GamT(ro(6, r) + s) if s < rend(6, r) and rr(6, (ro(6, r) + s) // 64) == r else Gam0(r, s)
def Gmx0(r: Nat, s: Nat) -> Real:
    return sum(coT(coff(s) + k) * Gam(ixT(coff(s) + k), r) for k in range(cn(s)))
@table(rsz(7))
def GmxT(x: Nat) -> Real:
    r = rr(7, x // 64)
    return Gmx0(r, x - ro(7, r)) if ro(7, r) <= x and x - ro(7, r) < rend(7, r) else 0
def Gmx(r: Nat, s: Nat) -> Real:
    return GmxT(ro(7, r) + s) if s < rend(7, r) and rr(7, (ro(7, r) + s) // 64) == r else Gmx0(r, s)
def Gmm0(r: Nat, s: Nat) -> Real:
    return sum(coT(coff(s) + k) * Gmx(r, ixT(coff(s) + k)) for k in range(cn(s)))
@table(rsz(8))
def GmmT(x: Nat) -> Real:
    r = rr(8, x // 64)
    return Gmm0(r, x - ro(8, r)) if ro(8, r) <= x and x - ro(8, r) < rend(8, r) else 0
def Gmm(r: Nat, s: Nat) -> Real:
    return GmmT(ro(8, r) + s) if s < rend(8, r) and rr(8, (ro(8, r) + s) // 64) == r else Gmm0(r, s)
def Gany(r: Nat, s: Nat) -> Real:
    return Gaa(r, s) if dlv(r) == 2 else sum(coT(coff(s) + k) * Gax(ixT(coff(s) + k), r) for k in range(cn(s))) if dlv(r) == 3 else Gmm(r, s)
def GG(r: Nat, s: Nat) -> Real:
    return Gany(r, s) if s <= r else Gany(s, r)
def Gv(S: Nat, M: Nat, a: Nat, i: Nat, b: Nat, k: Nat, c: Nat, j: Nat, d: Nat, l: Nat) -> Real:
    return GG(dpos(S, M, a, i, b, k), dpos(S, M, c, j, d, l)) if adm(M, a, b) == 1 and adm(M, c, d) == 1 else 0
def eri(S: Nat, s: Nat, i: Nat, u: Nat, k: Nat, t: Nat, j: Nat, v: Nat, l: Nat) -> Real:
    return sum(an(s, u, t, v, M) * Gv(S, M, tm(s), i, tm(u), k, tm(t), j, tm(v), l) for M in range(7))
def av(lv: Nat, S: Nat, a: Nat, i: Nat, b: Nat, j: Nat) -> Nat:
    return 1 if dok(dpos(S, a + b, a, i, b, j), lv, S, a + b, a, i, b, j) == 1 and dok(dpos(S, (a - b) + (b - a), a, i, b, j), lv, S, (a - b) + (b - a), a, i, b, j) == 1 else 0
def mc(b: Nat, j: Nat) -> Nat:
    return 2048 + 64 * b + j
assert all(av(4, b, m, mc(b, i), n, mc(b, j)) == 1 for b in range(2) for m in range(4) for i in range(sn(b, m)) for n in range(4) for j in range(sn(b, n)))

def cnn(i0: Nat) -> Nat: ...
def cgn(i0: Nat) -> Nat: ...
def cuS(i0: Nat, i1: Nat) -> Nat: ...
def cul(i0: Nat, i1: Nat) -> Nat: ...
def cid(i0: Nat, i1: Nat, i2: Nat) -> Nat: ...
def cwt(i0: Nat, i1: Nat) -> Real: ...
def ccs(i0: Nat) -> Real: ...
def kap(i0: Nat) -> Real: ...
def gam(S: Nat) -> Real:
    return 0 if S < 2 else abs(taug(S - 2))
def tok(A: Nat, S: Nat, l: Nat, f: Nat) -> Nat:
    return 1 if (2 <= S and l == 0 and f < 256 and xat(f) == A) or (S == 0 and f < 1024 and f < nrad() and rl(f) == l and rat(f) == A) else 0
def tcd(S: Nat, f: Nat) -> Nat:
    return f if 2 <= S else 1024 + f
def G3(p: Real, h: Real, X: Real) -> Real:
    return sqrt(pi / (p + h)) ** 3 * exp(-(p * h / (p + h)) * X ** 2)
def Gk(a: Nat, c: Nat) -> Real:
    return ynorm(0, 0) ** 2 * exp(-(xa(a) * xa(c) / (xa(a) + xa(c))) * (xz(a) - xz(c)) ** 2)
def Gc(a: Nat, c: Nat) -> Real:
    return (xa(a) * xz(a) + xa(c) * xz(c)) / (xa(a) + xa(c))
def G6(g: Real, p: Real, q: Real, X: Real) -> Real:
    return sqrt(pi / (q + g)) ** 3 * G3(p, q * g / (q + g), X)
def Gee(g: Real, a: Nat, b: Nat, c: Nat, d: Nat) -> Real:
    return Gk(a, c) * Gk(b, d) * G6(g, xa(a) + xa(c), xa(b) + xa(d), Gc(a, c) - Gc(b, d))
def pw1(k: Nat, p: Real) -> Real:
    return sum(rcf(k, i) * radS(rl(k), xa(rex(k, i)) + p) for i in range(rcnt(k)))
@table(nrad(), nrad())
def Sone(k: Nat, h: Nat) -> Real:
    return sum(rcf(h, j) * pw1(k, xa(rex(h, j))) for j in range(rcnt(h))) if rl(k) == rl(h) and rat(k) == rat(h) else 0
def pw2(k: Nat, g: Real, p: Real, q: Real) -> Real:
    return ynorm(0, 0) ** 2 * sqrt(pi / (q + g)) ** 3 * (g / (q + g)) ** rl(k) * pw1(k, p + q * g / (q + g))
def npw() -> Nat: ...
def pwS(i0: Nat) -> Nat: ...
def pwa(i0: Nat) -> Nat: ...
def pwb(i0: Nat) -> Nat: ...
def pwk(i0: Nat, i1: Nat) -> Nat: ...
def pwe(i0: Nat, i1: Nat) -> Nat: ...
def pwi(i0: Nat, i1: Nat) -> Nat: ...
def pwj(i0: Nat, i1: Nat) -> Nat: ...
def npp() -> Nat: ...
def ppl(i0: Nat, i1: Nat) -> Nat: ...
def ppe(i0: Nat, i1: Nat) -> Nat: ...
def ppf(i0: Nat, i1: Nat) -> Nat: ...
def ppj(i0: Nat, i1: Nat, i2: Nat) -> Nat: ...
def pwp0(S: Nat, a: Nat, b: Nat, l: Nat, e: Nat, f: Nat) -> Real:
    q = xa(b) + xa(f)
    return radS(l, xa(e) + (xa(a) + q * gam(S) / (q + gam(S))))
def pwpC(S: Nat, a: Nat, b: Nat, l: Nat, e: Nat, f: Nat) -> Nat:
    return 1 if 0 < ppj(l, e, f) else 0
@table(360, npp())
def pwpT(x: Nat, y: Nat) -> Real:
    return pwp0(pwS(x), pwa(x), pwb(x), ppl(x // 120, y), ppe(x // 120, y), ppf(x // 120, y)) if pwpC(pwS(x), pwa(x), pwb(x), ppl(x // 120, y), ppe(x // 120, y), ppf(x // 120, y)) == 1 else 0
def pwp(S: Nat, a: Nat, b: Nat, l: Nat, e: Nat, f: Nat) -> Real:
    return pwpT(pwi(S, a), ppj(l, e, f)) if pwpC(S, a, b, l, e, f) == 1 and pwS((pwi(S, a))) == S and pwa((pwi(S, a))) == a and pwb((pwi(S, a))) == b and ppl((pwi(S, a)) // 120, (ppj(l, e, f))) == l and ppe((pwi(S, a)) // 120, (ppj(l, e, f))) == e and ppf((pwi(S, a)) // 120, (ppj(l, e, f))) == f else pwp0(S, a, b, l, e, f)
def pwm0(S: Nat, a: Nat, b: Nat, k: Nat, e: Nat) -> Real:
    q = xa(b) + xa(e)
    return ynorm(0, 0) ** 2 * sqrt(pi / (q + gam(S))) ** 3 * (gam(S) / (q + gam(S))) ** rl(k) * sum(rcf(k, i) * pwp(S, a, b, rl(k), rex(k, i), e) for i in range(rcnt(k)))
def pwmC(S: Nat, a: Nat, b: Nat, k: Nat, e: Nat) -> Nat:
    return 1 if 0 < pwj(k, e) else 0
@table(360, npw())
def pwmT(x: Nat, y: Nat) -> Real:
    return pwm0(pwS(x), pwa(x), pwb(x), pwk(x // 120, y), pwe(x // 120, y)) if pwmC(pwS(x), pwa(x), pwb(x), pwk(x // 120, y), pwe(x // 120, y)) == 1 else 0
def pwm(S: Nat, a: Nat, b: Nat, k: Nat, e: Nat) -> Real:
    return pwmT(pwi(S, a), pwj(k, e)) if pwmC(S, a, b, k, e) == 1 and pwS((pwi(S, a))) == S and pwa((pwi(S, a))) == a and pwb((pwi(S, a))) == b and pwk((pwi(S, a)) // 120, (pwj(k, e))) == k and pwe((pwi(S, a)) // 120, (pwj(k, e))) == e else pwm0(S, a, b, k, e)
def Oer(S: Nat, a: Nat, b: Nat, l: Nat, k: Nat, h: Nat) -> Real:
    return (2 * real(l) + 1) * sum(rcf(h, j) * pwm(S, a, b, k, rex(h, j)) for j in range(rcnt(h)))
def Ott(S: Nat, l: Nat, a: Nat, b: Nat, T: Nat, n: Nat, c: Nat, d: Nat) -> Real:
    return (Gee(gam(S) + gam(T), a, b, c, d) if 2 <= T else Oer(S, a, b, n, c, d)) if 2 <= S else Oer(T, c, d, l, a, b) if 2 <= T else (2 * real(l) + 1) * (Sone(a, c) * Sone(b, d)) if l == n else 0
@table(3, 220, 220)
def OTT(A: Nat, i: Nat, j: Nat) -> Real:
    return sum(sum(Ott(cuS(A, i), cul(A, i), cid(A, i, o), cid(A, i, 1 - o), cuS(A, j), cul(A, j), cid(A, j, u), cid(A, j, 1 - u)) for u in range(2)) for o in range(2)) if j <= i and i < cnn(A) + cgn(A) else 0
def cwr(A: Nat, i: Nat) -> Real:
    return cwt(A, i) if i < cnn(A) else -1
@table(3)
def cres(A: Nat) -> Real:
    return sum(cwr(A, i) * sum(cwr(A, j) * OTT(A, max(i, j), min(i, j)) for j in range(cnn(A) + cgn(A))) for i in range(cnn(A) + cgn(A)))
@table(3)
def ctt(A: Nat) -> Real:
    return sum(sum(Sone(cid(A, cnn(A) + k, 1), cid(A, cnn(A) + k, 1)) for t in range(2 * cul(A, cnn(A) + k) + 1)) for k in range(cgn(A)))
assert all(tok(A, cuS(A, i), cul(A, i), cid(A, i, o)) == 1 for A in range(3) for i in range(cnn(A) + cgn(A)) for o in range(2))
assert all(0 < ctt(A) and 0 < ccs(A) and 2 * ctt(A) + cres(A) / ccs(A) < kap(A) for A in range(3))
@table(4, 7, 7, 7)
def anq(n: Nat, s: Nat, t: Nat, M: Nat) -> Real:
    return an(0, s, 0, t, M) if n == 0 else an(2 * n - 1, s, 2 * n - 1, t, M) + an(2 * n, s, 2 * n, t, M)
assert all(anq(n, s, t, M) == kd(s, t) * anq(n, 2 * tm(s), 2 * tm(s), M) for n in range(4) for s in range(7) for t in range(7) for M in range(7))
assert all(cul(A, i) < 4 and all(av(2, cuS(A, i), n, tcd(cuS(A, i), cid(A, i, o)), m, 1024 + sr(0, a)) == 1 for o in range(2) for m in range(4) for a in range(sn(0, m)) for n in range(cul(A, i) + 1)) for A in range(3) for i in range(cnn(A)))
assert all(2 <= cuS(B, j) or all(av(2, cuS(A, i), n, tcd(cuS(A, i), cid(A, i, o)), m, tcd(cuS(B, j), cid(B, j, u))) == 1 for m in range(cul(B, j) + 1) for n in range(cul(A, i) + 1)) for A in range(3) for B in range(3) for i in range(cnn(A)) for j in range(cnn(B)) for o in range(2) for u in range(2))
def Uv(S: Nat, l: Nat, f: Nat, g: Nat, m: Nat, i: Nat, j: Nat) -> Real:
    return sum(sum(anq(n, 2 * m, 2 * m, M) * Gv(S, M, n, tcd(S, f), m, i, n, tcd(S, g), m, j) for M in range(7)) for n in range(l + 1))
def Utr(S: Nat, l: Nat, a: Nat, b: Nat, T: Nat, n: Nat, c: Nat, d: Nat) -> Real:
    return sum(Uv(S, l, a, b, tm(t), tcd(T, c), tcd(T, d)) for t in range(2 * n + 1))
def Utt(S: Nat, l: Nat, a: Nat, b: Nat, T: Nat, n: Nat, c: Nat, d: Nat) -> Real:
    return (sum(uc(k) * Gee(ug(k) + (gam(S) + gam(T)), a, b, c, d) for k in range(nu())) if 2 <= S else Utr(T, n, c, d, S, l, a, b)) if 2 <= T else Utr(S, l, a, b, T, n, c, d)
@table(3, 3, 128)
def Uei(A: Nat, B: Nat, i: Nat) -> Real:
    return sum(cwt(B, j) * sum(sum(Utt(cuS(A, i), cul(A, i), cid(A, i, o), cid(A, i, 1 - o), cuS(B, j), cul(B, j), cid(B, j, u), cid(B, j, 1 - u)) for u in range(2)) for o in range(2)) for j in range(cnn(B))) if i < cnn(A) else 0
@table(3, 3)
def Uee(A: Nat, B: Nat) -> Real:
    return sum(cwt(A, i) * Uei(A, B, i) for i in range(cnn(A)))
@table(3, 4, 43, 43)
def UeA(A: Nat, m: Nat, a: Nat, c: Nat) -> Real:
    return sum(cwt(A, i) * sum(Uv(cuS(A, i), cul(A, i), cid(A, i, o), cid(A, i, 1 - o), m, 1024 + sr(0, a), 1024 + sr(0, c)) for o in range(2)) for i in range(cnn(A))) if a < sn(0, m) and c < sn(0, m) else 0
def UeM(A: Nat, m: Nat, i: Nat, j: Nat) -> Real:
    return sum(Cf(0, m, i, a) * sum(Cf(0, m, j, c) * UeA(A, m, a, c) for c in range(sn(0, m))) for a in range(sn(0, m)))
assert all(cuS(A, cnn(A) + k) < 2 for A in range(3) for k in range(cgn(A)))

def hn(i0: Nat) -> Nat: ...
def hk(i0: Nat, i1: Nat, i2: Nat) -> Nat: ...
def hth(i0: Nat) -> Real: ...
def hz(i0: Nat) -> Real: ...
def hca() -> Real: ...
def hmin(i0: Nat) -> Real: ...
def hlev(A: Nat, n: Nat) -> Real:
    return -(hz(A) / (real(n) + 1)) ** 2 / 2
def hwt(A: Nat, n: Nat) -> Real:
    return hth(A) * (hlev(A, hn(A)) - hlev(A, n))
def slat(k: Nat, c: Real, b: Real) -> Real:
    return sqrt(pi / b) / 2 * exp(c ** 2 / (4 * b)) * (1 - erf(c / (2 * sqrt(b)))) if k == 0 else ((1 if k == 1 else (real(k) - 1) * slat(k - 2, c, b)) - c * slat(k - 1, c, b)) / (2 * b)
def herr(A: Nat, l: Nat, j: Nat) -> Real:
    k = hk(A, l, j)
    c = hz(A) / (real(j) + l + 1)
    return 1 - 2 * sum(sqrt(hz(A)) / (real(j) + l + 1) * (2 * c) ** (l + 1) * sqrt(factorial(j) / factorial(j + 2 * l + 1)) * ((-1) ** s * choose(j + (2 * l + 1), s + (2 * l + 1)) / factorial(s) * (2 * c) ** s) * sum(rcf(k, i) * slat(2 * l + 2 + s, c, xa(rex(k, i)) - hca()) for i in range(rcnt(k))) for s in range(j + 1)) + sum(rcf(k, i) * sum(rcf(k, s) * radS(l, xa(rex(k, i)) - hca() + (xa(rex(k, s)) - hca())) for s in range(rcnt(k))) for i in range(rcnt(k)))
def ccheck(A: Nat, a: Real, b: Real) -> Real:
    return sum(low1(Vc(A, k), Vg(A, k), a ** 2, b ** 2) for k in range(nV)) + low1(hth(A) * hlev(A, hn(A)), 2 * hca(), a ** 2, b ** 2) + hth(A) * hz(A) * exp(-(2 * hca()) * b ** 2) / b
def delta() -> Real: ...
#@a
assert 0 < hca() and 0 < delta() and sum(hth(A) for A in range(3)) <= theta
assert all(0 < hth(A) and 0 < hz(A) and hmin(A) <= sum(low0(Vc(A, k), Vg(A, k), grid(2, ngrid(2)) ** 2) for k in range(nV)) + low0(hth(A) * hlev(A, hn(A)), 2 * hca(), grid(2, ngrid(2)) ** 2) for A in range(3))
assert all(hmin(A) <= ccheck(A, grid(2, t), grid(2, t + 1)) for A in range(3) for t in range(ngrid(2)))
assert all(hk(A, l, j) < nrad() and rl(hk(A, l, j)) == l and rat(hk(A, l, j)) == A and 0 <= hwt(A, j + l) and all(hca() < xa(rex(hk(A, l, j), i)) for i in range(rcnt(hk(A, l, j)))) for A in range(3) for l in range(hn(A)) for j in range(hn(A) - l))
assert delta() <= show(sum(hmin(A) - hth(A) * hca() - sum((2 * real(l) + 1) * (2 * hwt(A, j + l) * herr(A, l, j)) for l in range(hn(A)) for j in range(hn(A) - l)) for A in range(3)))

def nF(i0: Nat) -> Nat: ...
def pid(i0: Nat, i1: Nat) -> Nat: ...
def wlen(i0: Nat, i1: Nat) -> Nat: ...
def woff(i0: Nat, i1: Nat) -> Nat: ...
def widx(i0: Nat) -> Nat: ...
def wv(i0: Nat, i1: Nat) -> Real: ...
def geps() -> Real: ...
assert all(m <= pl(a) for m in range(10) for a in range(npr(m)))
assert all(pid(k, i) < npr(m) and pe(pid(k, i)) == rex(k, i) and pl(pid(k, i)) == rl(k) for m in range(10) for k in range(nF(m)) for i in range(rcnt(k)))
assert all(widx(woff(m, k) + s) < npr(m) for m in range(10) for k in range(nF(m)) for s in range(wlen(m, k)))
assert all(l < 10 and hk(A, l, j) < nF(m) for A in range(3) for l in range(hn(A)) for j in range(hn(A) - l) for m in range(l + 1))
@table(nF(0))
def lam(k: Nat) -> Real:
    return sum(kd(hk(A, l, j), k) * (2 * hwt(A, j + l)) for A in range(3) for l in range(hn(A)) for j in range(hn(A) - l))
def PX(c: Nat, m: Nat, a: Nat, b: Nat) -> Real:
    return theta * PM(7, m, a, b) if c == 0 else PM(c, m, a, b)
@table(10, npr(0), npr(0))
def PQ(m: Nat, a: Nat, b: Nat) -> Real:
    return 4 / delta() * (theta ** 2 * PM(8, m, a, b) + sum(PM(4 + A, m, a, b) for A in range(3))) - sum(PX(c, m, a, b) for c in range(4)) if a < npr(m) and b < npr(m) else 0
@table(10, nF(0), npr(0))
def SF(m: Nat, k: Nat, a: Nat) -> Real:
    return sum(rcf(k, i) * PM(0, m, a, pid(k, i)) for i in range(rcnt(k))) if k < nF(m) and a < npr(m) else 0
@table(10, nF(0), nF(0))
def bW(m: Nat, j: Nat, k: Nat) -> Real:
    return sum(wv(0, woff(m, j) + s) * SF(m, k, widx(woff(m, j) + s)) for s in range(wlen(m, j))) if j < nF(m) and k < nF(m) else 0
@table(10, nF(0), nF(0))
def cW(m: Nat, j: Nat, k: Nat) -> Real:
    return kd(j, k) - lam(k) * bW(m, j, k)
@table(nF(0), npr(0))
def Fd(k: Nat, a: Nat) -> Real:
    return sum(rcf(k, i) if pid(k, i) == a else 0 for i in range(rcnt(k)))
@table(10, nF(0), npr(0))
def Rz(m: Nat, j: Nat, a: Nat) -> Real:
    return sum(cW(m, j, k) * Fd(k, a) for k in range(nF(m))) - sum(sum(wv(A + 1, woff(m, j) + s) for A in range(3)) if widx(woff(m, j) + s) == a else 0 for s in range(wlen(m, j))) if j < nF(m) and a < npr(m) else 0
def OW(o: Nat, c: Nat, m: Nat, j: Nat, a: Nat) -> Real:
    return sum(wv(c, woff(m, j) + s) * PM(o, m, a, widx(woff(m, j) + s)) for s in range(wlen(m, j)))
@table(3, 10, nF(0), npr(0))
def SR(A: Nat, m: Nat, j: Nat, a: Nat) -> Real:
    return OW(0, A + 1, m, j, a) if j < nF(m) and a < npr(m) else 0
@table(10, nF(0), npr(0))
def Yz(m: Nat, j: Nat, a: Nat) -> Real:
    return sum(cW(m, j, k) * SF(m, k, a) for k in range(nF(m))) - sum(SR(A, m, j, a) for A in range(3)) - 2 * theta * OW(7, 0, m, j, a) if j < nF(m) and a < npr(m) else 0
@table(4, 10, nF(0), npr(0))
def Yw(c: Nat, m: Nat, j: Nat, a: Nat) -> Real:
    return (sum(wv(0, woff(m, j) + s) * PQ(m, a, widx(woff(m, j) + s)) for s in range(wlen(m, j))) if c == 0 else SR(c - 1, m, j, a) - 2 * OW(c, 0, m, j, a)) if j < nF(m) and a < npr(m) else 0
@table(10, nF(0), nF(0))
def Nw(m: Nat, i: Nat, j: Nat) -> Real:
    return 2 * bW(m, i, j) - sum(lam(k) * bW(m, i, k) * bW(m, j, k) for k in range(nF(m))) + sum(wv(0, woff(m, i) + s) * Yw(0, m, j, widx(woff(m, i) + s)) for s in range(wlen(m, i))) + 4 / delta() * (sum(Rz(m, i, a) * Yz(m, j, a) for a in range(npr(m))) + sum(wv(A + 1, woff(m, i) + s) * Yw(A + 1, m, j, widx(woff(m, i) + s)) for A in range(3) for s in range(wlen(m, i)))) if i < nF(m) and j < nF(m) else 0
@table(10, nF(0), nF(0))
def Ns(m: Nat, i: Nat, j: Nat) -> Real:
    return (Nw(m, i, j) + Nw(m, j, i)) / 2 + kd(i, j) * abs(geps())

def otd(i0: Nat) -> Nat: ...
def oi(i0: Nat) -> Nat: ...
def kinv(i0: Nat, i1: Nat) -> Real: ...
def ot(p: Nat) -> Nat:
    return otd(p) % 7
def oty(t: Nat, k: Nat) -> Nat:
    return 2 * tm(t) - (1 - k)
def osg(t: Nat, k: Nat) -> Real:
    return 1 if k == 0 or t % 2 == 1 else 0 if t == 0 else -1
def on2(t: Nat) -> Real:
    return 1 if t == 0 else 1 / 2
@table(7)
def onu(t: Nat) -> Real:
    return sqrt(on2(t))
def om(t: Nat) -> Nat:
    return tm(t) if t % 2 == 1 else 16 - tm(t)
assert all(oi(p) < sn(0, tm(ot(p))) for p in range(119))
assert all(p == q or ot(p) != ot(q) or oi(p) != oi(q) for p in range(119) for q in range(119))
def ovl(s: Nat, k: Nat, t: Nat, l: Nat) -> Real:
    return osg(s, k) * osg(t, l) * kd(oty(s, k), oty(t, l))
assert all(on2(s) * (ovl(s, 0, t, 0) + ovl(s, 1, t, 1)) == kd(s, t) and ovl(s, 1, t, 0) == 0 and ovl(s, 0, t, 1) == 0 and ((om(s) + om(t)) % 16 == 0 or ovl(s, 0, t, 0) == ovl(s, 1, t, 1)) for s in range(7) for t in range(7))
def an4(s: Nat, t: Nat, u: Nat, v: Nat, M: Nat, a: Nat, b: Nat, c: Nat, d: Nat) -> Real:
    return osg(s, a) * osg(t, b) * osg(u, c) * osg(v, d) * an(oty(s, a), oty(u, c), oty(t, b), oty(v, d), M)
def anR(s: Nat, t: Nat, u: Nat, v: Nat, M: Nat) -> Real:
    return an4(s, t, u, v, M, 0, 0, 0, 0) - an4(s, t, u, v, M, 0, 0, 1, 1) - an4(s, t, u, v, M, 1, 1, 0, 0) + an4(s, t, u, v, M, 1, 1, 1, 1) + an4(s, t, u, v, M, 0, 1, 0, 1) + an4(s, t, u, v, M, 0, 1, 1, 0) + an4(s, t, u, v, M, 1, 0, 0, 1) + an4(s, t, u, v, M, 1, 0, 1, 0)
def anI(s: Nat, t: Nat, u: Nat, v: Nat, M: Nat) -> Real:
    return an4(s, t, u, v, M, 0, 0, 0, 1) + an4(s, t, u, v, M, 0, 0, 1, 0) - an4(s, t, u, v, M, 1, 1, 0, 1) - an4(s, t, u, v, M, 1, 1, 1, 0) - an4(s, t, u, v, M, 0, 1, 0, 0) - an4(s, t, u, v, M, 1, 0, 0, 0) + an4(s, t, u, v, M, 0, 1, 1, 1) + an4(s, t, u, v, M, 1, 0, 1, 1)
@table(7, 7)
def Mdf(s: Nat, u: Nat) -> Nat:
    return min((om(s) + 16 - om(u)) % 16, (om(u) + 16 - om(s)) % 16) % 7
@table(7, 7, 7, 7)
def anc(s: Nat, t: Nat, u: Nat, v: Nat) -> Real:
    return onu(s) * onu(t) * onu(u) * onu(v) * anR(s, t, u, v, Mdf(s, u))
assert all(anI(s, t, u, v, M) == 0 and (M == Mdf(s, u) and (om(s) + om(t)) % 16 == (om(u) + om(v)) % 16 or anR(s, t, u, v, M) == 0) for s in range(7) for t in range(7) for u in range(7) for v in range(7) for M in range(7))
def Gv4(p: Nat, q: Nat, r: Nat, s: Nat, M: Nat) -> Real:
    return Gv(0, M, tm(ot(p)), mc(0, oi(p)), tm(ot(r)), mc(0, oi(r)), tm(ot(q)), mc(0, oi(q)), tm(ot(s)), mc(0, oi(s)))
@table(14161)
def pM(x: Nat) -> Nat:
    return (om(ot(x // 119)) + om(ot(x % 119))) % 16
def UeQ(A: Nat, p: Nat, q: Nat) -> Real:
    return onu(ot(p)) * onu(ot(q)) * (ovl(ot(p), 0, ot(q), 0) - ovl(ot(p), 1, ot(q), 1)) * UeM(A, tm(ot(p)), oi(p), oi(q))
@table(3, 14161)
def UeP(A: Nat, x: Nat) -> Real:
    return UeQ(A, x // 119, x % 119) if pM(x) == 0 else 0
@table(3, 14161)
def yee(A: Nat, x: Nat) -> Real:
    return sum(kinv(A, B) * UeP(B, x) for B in range(3))
@table(3, 14161)
def wee(A: Nat, x: Nat) -> Real:
    return 2 * UeP(A, x) + kap(A) * yee(A, x) + sum(Uee(A, B) * yee(B, x) for B in range(3))
def Ucr(x: Nat, y: Nat) -> Real:
    return sum(yee(A, x) * wee(A, y) for A in range(3))
def Upl(x: Nat, y: Nat) -> Real:
    return anc(ot(x // 119), ot(x % 119), ot(y // 119), ot(y % 119)) * Gv4(x // 119, x % 119, y // 119, y % 119, Mdf(ot(x // 119), ot(y // 119)))
def Ufl(x: Nat, y: Nat) -> Real:
    return Upl(x, y) + Ucr(x, y) if pM(x) == 0 else Upl(x, y)

def ynl(i0: Nat) -> Nat: ...
def ycl(i0: Nat, i1: Nat) -> Nat: ...
def yrow(i0: Nat, i1: Nat) -> Nat: ...
def yrk(i0: Nat) -> Nat: ...
def yo(i0: Nat) -> Nat: ...
def ygo(i0: Nat) -> Nat: ...
def ygr(i0: Nat) -> Nat: ...
def ygn() -> Nat: ...
def ysg(i0: Nat, i1: Nat) -> Real: ...
def yv(i0: Nat) -> Real: ...
def ycode0(k: Nat) -> Nat:
    return 14161 * k
def ycode1(k: Nat, a: Nat) -> Nat:
    return 14161 * k + a
def ycode2(k: Nat, a: Nat, b: Nat) -> Nat:
    return 14161 * k + 119 * a + b
def ycode3(k: Nat, a: Nat, b: Nat, c: Nat) -> Nat:
    return 14161 * k + 81 * a + 9 * b + c
def GR0(i: Nat, j: Nat) -> Real:
    return sum(yv(yo(i) + k) * yv(yo(j) + k) for k in range(min(yrk(i), yrk(j))))
@table(ygn())
def GRT(x: Nat) -> Real:
    return GR0(ygr(x // 8), x - ygo(ygr(x // 8)))
def GR1(i: Nat, j: Nat) -> Real:
    return GRT(ygo(i) + j) if ygr((ygo(i) + j) // 8) == i else GR0(i, j)
def GR(i: Nat, j: Nat) -> Real:
    return GR1(i, j) if j <= i else GR1(j, i)
def GLy(i: Nat, j: Nat) -> Real:
    return sum(ysg(i, l) * ysg(j, l) * GR(yrow(i, l), yrow(j, l)) if ycl(i, l) == ycl(j, l) else 0 for l in range(min(ynl(i), ynl(j))))
def SQs0() -> Real:
    return (2 * sum(sum(GLy(ycode2(0, x, y), ycode2(0, x, y)) for y in range(119)) for x in range(119)) + 2 * sum(sum(GLy(ycode2(0, x, y), ycode2(0, y, x)) for y in range(119)) for x in range(119)))
def SQs2(p: Nat, q: Nat) -> Real:
    return (-sum(GLy(ycode2(0, q, x), ycode2(0, p, x)) for x in range(119)) - sum(GLy(ycode2(0, q, x), ycode2(0, x, p)) for x in range(119)) - sum(GLy(ycode2(0, x, q), ycode2(0, p, x)) for x in range(119)) - sum(GLy(ycode2(0, x, q), ycode2(0, x, p)) for x in range(119)))
def SQs4(p: Nat, q: Nat, r: Nat, s: Nat) -> Real:
    return (GLy(ycode2(0, r, s), ycode2(0, p, q)) + GLy(ycode2(0, s, r), ycode2(0, p, q)))
def SQt0() -> Real:
    return (6 * sum(sum(GLy(ycode2(1, x, y), ycode2(1, x, y)) for y in range(119)) for x in range(119)) - 6 * sum(sum(GLy(ycode2(1, x, y), ycode2(1, y, x)) for y in range(119)) for x in range(119)))
def SQt2(p: Nat, q: Nat) -> Real:
    return (3 * sum(GLy(ycode2(1, q, x), ycode2(1, x, p)) for x in range(119)) + 3 * sum(GLy(ycode2(1, x, q), ycode2(1, p, x)) for x in range(119)) - 3 * sum(GLy(ycode2(1, q, x), ycode2(1, p, x)) for x in range(119)) - 3 * sum(GLy(ycode2(1, x, q), ycode2(1, x, p)) for x in range(119)))
def SQt4(p: Nat, q: Nat, r: Nat, s: Nat) -> Real:
    return (GLy(ycode2(1, r, s), ycode2(1, p, q)) - GLy(ycode2(1, s, r), ycode2(1, p, q)))
def SGs0() -> Real:
    return (GLy(ycode0(8), ycode0(8)))
def SGs2(p: Nat, q: Nat) -> Real:
    return (GLy(ycode0(8), ycode2(2, p, q)) + GLy(ycode2(2, q, p), ycode0(8)) + sum(GLy(ycode2(2, x, p), ycode2(2, x, q)) for x in range(119)))
def SGs4(p: Nat, q: Nat, r: Nat, s: Nat) -> Real:
    return (GLy(ycode2(2, r, p), ycode2(2, q, s)))
def SGt0() -> Real:
    return 0
def SGt2(p: Nat, q: Nat) -> Real:
    return (3 * sum(GLy(ycode2(3, x, p), ycode2(3, x, q)) for x in range(119)))
def SGt4(p: Nat, q: Nat, r: Nat, s: Nat) -> Real:
    return (-2 * GLy(ycode2(3, s, p), ycode2(3, q, r)) - GLy(ycode2(3, r, p), ycode2(3, q, s)))
def STd0() -> Real:
    return (2 * sum(GLy(ycode1(7, x), ycode1(7, x)) for x in range(119)))
def STd2(p: Nat, q: Nat) -> Real:
    return (2 * sum(sum(GLy(ycode3(4, q, x, y), ycode3(4, p, x, y)) for y in range(9)) for x in range(9)) + GLy(ycode1(6, p), ycode1(6, q)) - GLy(ycode1(7, p), ycode1(7, q)) - sum(sum(GLy(ycode3(4, q, x, y), ycode3(4, p, y, x)) for y in range(9)) for x in range(9))) + (2 * sum(GLy(ycode3(4, q, p, x), ycode1(7, x)) for x in range(9)) - sum(GLy(ycode3(4, q, x, p), ycode1(7, x)) for x in range(9)) if p < 9 else 0) + (2 * sum(GLy(ycode1(7, x), ycode3(4, p, q, x)) for x in range(9)) - sum(GLy(ycode1(7, x), ycode3(4, p, x, q)) for x in range(9)) if q < 9 else 0)
def STd4(p: Nat, q: Nat, r: Nat, s: Nat) -> Real:
    return (sum(GLy(ycode3(4, x, p, q), ycode3(4, x, r, s)) for x in range(119)) if p < 9 and q < 9 and r < 9 and s < 9 else 0) + (-sum(GLy(ycode3(4, s, x, p), ycode3(4, q, x, r)) for x in range(9)) if p < 9 and r < 9 else 0) + (2 * sum(GLy(ycode3(4, r, p, x), ycode3(4, q, s, x)) for x in range(9)) - sum(GLy(ycode3(4, r, p, x), ycode3(4, q, x, s)) for x in range(9)) - sum(GLy(ycode3(4, r, x, p), ycode3(4, q, s, x)) for x in range(9)) if p < 9 and s < 9 else 0) + (GLy(ycode3(4, r, p, q), ycode1(6, s)) - GLy(ycode3(4, r, p, q), ycode1(7, s)) if p < 9 and q < 9 else 0) + (GLy(ycode1(6, p), ycode3(4, q, s, r)) - GLy(ycode1(7, p), ycode3(4, q, s, r)) if r < 9 and s < 9 else 0)
def STq0() -> Real:
    return 0
def STq2(p: Nat, q: Nat) -> Real:
    return (3 * sum(sum(GLy(ycode3(5, q, x, y), ycode3(5, p, x, y)) for y in range(9)) for x in range(9)) - 3 * sum(sum(GLy(ycode3(5, q, x, y), ycode3(5, p, y, x)) for y in range(9)) for x in range(9)))
def STq4(p: Nat, q: Nat, r: Nat, s: Nat) -> Real:
    return (sum(GLy(ycode3(5, x, p, q), ycode3(5, x, r, s)) for x in range(119)) - sum(GLy(ycode3(5, x, p, q), ycode3(5, x, s, r)) for x in range(119)) if p < 9 and q < 9 and r < 9 and s < 9 else 0) + (2 * sum(GLy(ycode3(5, s, p, x), ycode3(5, q, x, r)) for x in range(9)) + 2 * sum(GLy(ycode3(5, s, x, p), ycode3(5, q, r, x)) for x in range(9)) - 2 * sum(GLy(ycode3(5, s, p, x), ycode3(5, q, r, x)) for x in range(9)) - 2 * sum(GLy(ycode3(5, s, x, p), ycode3(5, q, x, r)) for x in range(9)) if p < 9 and r < 9 else 0) + (sum(GLy(ycode3(5, r, p, x), ycode3(5, q, x, s)) for x in range(9)) + sum(GLy(ycode3(5, r, x, p), ycode3(5, q, s, x)) for x in range(9)) - sum(GLy(ycode3(5, r, p, x), ycode3(5, q, s, x)) for x in range(9)) - sum(GLy(ycode3(5, r, x, p), ycode3(5, q, x, s)) for x in range(9)) if p < 9 and s < 9 else 0)
def zS() -> Real:
    return SQs0() + SQt0() + SGs0() + SGt0() + STd0() + STq0()
@table(119, 119)
def hS(p: Nat, q: Nat) -> Real:
    return SQs2(p, q) + SQt2(p, q) + SGs2(p, q) + SGt2(p, q) + STd2(p, q) + STq2(p, q)
def ZS(p: Nat, q: Nat, r: Nat, s: Nat) -> Real:
    return SQs4(p, q, r, s) + SQt4(p, q, r, s) + SGs4(p, q, r, s) + SGt4(p, q, r, s) + STd4(p, q, r, s) + STq4(p, q, r, s)

def szM(i0: Nat) -> Nat: ...
def zpos(i0: Nat, i1: Nat) -> Nat: ...
def zloc(i0: Nat) -> Nat: ...
def tcnt(i0: Nat, i1: Nat) -> Nat: ...
def tix(i0: Nat, i1: Nat, i2: Nat) -> Nat: ...
def rcl(i0: Nat, i1: Nat) -> Nat: ...
def bof(i0: Nat, i1: Nat) -> Nat: ...
def brep(i0: Nat, i1: Nat) -> Nat: ...
def bcnt(i0: Nat) -> Nat: ...
def bsz(i0: Nat) -> Nat: ...
def bli(i0: Nat) -> Nat: ...
def bOO(i0: Nat) -> Nat: ...
def bgl(i0: Nat) -> Nat: ...
def gMs(i0: Nat) -> Nat: ...
def gIs(i0: Nat) -> Nat: ...
def twt(i0: Nat, i1: Nat, i2: Nat) -> Real: ...
beps = 0.000000000001
def Kx(o: Nat, x: Nat, y: Nat) -> Real:
    return Ufl(x, y) if o == 1 else ZS(x // 119, x % 119, y // 119, y % 119) + ZS(x % 119, x // 119, y % 119, y // 119) - (beps if x == y else 0)
assert all(pM(x) < 16 and zloc(x) < szM(pM(x)) and zpos(pM(x), zloc(x)) == x for x in range(14161))
assert all(zpos(M, k) < 14161 and pM(zpos(M, k)) == M and zloc(zpos(M, k)) == k for M in range(16) for k in range(szM(M)))
@table(16, 3317)
def tnu(M: Nat, i: Nat) -> Real:
    return 1 / sqrt(real(tcnt(M, i)))
def Kloc(o: Nat, M: Nat, k: Nat, l: Nat) -> Real:
    return Kx(o, zpos(M, k), zpos(M, l))
def rloc(M: Nat, i: Nat) -> Nat:
    return i - bof(M, rcl(M, i))
assert all(rcl(M, i) < bcnt(M) and rloc(M, i) < bsz(brep(M, rcl(M, i))) and bof(M, rcl(M, i)) + rloc(M, i) == i for M in range(16) for i in range(szM(M)))
assert all(bof(M, b) + k < szM(M) and rcl(M, bof(M, b) + k) == b and rloc(M, bof(M, b) + k) == k for M in range(16) for b in range(bcnt(M)) for k in range(bsz(brep(M, b))))
assert all(brep(M, b) < 16 for M in range(16) for b in range(bcnt(M)))
assert all(0 < tcnt(M, i) and all(tix(M, i, s) < szM(M) for s in range(tcnt(M, i))) for M in range(16) for i in range(szM(M)))
assert all(sum(sum(twt(M, i, s) * twt(M, j, t) if tix(M, i, s) == tix(M, j, t) else 0 for t in range(tcnt(M, j))) for s in range(tcnt(M, i))) == (real(tcnt(M, i)) if i == j else 0) for M in range(16) for i in range(szM(M)) for j in range(szM(M)))
def Kb1(o: Nat, M: Nat, i: Nat, j: Nat) -> Real:
    return tnu(M, j) / tnu(M, i) * sum(twt(M, j, t) * Kloc(o, M, tix(M, i, 0), tix(M, j, t)) for t in range(tcnt(M, j))) + (beps if i == j else 0)
def Kb0(o: Nat, M: Nat, i: Nat, b: Nat, j: Nat) -> Real:
    return Kb1(o, M, i, bof(M, rcl(M, i)) + j) if j < bsz(b) and (o == 1 or rloc(M, i) < bOO(b) or rloc(M, i) < bli(b) and j < bli(b)) else 0
@table(bgl(16), 2, 1355)
def KbT(g: Nat, o: Nat, j: Nat) -> Real:
    return Kb0(o, gMs(g), gIs(g), brep(gMs(g), rcl(gMs(g), gIs(g))), j)
def Kbl(o: Nat, b: Nat, i: Nat, j: Nat) -> Real:
    return KbT(bgl(b) + i, o, j)
def Ybl(b: Nat, k: Nat, i: Nat) -> Real:
    return Kbl(0, b, k, i) if bli(b) <= i else 0
def Kmod(o: Nat, b: Nat, i: Nat, j: Nat) -> Real:
    return Kbl(1, b, i, j) if o == 1 else ((Kbl(0, b, i, j) if j < bli(b) else 0) if i < bli(b) else 0) + (Ybl(b, i, j) if i < bOO(b) else 0) + (Ybl(b, j, i) if j < bOO(b) else 0)
def Fro(o: Nat, M: Nat) -> Real:
    @table(szM(M), szM(M))
    def Kin(k: Nat, l: Nat) -> Real:
        return Kloc(o, M, k, l)
    return sum(sum((tnu(M, i) * tnu(M, j) * sum(twt(M, i, s) * sum(twt(M, j, t) * Kin(tix(M, i, s), tix(M, j, t)) for t in range(tcnt(M, j))) for s in range(tcnt(M, i))) + (beps if i == j else 0) - (Kmod(o, brep(M, rcl(M, i)), rloc(M, i), rloc(M, j)) if rcl(M, i) == rcl(M, j) else 0)) ** 2 for j in range(szM(M))) for i in range(szM(M)))
assert all(Fro(o, 4 * a + c) <= beps ** 2 for o in range(2) for a in range(4) for c in range(4))
assert all(bli(b) <= bsz(b) and bOO(b) <= bli(b) for b in range(16))
def Kred(b: Nat, i: Nat, j: Nat) -> Real:
    return (Kbl(0, b, i, j) if j < bli(b) else kd(j - bli(b), i)) if i < bli(b) else kd(i - bli(b), j) if j < bli(b) else 0
def UYb0(b: Nat, k: Nat, i: Nat) -> Real:
    return sum(Ybl(b, k, j) * Kbl(1, b, i, j) for j in range(bsz(b)))
def UYbC(b: Nat, k: Nat, i: Nat) -> Nat:
    return 1 if k < bOO(b) and i < bsz(b) else 0
@table(16, 30, 1355)
def UYbT(b: Nat, k: Nat, i: Nat) -> Real:
    return UYb0(b, k, i) if UYbC(b, k, i) == 1 else 0
def UYb(b: Nat, k: Nat, i: Nat) -> Real:
    return UYbT(b, k, i) if UYbC(b, k, i) == 1 else UYb0(b, k, i)
def UWb(b: Nat, l: Nat, i: Nat) -> Real:
    return Kbl(1, b, i, l) if l < bli(b) else UYb(b, l - bli(b), i)
@table(16, 778, 778)
def Nred(b: Nat, k: Nat, l: Nat) -> Real:
    return (UWb(b, l, k) if k < bli(b) else sum(Ybl(b, k - bli(b), i) * UWb(b, l, i) for i in range(bsz(b)))) + beps * kd(k, l) if k < bli(b) + bOO(b) and l < bli(b) + bOO(b) else 0
@table(16, 778, 778)
def Ktri(b: Nat, k: Nat, l: Nat) -> Real:
    return Kred(b, k, l) + Kred(b, l, k) if l < k else Kred(b, k, k) if l == k else 0
@table(16, 778, 778)
def KNred(b: Nat, j: Nat, k: Nat) -> Real:
    return sum(Ktri(b, k, l) * Nred(b, j, l) for l in range(k + 1)) if j < bli(b) + bOO(b) and k < bli(b) + bOO(b) else 0
def Mred(b: Nat, i: Nat, j: Nat) -> Real:
    return Nred(b, i, j) - sum(Nred(b, i, k) * KNred(b, j, k) for k in range(bli(b) + bOO(b))) - beps ** 2 * kd(i, j)
assert all(psd(bli(4 * a + c) + bOO(4 * a + c), lambda i, j: Mred(4 * a + c, i, j)) for a in range(4) for c in range(4))

assert all(sr(0, a) < nF(m) for m in range(4) for a in range(sn(0, m)))
assert all(cul(A, cnn(A) + k) <= 9 and all(cid(A, cnn(A) + k, 0) < nF(m) for m in range(cul(A, cnn(A) + k) + 1)) for A in range(3) for k in range(cgn(A)))
@table(10, nF(0), 119)
def Cone(m: Nat, k: Nat, p: Nat) -> Real:
    return sum(Cf(0, m, oi(p), a) * kd(sr(0, a), k) for a in range(sn(0, m))) if m == tm(ot(p)) else 0
@table(119, 119)
def hone(p: Nat, q: Nat) -> Real:
    return kd(ot(p), ot(q)) * on2(ot(p)) * hS(p, q)
@table(10, nF(0), 119)
def Chone(m: Nat, l: Nat, p: Nat) -> Real:
    return sum(Cone(m, l, q) * hone(p, q) for q in range(119)) if m < 4 else 0
@table(10, nF(0))
def gone(m: Nat, k: Nat) -> Real:
    return sum(sum(kd(cid(A, cnn(A) + j, 0), k) if m <= cul(A, cnn(A) + j) else 0 for j in range(cgn(A))) for A in range(3))
@table(10, nF(0), nF(0))
def Kone(m: Nat, k: Nat, l: Nat) -> Real:
    return (lam(k) + gone(m, k)) * kd(k, l) + (sum(Cone(m, k, p) * Chone(m, l, p) for p in range(119)) if m < 4 else 0)
@table(10, nF(0), nF(0))
def KNone(m: Nat, j: Nat, k: Nat) -> Real:
    return sum(Kone(m, k, l) * Ns(m, j, l) for l in range(nF(m)))
assert all(psd(nF(m), lambda i, j: Ns(m, i, j) - sum(Ns(m, i, k) * KNone(m, j, k) for k in range(nF(m))) - beps ** 2 * kd(i, j)) for m in range(10))
def lowerb() -> Real:
    return econst - 78 * sum(ccs(A) for A in range(3)) - zS() - 28322 * beps

def cnd() -> Nat: ...
def cno() -> Nat: ...
def cio(i0: Nat, i1: Nat) -> Nat: ...
def chv(i0: Nat) -> Nat: ...
def cti(i0: Nat) -> Nat: ...
def ctj(i0: Nat) -> Nat: ...
def cdown() -> Nat: ...
def cic(i0: Nat) -> Real: ...
def skp(i: Nat, k: Nat) -> Nat:
    return k if k < i else k + 1
assert all(sum(cio(I, i) % 2 for i in range(13)) == cdown() and all(cio(I, i) < 2 * cno() and all(cio(I, j) < cio(I, i) for j in range(i)) for i in range(13)) for I in range(cnd()))
def crest(x: Nat, n: Nat) -> Nat:
    return cio(x // 78, skp(cti(x % 78), skp(ctj(x % 78), n)))
@table(78 * cnd())
def ckey(x: Nat) -> Nat:
    return sum(chv(crest(x, n)) for n in range(11))
# a merge sort by key; the proof uses only the assertions about its result
cnn78 = 78 * cnd()
def cmp0(k: Nat) -> Nat:
    return k
def cst1(k: Nat, a: Nat) -> Nat:
    m = min(k // 2 * 2 + 1, cnn78)
    b = k + m - a
    return (a + 1) * 16777216 + cmp0(a) % 16777216 if a < m and (min(m + 1, cnn78) <= b or ckey(cmp0(a) % 16777216) <= ckey(cmp0(b) % 16777216)) else a * 16777216 + cmp0(b) % 16777216
@table(78 * cnd())
def cmp1(k: Nat) -> Nat:
    return cst1(0, 0) if k == 0 else cst1(k, k if k % 2 == 0 else cmp1(k - 1) // 16777216)
# Left out here: 161 repetitive lines, which define cst2, cmp2, cst3, cmp3, cst4, cmp4, cst5, cmp5, cst6, cmp6, cst7, cmp7 and more.

@table(78 * cnd())
def cms24(k: Nat) -> Nat:
    return cmp24(k) % 16777216
@table(78 * cnd())
def skey(k: Nat) -> Nat:
    return ckey(cms24(k))
def cfst(y: Nat, x: Nat, a: Nat, d: Nat) -> Nat:
    return a if a <= 78 * cnd() and (skey(a - 1) < y or (skey(a - 1) == y and cms24(a - 1) < x)) else a - d
def cfind(y: Nat, x: Nat) -> Nat:
    return cfst(y, x, cfst(y, x, cfst(y, x, cfst(y, x, cfst(y, x, cfst(y, x, cfst(y, x, cfst(y, x, cfst(y, x, cfst(y, x, cfst(y, x, cfst(y, x, cfst(y, x, cfst(y, x, cfst(y, x, cfst(y, x, cfst(y, x, cfst(y, x, cfst(y, x, cfst(y, x, cfst(y, x, cfst(y, x, cfst(y, x, cfst(y, x, 0 + 8388608, 8388608) + 4194304, 4194304) + 2097152, 2097152) + 1048576, 1048576) + 524288, 524288) + 262144, 262144) + 131072, 131072) + 65536, 65536) + 32768, 32768) + 16384, 16384) + 8192, 8192) + 4096, 4096) + 2048, 2048) + 1024, 1024) + 512, 512) + 256, 256) + 128, 128) + 64, 64) + 32, 32) + 16, 16) + 8, 8) + 4, 4) + 2, 2) + 1, 1)
@table(78 * cnd())
def cinv(x: Nat) -> Nat:
    return cfind(ckey(x), x)
@table(78 * cnd())
def clead(k: Nat) -> Nat:
    return 0 if k == 0 else clead(k - 1) if skey(k - 1) == skey(k) else k
def cpos(I: Nat, i: Nat, j: Nat) -> Nat:
    return cinv(78 * I + i * (i - 1) // 2 + j)
def enI(k: Nat) -> Nat:
    return cms24(k) // 78
def eni(k: Nat) -> Nat:
    return cti(cms24(k) % 78)
def enj(k: Nat) -> Nat:
    return ctj(cms24(k) % 78)
assert all(cpos(I, i, j) < 78 * cnd() and enI(cpos(I, i, j)) == I and eni(cpos(I, i, j)) == i and enj(cpos(I, i, j)) == j for I in range(cnd()) for i in range(13) for j in range(i))
assert all(enI(k) < cnd() and eni(k) < 13 and enj(k) < eni(k) and cpos(enI(k), eni(k), enj(k)) == k for k in range(78 * cnd()))
assert all((clead(k) == k and (k == 0 or skey(k - 1) < skey(k))) or (0 < k and clead(k) == clead(k - 1) and all(crest(cms24(k), n) == crest(cms24(k - 1), n) for n in range(11))) for k in range(78 * cnd()))
@table(cnd(), 2)
def csg(I: Nat, s: Nat) -> Real:
    return (-1) ** s * cic(I)
def enw(k: Nat) -> Real:
    return csg(enI(k), (eni(k) + enj(k)) % 2)
def enP(k: Nat) -> Nat:
    return cio(enI(k), eni(k))
def enR(k: Nat) -> Nat:
    return cio(enI(k), enj(k))

def ubt(i0: Nat) -> Nat: ...
def ubj(i0: Nat) -> Nat: ...
def upb() -> Real: ...
assert all(ubt(p) < 7 and ubj(p) < sn(1, tm(ubt(p))) and all(ubt(p) != ubt(q) or ubj(p) != ubj(q) or p == q for q in range(cno())) for p in range(cno()))
def Vn0(r: Nat, A: Nat) -> Real:
    X = xP(di1(r)) - zc(A)
    return 2 * pi / xp(di1(r)) * (real(twz(0, dm1(r))) * sum(0 if 2 * k < dm2(r) else gcf(dm2(r), k) * X ** (2 * k - dm2(r)) * ((-2 * xp(di1(r))) ** (dm1(r) + k) * boys(dm1(r) + k, xp(di1(r)) * X ** 2)) for k in range(dm2(r) + 1)))
@table(5, nden())
def Vnu(lv: Nat, r: Nat) -> Real:
    return (sum(zn(A) * Vn0(r, A) for A in range(3)) if lv == 0 else sum(coT(coff(r) + k) * Vnu(lv - 1, ixT(coff(r) + k)) for k in range(cn(r)))) if dlv(r) == lv and dS(r) == 1 and dM(r) == 0 else 0
@table(4, 43, 43)
def Tao(m: Nat, a: Nat, c: Nat) -> Real:
    return radO(7, m, sr(1, a), sr(1, c)) if a < sn(1, m) and c < sn(1, m) else 0
@table(cno(), cno())
def hup(p: Nat, q: Nat) -> Real:
    m = tm(ubt(q))
    return (sum(Cf(1, m, ubj(p), a) * sum(Cf(1, m, ubj(q), c) * Tao(m, a, c) for c in range(sn(1, m))) for a in range(sn(1, m))) if ubt(p) == ubt(q) else 0) - cg(ubt(p), ubt(q), 0) * Vnu(4, dpos(1, 0, tm(ubt(p)), mc(1, ubj(p)), m, mc(1, ubj(q))))
def gux(s: Nat, i: Nat, u: Nat, k: Nat, t: Nat, j: Nat, v: Nat, l: Nat, M: Nat) -> Real:
    return an(s, u, t, v, M) * Gv(1, M, tm(s), i, tm(u), k, tm(t), j, tm(v), l)
def guy(s: Nat, i: Nat, u: Nat, k: Nat, t: Nat, j: Nat, v: Nat, l: Nat) -> Real:
    return gux(s, i, u, k, t, j, v, l, tm(s) + tm(u)) if tm(s) == 0 or tm(u) == 0 else gux(s, i, u, k, t, j, v, l, tm(s) + tm(u)) + gux(s, i, u, k, t, j, v, l, (tm(s) - tm(u)) + (tm(u) - tm(s)))
def gsp(p: Nat, q: Nat, r: Nat, s: Nat) -> Real:
    return guy(ubt(p // 2), mc(1, ubj(p // 2)), ubt(q // 2), mc(1, ubj(q // 2)), ubt(r // 2), mc(1, ubj(r // 2)), ubt(s // 2), mc(1, ubj(s // 2))) if p % 2 == q % 2 and r % 2 == s % 2 else 0
@table(2 * cno(), 2 * cno())
def hsp(p: Nat, q: Nat) -> Real:
    return ((hup(p // 2, q // 2) if p % 2 == q % 2 else 0) + kd(p, q) * ((28 / 5.571 + 28 / 11.99 + 16 / 6.419 - upb()) / 13)) / 12
def Ksp(p: Nat, q: Nat, r: Nat, s: Nat) -> Real:
    return gsp(p, q, r, s) + (kd(r, s) * hsp(p, q) + kd(p, q) * hsp(r, s)) if p == q or r == s else gsp(p, q, r, s)
def Ken(p: Nat, q: Nat, r: Nat, s: Nat) -> Real:
    return Ksp(p, q, r, s) - Ksp(p, s, r, q)
def enrow(k: Nat, p: Nat, r: Nat) -> Real:
    return enw(k) * (enw(k) * Ken(p, p, r, r) + 2 * sum(enw(clead(k) + d) * Ken(p, enP(clead(k) + d), r, enR(clead(k) + d)) for d in range(k - clead(k))))
assert show(sum(enrow(k, enP(k), enR(k)) for k in range(78 * cnd()))) < 0
assert cdown() == 5 or cdown() == 6

assert -83.500992 < show(lowerb())
assert show(upb()) < -83.100664
```

The certificate's arrays, by value or by size: xat: 256; nrad = 654; rl: 654; rat: 654; rcnt: 654; rexd: 654 × 27; xlog: 256; rcf: 654 × 27; nu = 36; nv = 41; ngrid = [1100000, 40000, 60000]; uc: 36; ugd: 36; vc: 41; vgd: 41; lcd = [0.022075460354918912, 0.1463394038430097]; lgd = [0.0003, 0.006788174174600314]; czero = 0.004; vepsd = 5.6259296431848296e-08; gridc: 3 × 5; sgq = [1.0037312221599466, 0.3103453062488724, 0.3103453062488724]; splog = [-0.15006069457573312, -0.36772478012531723, -0.36772478012531723]; ethr = -0.575; nsq = 990; sqa: 990; sqb: 990; nop = 14535; opid: 256 × 256; ope: 14535; opf: 14535; xl: 256; nmo = 798773; mooff: 256 × 256; mox: 798773; moi: 798773; moj: 798773; nok = 3103; okoff = [0, 1, 45, 89, 133, 1123, 2113, 3103]; oko: 3103; okk: 3103; erp: 256; ncp = 6441; cpe: 6441; cpf: 6441; cpid: 256 × 256; npr = [842, 672, 566, 472, 384, 299, 214, 129, 44, 22]; pe: 842; pl: 842; npm = 1004523; pmoff = [0, 354903, 581031, 741492, 853120, 927040, 971890, 994895, 1003280, 1004270, 1004523]; pmm: 1004523; pma: 1004523; pmb: 1004523; srd: 2 × 43; sn = [[43, 25, 10, 3], [43, 26, 12, 4]]; C0: 2 × 4 × 43 × 43; nxp = 12251; xS: 12251; xe: 12251; xf: 12251; xL: 12251; nq = 808076; nqw = 360145; qo: 12251; qx: 808076; taug: 180; nden = 234327; dlv: 234327; dS: 234327; dM: 234327; dm1: 234327; di1: 234327; dm2: 234327; di2: 234327; dh: 234327; floc: 4 × 2176; prow: 182 × 2 × 539; ptab: 2896047; coff: 234328; crow: 2155997; ….

The calls to `show` printed:

```text
[0.1290049434725817905723874 +/- 1.69e-16]
[-9.612260867551042509495664e-6 +/- 2.25e-31]
[-83.48867925759564337683884 +/- 2.03e-24]
[-83.10066454431787974499457 +/- 5.03e-25]
```

## Proof

Comments that start with `-->` or `/->` are Lean's own output: what is new in the first goal and its hypotheses before the next tactic, apart from very long entries. In them, … is a subterm that hasn't changed since that goal or hypothesis was last shown.

```lean
-- Left out here: 1184 repetitive declarations (Config, unit, unitOf, …, Facts).
section
noncomputable section
namespace BN
open Real Finset QM Numerics QM.Harmonic

@[simp] theorem kd_self (i : ℕ) : kd i i = 1 := by simp [kd]
theorem kd_ne {i j : ℕ} (h : i ≠ j) : kd i j = 0 := by simp [kd, h]
theorem kd_eq (i j : ℕ) : kd i j = if i = j then 1 else 0 := by simp [kd]
theorem kd_comm (i j : ℕ) : kd i j = kd j i := by simp [kd, eq_comm]
theorem kd_nonneg (i j : ℕ) : 0 ≤ kd i j := by rw [kd_eq]; split_ifs <;> norm_num
theorem sum_kd {n i : ℕ} (h : i < n) (f : ℕ → ℝ) : ∑ j ∈ range n, kd i j * f j = f i := by
  simp [kd_eq, h]
theorem scongr {M : Type*} [AddCommMonoid M] {n : ℕ} {f g : ℕ → M} (h : ∀ i < n, f i = g i) :
    ∑ i ∈ range n, f i = ∑ i ∈ range n, g i := sum_congr rfl fun i hi => h i (mem_range.1 hi)
theorem smono {n : ℕ} {f g : ℕ → ℝ} (h : ∀ i < n, f i ≤ g i) :
    ∑ i ∈ range n, f i ≤ ∑ i ∈ range n, g i := sum_le_sum fun i hi => h i (mem_range.1 hi)
theorem sext {M : Type*} [AddCommMonoid M] {n k : ℕ} {f : ℕ → M} (h : n ≤ k) (z : ∀ i, n ≤ i → i < k → f i = 0) :
    ∑ i ∈ range n, f i = ∑ i ∈ range k, f i :=
  sum_subset (range_subset_range.2 h) fun i a b => z i (by simpa using b) (by simpa using a)

theorem tmul {V f : Space → ℝ} (a : Tempered V) (b : Trial f) : Trial fun x => V x * f x := b.tempered_mul a
def zv (z : ℝ) : Space := !₂[0, 0, z]
@[simp] theorem zv0 (z : ℝ) : zv z 0 = 0 := rfl
@[simp] theorem zv1 (z : ℝ) : zv z 1 = 0 := rfl
@[simp] theorem zv2 (z : ℝ) : zv z 2 = z := rfl
def rho (x : Space) : ℝ := x 0 ^ 2 + x 1 ^ 2
theorem nsq3 (x : Space) : ‖x‖ ^ 2 = x 0 ^ 2 + x 1 ^ 2 + x 2 ^ 2 := by
  simp [EuclideanSpace.norm_sq_eq, Fin.sum_univ_three]
theorem nsq_zv (x : Space) (z : ℝ) : ‖x - zv z‖ ^ 2 = rho x + (x 2 - z) ^ 2 := by
  simp [nsq3, rho]
def tmz (t : ℕ) : ℤ := if t % 2 = 1 then tm t else -(tm t : ℤ)
@[simp] theorem tmz_abs (t : ℕ) : (tmz t).natAbs = tm t := by unfold tmz; /-> ⊢ (if t % 2 = 1 then ↑(tm t) else -↑(tm t)).natAbs = tm t -/ split_ifs <;> simp
theorem tmz_inj (s t : ℕ) : tmz s = tmz t ↔ s = t := by unfold tmz tm; /-> ⊢ ((if s % 2 = 1 then ↑((s + 1) / 2) else -↑((s + 1) / 2)) = if t % 2 = 1 then ↑((t + 1) / 2) else -↑((t + 1) / 2)) ↔ s = t -/ split_ifs <;> omega
theorem tmz_zero (t : ℕ) : tmz t = 0 ↔ tm t = 0 := by unfold tmz; /-> ⊢ (if t % 2 = 1 then ↑(tm t) else -↑(tm t)) = 0 ↔ tm t = 0 -/ split_ifs <;> omega
theorem tmz_mem {t l : ℕ} (h : tm t ≤ l) : tmz t ∈ Icc (-l : ℤ) l := by
  have := tmz_abs t
  --> this : (tmz t).natAbs = tm t
  rw [mem_Icc]; /-> ⊢ -↑l ≤ tmz t ∧ tmz t ≤ ↑l -/ omega
def Ph (t : ℕ) (x : Space) : ℝ := planar (Harmonic.phase (tmz t)) (tm t) x

structure HasInt (f : Space → ℝ) (v : ℝ) : Prop where
  i : Integrable f
  e : ∫ x, f x = v
theorem HasInt.sum {n : ℕ} {f : ℕ → Space → ℝ} {v : ℕ → ℝ} (h : ∀ i < n, HasInt (f i) (v i)) :
    HasInt (fun x => ∑ i ∈ range n, f i x) (∑ i ∈ range n, v i) := …  -- left out, as it's much like another proof
theorem HasInt.mul {f : Space → ℝ} {v : ℝ} (c : ℝ) (h : HasInt f v) : HasInt (fun x => c * f x) (c * v) :=
  ⟨h.i.const_mul c, by rw [integral_const_mul, h.e]⟩
theorem HasInt.lin (n : ℕ) (c : ℕ → ℝ) {f : ℕ → Space → ℝ} {v : ℕ → ℝ} (h : ∀ i, HasInt (f i) (v i)) :
    HasInt (fun x => ∑ i ∈ range n, c i * f i x) (∑ i ∈ range n, c i * v i) :=
  HasInt.sum fun i _ => (h i).mul _
theorem HasInt.congr {f g : Space → ℝ} {v w : ℝ} (h : HasInt f v) (a : ∀ x, f x = g x) (b : v = w) : HasInt g w := by
  rwa [← funext a, ← b]

def JJ (k : ℕ) (c b : ℝ) : ℝ := ∫ r in Set.Ioi (0:ℝ), r ^ k * exp (-c * r - b * r ^ 2)
theorem int_pow {b : ℝ} (hb : 0 < b) (k : ℕ) : Integrable fun r : ℝ => r ^ k * exp (-b * r ^ 2) := by
  simpa using integrable_rpow_mul_exp_neg_mul_sq hb (s := k) (by linarith [k.cast_nonneg (α := ℝ)])
theorem JJ_int {c b : ℝ} (hc : 0 ≤ c) (hb : 0 < b) (k : ℕ) :
    IntegrableOn (fun r : ℝ => r ^ k * exp (-c * r - b * r ^ 2)) (Set.Ioi 0) := by
  refine (int_pow hb k).integrableOn.mono' (Continuous.aestronglyMeasurable (by fun_prop)) ?_
  --> ⊢ ∀ᵐ (a : ℝ) ∂volume.restrict (Set.Ioi 0), ‖a ^ k * rexp (-c * a - b * a ^ 2)‖ ≤ a ^ k * rexp (-b * a ^ 2)
  filter_upwards [ae_restrict_mem measurableSet_Ioi] with r (hr : 0 < r)
  --> r : ℝ;  hr : 0 < r  ⊢ ‖r ^ k * rexp (-c * r - b * r ^ 2)‖ ≤ r ^ k * rexp (-b * r ^ 2)
  rw [Real.norm_of_nonneg (by positivity)]
  --> ⊢ r ^ k * rexp (-c * r - b * r ^ 2) ≤ r ^ k * rexp (-b * r ^ 2)
  gcongr
  --> ⊢ -c * r - b * r ^ 2 ≤ -b * r ^ 2
  nlinarith
theorem JJ_rec {c b : ℝ} (hc : 0 ≤ c) (hb : 0 < b) (k : ℕ) :
    JJ (k + 1) c b = (0 ^ k + k * JJ (k - 1) c b - c * JJ k c b) / (2 * b) := by
  have I := JJ_int hc hb
  --> I : ∀ (k : ℕ), IntegrableOn (fun r => r ^ k * rexp (-c * r - b * r ^ 2)) (Set.Ioi 0) volume
  have d (r : ℝ) : HasDerivAt (fun r : ℝ => r ^ k * exp (-c * r - b * r ^ 2))
      (k * (r ^ (k - 1) * exp (-c * r - b * r ^ 2)) - c * (r ^ k * exp (-c * r - b * r ^ 2)) -
        2 * b * (r ^ (k + 1) * exp (-c * r - b * r ^ 2))) r := by
    refine ((hasDerivAt_pow k r).fun_mul (((hasDerivAt_id' r).const_mul (-c)).fun_sub
      ((hasDerivAt_pow 2 r).const_mul b)).exp).congr_deriv ?_
    --> ⊢ ↑k * r ^ (k - 1) * rexp (-c * r - b * r ^ 2) + r ^ k * (rexp (-c * r - b * r ^ 2) * (-c * 1 - b * (↑2 * r ^ (2 - 1)))) = … - …
    norm_num; /-> ⊢ ↑k * r ^ (k - 1) * rexp (-(c * r) - b * r ^ 2) + r ^ k * (rexp (-(c * r) - b * r ^ 2) * (-c - b * (2 * r))) = ↑k * (r ^ (k - 1) * rexp (-(c * r) - b * r ^ 2)) - c * (r ^ k * rexp (-(c * r) - b * r ^ 2)) - 2 * b * (r ^ (k + 1) * rexp (-(c * r) - b * r ^ 2)) -/ ring
  have i1 := ((I (k - 1)).const_mul k).sub (( I k).const_mul c)
  --> i1 : Integrable ((fun x => ↑k * (x ^ (k - 1) * rexp (-c * x - b * x ^ 2))) - fun x => c * (x ^ k * rexp (-c * x - b * x ^ 2))) (volume.restrict (Set.Ioi 0))
  have i2 := i1.sub ((I (k + 1)).const_mul (2 * b))
  --> i2 : Integrable (((fun x => ↑k * (x ^ (k - 1) * rexp (-c * x - b * x ^ 2))) - fun x => c * (x ^ k * rexp (-c * x - b * x ^ 2))) - fun x => 2 * b * (x ^ (k + 1) * rexp (-c * x - b * x ^ 2))) (volume.restrict (Set.Ioi 0))
  have := integral_Ioi_of_hasDerivAt_of_tendsto' (a := 0) (fun r _ => d r) i2
    (tendsto_zero_of_hasDerivAt_of_integrableOn_Ioi (fun r _ => d r) i2 (I k))
  --> this : ∫ (x : ℝ) in Set.Ioi 0, ↑k * (x ^ (k - 1) * rexp (-c * x - b * x ^ 2)) - c * (x ^ k * rexp (-c * x - b * x ^ 2)) - 2 * b * (x ^ (k + 1) * rexp (-c * x - b * x ^ 2)) = 0 - 0 ^ k * rexp (-c * 0 - b * 0 ^ 2)
  rw [integral_sub (by exact i1) ((I _).const_mul _), integral_sub ((I _).const_mul _) ((I _).const_mul _),
    integral_const_mul, integral_const_mul, integral_const_mul] at this
  --> this : ((↑k * ∫ (a : ℝ) in Set.Ioi 0, a ^ (k - 1) * rexp (-c * a - b * a ^ 2)) - c * ∫ (a : ℝ) in Set.Ioi 0, a ^ k * rexp (-c * a - b * a ^ 2)) - 2 * b * ∫ (a : ℝ) in Set.Ioi 0, a ^ (k + 1) * rexp (-c * a - b * a ^ 2) = …
  change k * JJ (k - 1) c b - c * JJ k c b - 2 * b * JJ (k + 1) c b = _ at this
  --> this : ↑k * JJ (k - 1) c b - c * JJ k c b - 2 * b * JJ (k + 1) c b = 0 - 0 ^ k * rexp (-c * 0 - b * 0 ^ 2)
  simp at this
  --> this : ↑k * JJ (k - 1) c b - c * JJ k c b - 2 * b * JJ (k + 1) c b = -0 ^ k
  rw [eq_div_iff (by positivity)]; /-> ⊢ JJ (k + 1) c b * (2 * b) = 0 ^ k + ↑k * JJ (k - 1) c b - c * JJ k c b -/ linarith
theorem JJ_odd {p : ℝ} (hp : 0 < p) (n : ℕ) : JJ (2 * n + 1) 0 p = n.factorial * (1 / p) ^ (n + 1) / 2 := by
  induction n with
  --> ⊢ JJ (2 * 0 + 1) 0 p = ↑(Nat.factorial 0) * (1 / p) ^ (0 + 1) / 2
  | zero => rw [JJ_rec le_rfl hp]; simp; /-> ⊢ p⁻¹ * 2⁻¹ = p⁻¹ / 2 -/ ring
  | succ n ih =>
    --> ih : JJ (2 * n + 1) 0 p = ↑n.factorial * (1 / p) ^ (n + 1) / 2
    --> ⊢ JJ (2 * (n + 1) + 1) 0 p = ↑(n + 1).factorial * (1 / p) ^ (n + 1 + 1) / 2
    rw [JJ_rec le_rfl hp, show 2 * (n + 1) - 1 = 2 * n + 1 by omega, ih, Nat.factorial_succ, zero_pow (by omega)]
    --> ⊢ (0 + ↑(2 * (n + 1)) * (↑n.factorial * (1 / p) ^ (n + 1) / 2) - 0 * JJ (2 * (n + 1)) 0 p) / (2 * p) = ↑((n + 1) * n.factorial) * (1 / p) ^ (n + 1 + 1) / 2
    push_cast; /-> ⊢ (0 + 2 * (↑n + 1) * … - 0 * JJ (2 * (n + 1)) 0 p) / (2 * p) = (↑n + 1) * ↑n.factorial * (1 / p) ^ (n + 1 + 1) / 2 -/ ring
theorem gmu0 : gmu 0 = 1 := by rw [gmu]; simp
theorem gmu1 : gmu 1 = 0 := by rw [gmu]; simp
theorem gmu2 (b : ℕ) : gmu (b + 2) = (b + 1) / 2 * gmu b := by
  rw [gmu, if_neg (by omega), if_neg (by omega), Nat.add_sub_cancel]; push_cast; ring
theorem JJ_even {p : ℝ} (hp : 0 < p) (n : ℕ) : JJ (2 * n) 0 p = √(π / p) * gmu (2 * n) * (1 / p) ^ n / 2 := by
  induction n with
  --> ⊢ JJ (2 * 0) 0 p = √(π / p) * gmu (2 * 0) * (1 / p) ^ 0 / 2
  | zero => simpa [JJ, gmu0] using integral_gaussian_Ioi p
  | succ n ih =>
    --> ih : JJ (2 * n) 0 p = √(π / p) * gmu (2 * n) * (1 / p) ^ n / 2
    --> ⊢ JJ (2 * (n + 1)) 0 p = √(π / p) * gmu (2 * (n + 1)) * (1 / p) ^ (n + 1) / 2
    rw [show 2 * (n + 1) = 2 * n + 2 by omega, JJ_rec le_rfl hp, Nat.add_sub_cancel, ih, gmu2, zero_pow (by omega)]
    --> ⊢ (0 + ↑(2 * n + 1) * (√(π / p) * gmu (2 * n) * (1 / p) ^ n / 2) - 0 * JJ (2 * n + 1) 0 p) / (2 * p) = √(π / p) * ((↑(2 * n) + 1) / 2 * gmu (2 * n)) * (1 / p) ^ (n + 1) / 2
    push_cast; /-> ⊢ (0 + (2 * ↑n + 1) * … - 0 * JJ (2 * n + 1) 0 p) / (2 * p) = √(π / p) * ((2 * ↑n + 1) / 2 * gmu (2 * n)) * (1 / p) ^ (n + 1) / 2 -/ ring
theorem JJ_radS {p : ℝ} (hp : 0 < p) (l : ℕ) : JJ (2 * l + 2) 0 p = radS l p := by
  simpa [radS, mul_add] using JJ_even hp (l + 1)

theorem mom1 {p : ℝ} (hp : 0 < p) (b : ℕ) :
    ∫ z : ℝ, z ^ b * exp (-p * z ^ 2) = √(π / p) * gmu b * (1 / p) ^ (b / 2) := by
  have I := int_pow hp
  --> I : ∀ (k : ℕ), Integrable (fun r => r ^ k * rexp (-p * r ^ 2)) volume
  have R (k : ℕ) : ∫ z : ℝ, z ^ (k + 1) * exp (-p * z ^ 2) = k / (2 * p) * ∫ z : ℝ, z ^ (k - 1) * exp (-p * z ^ 2) := by
    have d (r : ℝ) : HasDerivAt (fun r : ℝ => r ^ k * exp (-p * r ^ 2))
        (k * (r ^ (k - 1) * exp (-p * r ^ 2)) - 2 * p * (r ^ (k + 1) * exp (-p * r ^ 2))) r := by
      refine ((hasDerivAt_pow k r).fun_mul ((hasDerivAt_pow 2 r).const_mul (-p)).exp).congr_deriv ?_
      --> ⊢ ↑k * r ^ (k - 1) * rexp (-p * r ^ 2) + r ^ k * (rexp (-p * r ^ 2) * (-p * (↑2 * r ^ (2 - 1)))) = … - …
      norm_num; /-> ⊢ ↑k * r ^ (k - 1) * rexp (-(p * r ^ 2)) + -(r ^ k * (rexp (-(p * r ^ 2)) * (p * (2 * r)))) = ↑k * (r ^ (k - 1) * rexp (-(p * r ^ 2))) - 2 * p * (r ^ (k + 1) * rexp (-(p * r ^ 2))) -/ ring
    have := integral_eq_zero_of_hasDerivAt_of_integrable d (((I _).const_mul _).sub ((I _).const_mul _)) (I k)
    --> this : ∫ (x : ℝ), ↑k * (x ^ (k - 1) * rexp (-p * x ^ 2)) - 2 * p * (x ^ (k + 1) * rexp (-p * x ^ 2)) = 0
    rw [integral_sub ((I _).const_mul _) ((I _).const_mul _), integral_const_mul, integral_const_mul] at this
    --> this : (↑k * ∫ (a : ℝ), a ^ (k - 1) * rexp (-p * a ^ 2)) - 2 * p * ∫ (a : ℝ), a ^ (k + 1) * rexp (-p * a ^ 2) = 0
    rw [div_mul_eq_mul_div, eq_div_iff (by positivity)]; /-> ⊢ (∫ (z : ℝ), z ^ (k + 1) * rexp (-p * z ^ 2)) * (2 * p) = ↑k * ∫ (z : ℝ), z ^ (k - 1) * rexp (-p * z ^ 2) -/ linarith
  induction b using Nat.twoStepInduction with
  --> ⊢ ∫ (z : ℝ), z ^ 0 * rexp (-p * z ^ 2) = √(π / p) * gmu 0 * (1 / p) ^ (0 / 2)
  | zero => simpa [gmu0] using integral_gaussian p
  --> ⊢ ∫ (z : ℝ), z ^ 1 * rexp (-p * z ^ 2) = √(π / p) * gmu 1 * (1 / p) ^ (1 / 2)
  | one => rw [R 0]; /-> ⊢ ↑0 / (2 * p) * ∫ (z : ℝ), z ^ (0 - 1) * rexp (-p * z ^ 2) = √(π / p) * gmu 1 * (1 / p) ^ (1 / 2) -/ simp [gmu1]
  --> n : ℕ;  ih : ∫ (z : ℝ), z ^ n * rexp (-p * z ^ 2) = √(π / p) * gmu n * (1 / p) ^ (n / 2)
  --> a✝ : ∫ (z : ℝ), z ^ (n + 1) * rexp (-p * z ^ 2) = √(π / p) * gmu (n + 1) * (1 / p) ^ ((n + 1) / 2)
  --> ⊢ ∫ (z : ℝ), z ^ (n + 2) * rexp (-p * z ^ 2) = √(π / p) * gmu (n + 2) * (1 / p) ^ ((n + 2) / 2)
  | more n ih _ => rw [R, Nat.add_sub_cancel, ih, gmu2, Nat.add_div_right _ two_pos]; push_cast; /-> ⊢ (↑n + 1) / (2 * p) * (√(π / p) * gmu n * (1 / p) ^ (n / 2)) = √(π / p) * ((↑n + 1) / 2 * gmu n) * (1 / p) ^ (n / 2 + 1) -/ ring
theorem mom1' {p : ℝ} (hp : 0 < p) (a c : ℝ) (j : ℕ) : ∫ z : ℝ, (z - a) ^ j * exp (-p * (z - c) ^ 2) =
    √(π / p) * ∑ b ∈ range (j + 1), bino j b * gmu b * ((1 / p) ^ (b / 2) * (c - a) ^ (j - b)) := by
  rw [← integral_add_right_eq_self _ c]
  --> ⊢ ∫ (x : ℝ), (x + c - a) ^ j * rexp (-p * (x + c - c) ^ 2) ∂volume = …
  have (z : ℝ) : (z + c - a) ^ j * exp (-p * (z + c - c) ^ 2) =
      ∑ b ∈ range (j + 1), ((c - a) ^ (j - b) * j.choose b) * (z ^ b * exp (-p * z ^ 2)) := by
    rw [add_sub_cancel_right, add_sub_assoc, add_pow, sum_mul]; /-> ⊢ ∑ i ∈ range (j + 1), z ^ i * (c - a) ^ (j - i) * ↑(j.choose i) * rexp (-p * z ^ 2) = … -/ exact scongr fun _ _ => by ring
  simp only [this]
  --> ⊢ ∫ (x : ℝ), ∑ b ∈ range (j + 1), (c - a) ^ (j - b) * ↑(j.choose b) * (x ^ b * rexp (-p * x ^ 2)) ∂volume = …
  rw [integral_finset_sum _ fun i _ => (int_pow hp i).const_mul _, mul_sum]
  --> ⊢ ∑ i ∈ range (j + 1), ∫ (a_1 : ℝ), (c - a) ^ (j - i) * ↑(j.choose i) * (a_1 ^ i * rexp (-p * a_1 ^ 2)) = ∑ i ∈ range (j + 1), √(π / p) * (bino j i * gmu i * ((1 / p) ^ (i / 2) * (c - a) ^ (j - i)))
  exact scongr fun b _ => by rw [integral_const_mul, mom1 hp, bino]; /-> b : ℕ;  x✝ : b < j + 1  ⊢ (c - a) ^ (j - b) * ↑(j.choose b) * (√(π / p) * gmu b * (1 / p) ^ (b / 2)) = √(π / p) * (↑(j.choose b) * gmu b * ((1 / p) ^ (b / 2) * (c - a) ^ (j - b))) -/ ring

theorem cyl (f : ℝ × ℝ → ℝ) (g : ℝ → ℝ) : ∫ x : Space, g (x 2) * f (x 0, x 1) = (∫ z, g z) * ∫ w, f w := by
  rw [← (volume_preserving_finTwoArrow ℝ).integral_comp' f, ← integral_prod_mul]
  erw [← (volume_preserving_piFinSuccAbove (fun _ : Fin 3 => ℝ) 2).integral_comp',
    ← (EuclideanSpace.volume_preserving_symm_measurableEquiv_toLp (Fin 3)).integral_comp']
  rfl
theorem Ph_polar (t : ℕ) (r φ : ℝ) : Ph t !₂[r * cos φ, r * sin φ, 0] = r ^ tm t * trig (tmz t) φ := by
  have := planar_direction (tmz t) (π / 2) φ
  --> this : planar (phase (tmz t)) (tmz t).natAbs (direction (π / 2) φ) = sin (π / 2) ^ (tmz t).natAbs * trig (tmz t) φ
  rw [sin_pi_div_two, one_pow, one_mul, tmz_abs] at this
  --> this : planar (phase (tmz t)) (tm t) (direction (π / 2) φ) = trig (tmz t) φ
  rw [← this, Ph, planar, planar, ← Complex.re_ofReal_mul, mul_left_comm, Complex.ofReal_pow, ← mul_pow]
  --> ⊢ (phase (tmz t) * (↑(!₂[r * cos φ, r * sin φ, 0].ofLp 0) + ↑(!₂[r * cos φ, r * sin φ, 0].ofLp 1) * Complex.I) ^ tm t).re = (phase (tmz t) * (↑r * (↑((direction (π / 2) φ).ofLp 0) + ↑((direction (π / 2) φ).ofLp 1) * Complex.I)) ^ tm t).re
  congr 3
  --> ⊢ ↑(!₂[r * cos φ, r * sin φ, 0].ofLp 0) + ↑(!₂[r * cos φ, r * sin φ, 0].ofLp 1) * Complex.I = ↑r * (↑((direction (π / 2) φ).ofLp 0) + ↑((direction (π / 2) φ).ofLp 1) * Complex.I)
  simp [direction]; /-> ⊢ ↑r * Complex.cos ↑φ + ↑r * Complex.sin ↑φ * Complex.I = ↑r * (Complex.cos ↑φ + Complex.sin ↑φ * Complex.I) -/ ring
theorem mom2 {p : ℝ} (hp : 0 < p) (s t i : ℕ) :
    ∫ w : ℝ × ℝ, Ph s !₂[w.1, w.2, 0] * Ph t !₂[w.1, w.2, 0] * (w.1 ^ 2 + w.2 ^ 2) ^ i * exp (-p * (w.1 ^ 2 + w.2 ^ 2)) =
    kd s t * ((1 + kd (tm t) 0) / 2) * π * (tm t + i).factorial * (1 / p) ^ (tm t + i + 1) := by
  rw [← integral_comp_polarCoord_symm]
  --> ⊢ ∫ (p_1 : ℝ × ℝ) in polarCoord.target, p_1.1 • (Ph s !₂[(↑polarCoord.symm p_1).1, (↑polarCoord.symm p_1).2, 0] * Ph t !₂[(↑polarCoord.symm p_1).1, (↑polarCoord.symm p_1).2, 0] * ((↑polarCoord.symm p_1).1 ^ 2 + (↑polarCoord.symm p_1).2 ^ 2) ^ i * rexp (-p * ((↑polarCoord.symm p_1).1 ^ 2 + (↑polarCoord.symm p_1).2 ^ 2))) = …
  trans ∫ q in Set.Ioi (0:ℝ) ×ˢ Set.Ioo (-π) π, (q.1 ^ (tm s + tm t + 2 * i + 1) * exp (-0 * q.1 - p * q.1 ^ 2)) * (trig (tmz s) q.2 * trig (tmz t) q.2)
  --> ⊢ … = ∫ (q : ℝ × ℝ) in Set.Ioi 0 ×ˢ Set.Ioo (-π) π, q.1 ^ (tm s + tm t + 2 * i + 1) * rexp (-0 * q.1 - p * q.1 ^ 2) * (trig (tmz s) q.2 * trig (tmz t) q.2)
  · congr 1; ext ⟨r, φ⟩
    --> r φ : ℝ  ⊢ (long)
    have : (r * cos φ) ^ 2 + (r * sin φ) ^ 2 = r ^ 2 := by linear_combination r ^ 2 * cos_sq_add_sin_sq φ
    simp only [polarCoord_symm_apply, Ph_polar, this, smul_eq_mul]
    --> ⊢ r * (r ^ tm s * trig (tmz s) φ * (r ^ tm t * trig (tmz t) φ) * (r ^ 2) ^ i * rexp (-p * r ^ 2)) = r ^ (tm s + tm t + 2 * i + 1) * rexp (-0 * r - p * r ^ 2) * (trig (tmz s) φ * trig (tmz t) φ)
    ring_nf
  --> ⊢ ∫ (q : ℝ × ℝ) in Set.Ioi 0 ×ˢ Set.Ioo (-π) π, q.1 ^ (tm s + tm t + 2 * i + 1) * rexp (-0 * q.1 - p * q.1 ^ 2) * (trig (tmz s) q.2 * trig (tmz t) q.2) = …
  erw [setIntegral_prod_mul (fun r : ℝ => r ^ (tm s + tm t + 2 * i + 1) * exp (-0 * r - p * r ^ 2)) (fun φ => trig (tmz s) φ * trig (tmz t) φ)]
  --> ⊢ (∫ (x : ℝ) in Set.Ioi 0, x ^ (tm s + tm t + 2 * i + 1) * rexp (-0 * x - p * x ^ 2) ∂volume) * ∫ (y : ℝ) in Set.Ioo (-π) π, trig (tmz s) y * trig (tmz t) y ∂volume = …
  rw [← integral_Ioc_eq_integral_Ioo, ← intervalIntegral.integral_of_le (by linarith [pi_pos]), integral_trig, ← JJ]
  --> ⊢ (JJ (tm s + tm t + 2 * i + 1) 0 p * if tmz s = tmz t then (if tmz s = 0 then 2 else 1) * π else 0) = …
  simp only [tmz_inj, tmz_zero]
  --> ⊢ (JJ (tm s + tm t + 2 * i + 1) 0 p * if s = t then (if tm s = 0 then 2 else 1) * π else 0) = …
  by_cases h : s = t
  --> h : s = t
  · subst h
    --> ⊢ (JJ (tm s + tm s + 2 * i + 1) 0 p * if s = s then (if tm s = 0 then 2 else 1) * π else 0) = kd s s * ((1 + kd (tm s) 0) / 2) * π * ↑(tm s + i).factorial * (1 / p) ^ (tm s + i + 1)
    rw [show tm s + tm s + 2 * i + 1 = 2 * (tm s + i) + 1 by omega, JJ_odd hp, if_pos rfl, kd_self, kd_eq]
    --> ⊢ ↑(tm s + i).factorial * (1 / p) ^ (tm s + i + 1) / 2 * ((if tm s = 0 then 2 else 1) * π) = 1 * ((1 + if tm s = 0 then 1 else 0) / 2) * π * ↑(tm s + i).factorial * (1 / p) ^ (tm s + i + 1)
    split_ifs <;> ring
  --> h : ¬s = t
  · simp [kd_ne h, h]

@[fun_prop] theorem tempered_planar (n : ℕ) (c : ℂ) : Tempered (planar c n) := by
  induction n generalizing c with
  | zero => unfold planar; simp only [pow_zero]; fun_prop
  | succ n ih =>
    have : planar c (n + 1) = fun x => x 0 * planar c n x + x 1 * planar (c * Complex.I) n x := by
      ext x; simp [planar, pow_succ]; ring
    rw [this]; have a := ih c; have b := ih (c * Complex.I); fun_prop
@[fun_prop] theorem tempered_Ph (t : ℕ) : Tempered (Ph t) := tempered_planar _ _
@[fun_prop] theorem tempered_rho : Tempered rho := by unfold rho; fun_prop

def ga (p z : ℝ) (x : Space) : ℝ := exp (-p * ‖x - zv z‖ ^ 2)
theorem trial_ga {p : ℝ} (hp : 0 < p) (z : ℝ) : Trial (ga p z) := by unfold ga; fun_prop (disch := positivity)
theorem tempered_ga {p : ℝ} (hp : 0 ≤ p) (z : ℝ) : Tempered (ga p z) := Tempered.gaussian (by fun_prop) hp
theorem ga_mul {p q : ℝ} (h : 0 < p + q) (a b : ℝ) (x : Space) :
    ga p a x * ga q b x = exp (-(p * q / (p + q)) * (a - b) ^ 2) * ga (p + q) ((p * a + q * b) / (p + q)) x := by
  simp only [ga, ← exp_add, nsq_zv]; congr 1; field_simp; ring
theorem mom3 {p : ℝ} (hp : 0 < p) (a c : ℝ) (s t i j : ℕ) :
    HasInt (fun x => Ph s x * Ph t x * rho x ^ i * (x 2 - a) ^ j * ga p c x)
    (kd s t * ((1 + kd (tm t) 0) / 2) * (π / p * √(π / p)) * (tm t + i).factorial *
      ∑ b ∈ range (j + 1), bino j b * gmu b * ((1 / p) ^ (tm t + i + b / 2) * (c - a) ^ (j - b))) := by
  refine ⟨Trial.integrable (tmul (by fun_prop) (trial_ga hp c)), ?_⟩
  --> ⊢ ∫ (x : Space), … = … * …
  have := cyl (fun w => Ph s !₂[w.1, w.2, 0] * Ph t !₂[w.1, w.2, 0] * (w.1 ^ 2 + w.2 ^ 2) ^ i * exp (-p * (w.1 ^ 2 + w.2 ^ 2)))
    (fun z => (z - a) ^ j * exp (-p * (z - c) ^ 2))
  rw [mom2 hp, mom1' hp] at this
  refine Eq.trans ?_ (this.trans ?_)
  --> ⊢ … = ∫ (x : Space), (x.ofLp 2 - a) ^ j * rexp (-p * (x.ofLp 2 - c) ^ 2) * (Ph s !₂[(x.ofLp 0, x.ofLp 1).1, (x.ofLp 0, x.ofLp 1).2, 0] * Ph t !₂[(x.ofLp 0, x.ofLp 1).1, (x.ofLp 0, x.ofLp 1).2, 0] * ((x.ofLp 0, x.ofLp 1).1 ^ 2 + (x.ofLp 0, x.ofLp 1).2 ^ 2) ^ i * rexp (-p * ((x.ofLp 0, x.ofLp 1).1 ^ 2 + (x.ofLp 0, x.ofLp 1).2 ^ 2)))
  · congr 1; ext x
    --> x : Space
    --> ⊢ Ph s x * Ph t x * rho x ^ i * (x.ofLp 2 - a) ^ j * ga p c x = (x.ofLp 2 - a) ^ j * rexp (-p * (x.ofLp 2 - c) ^ 2) * (Ph s !₂[(x.ofLp 0, x.ofLp 1).1, (x.ofLp 0, x.ofLp 1).2, 0] * Ph t !₂[(x.ofLp 0, x.ofLp 1).1, (x.ofLp 0, x.ofLp 1).2, 0] * ((x.ofLp 0, x.ofLp 1).1 ^ 2 + (x.ofLp 0, x.ofLp 1).2 ^ 2) ^ i * rexp (-p * ((x.ofLp 0, x.ofLp 1).1 ^ 2 + (x.ofLp 0, x.ofLp 1).2 ^ 2)))
    have e (t : ℕ) : Ph t !₂[x 0, x 1, 0] = Ph t x := rfl
    simp only [e, ga, nsq_zv]
    --> ⊢ … * rexp (-p * (rho x + (x.ofLp 2 - c) ^ 2)) = … * (Ph s x * Ph t x * (x.ofLp 0 ^ 2 + x.ofLp 1 ^ 2) ^ i * rexp (-p * (x.ofLp 0 ^ 2 + x.ofLp 1 ^ 2)))
    rw [mul_add (-p), exp_add, rho]; /-> ⊢ … * (x.ofLp 2 - a) ^ j * (… * rexp (-p * (x.ofLp 2 - c) ^ 2)) = (x.ofLp 2 - a) ^ j * rexp (-p * (x.ofLp 2 - c) ^ 2) * (Ph s x * Ph t x * (x.ofLp 0 ^ 2 + x.ofLp 1 ^ 2) ^ i * rexp (-p * (x.ofLp 0 ^ 2 + x.ofLp 1 ^ 2))) -/ ring
  --> ⊢ (√(π / p) * ∑ b ∈ range (j + 1), bino j b * gmu b * ((1 / p) ^ (b / 2) * (c - a) ^ (j - b))) * (kd s t * ((1 + kd (tm t) 0) / 2) * π * ↑(tm t + i).factorial * (1 / p) ^ (tm t + i + 1)) = …
  · simp only [mul_sum, sum_mul]; /-> ⊢ ∑ i_1 ∈ range (j + 1), √(π / p) * (bino j i_1 * gmu i_1 * ((1 / p) ^ (i_1 / 2) * (c - a) ^ (j - i_1))) * … = ∑ i_1 ∈ range (j + 1), … * (bino j i_1 * gmu i_1 * ((1 / p) ^ (tm t + i + i_1 / 2) * (c - a) ^ (j - i_1))) -/ exact scongr fun b _ => by ring

theorem xa_pos (e : ℕ) : 0 < xa e := exp_pos _
def SH (t l : ℕ) (z : ℝ) (x : Space) : ℝ := solidHarmonic l (tmz t) (x - zv z)
@[fun_prop] theorem tempered_SH (t l : ℕ) (z : ℝ) : Tempered (SH t l z) :=
  (tempered_solidHarmonic l _).comp (by fun_prop)
theorem SH_eq (t l : ℕ) (z : ℝ) (x : Space) :
    SH t l z x = ynorm l (tm t) * Ph t x * legendreFactor (tm t) (x 2 - z) (rho x + (x 2 - z) ^ 2) (l - tm t) := by
  have : (if tm t = 0 then 4 else 2 : ℝ) = 2 + 2 * kd (tm t) 0 := by rw [kd_eq]; /-> ⊢ (if tm t = 0 then 4 else 2) = 2 + 2 * if tm t = 0 then 1 else 0 -/ split_ifs <;> norm_num
  simp only [SH, solidHarmonic, tmz_abs, tmz_zero, this, nsq_zv, ynorm, Ph, planar, Harmonic.phase, PiLp.sub_apply, zv0, zv1, zv2, sub_zero]
  push_cast; ring
theorem Lc0 (m i : ℕ) : Lc m 0 i = kd i 0 * ∏ k ∈ range m, (2 * k + 1 : ℝ) := by rw [Lc]; /-> ⊢ (if 0 = 0 then … else if 0 = 1 then (2 * ↑m + 1) * Lc m (0 - 1) i else ((2 * ↑0 + 2 * ↑m - 1) * Lc m (0 - 1) i - (↑0 + 2 * ↑m - 1) * (Lc m (0 - 2) i + if i = 0 then 0 else Lc m (0 - 2) (i - 1))) / ↑0) = kd i 0 * ∏ k ∈ range m, (2 * ↑k + 1) -/ simp
theorem Lc1 (m i : ℕ) : Lc m 1 i = (2 * m + 1) * Lc m 0 i := by rw [Lc]; /-> ⊢ (if 1 = 0 then kd i 0 * ∏ k ∈ range m, (2 * ↑k + 1) else if 1 = 1 then (2 * ↑m + 1) * Lc m (1 - 1) i else ((2 * ↑1 + 2 * ↑m - 1) * Lc m (1 - 1) i - (↑1 + 2 * ↑m - 1) * (Lc m (1 - 2) i + if i = 0 then 0 else Lc m (1 - 2) (i - 1))) / ↑1) = (2 * ↑m + 1) * Lc m 0 i -/ simp
theorem Lc2 (m j i : ℕ) : Lc m (j + 2) i = ((2 * j + 2 * m + 3) * Lc m (j + 1) i - (j + 2 * m + 1) * Lr 1 m j i) / (j + 2) := by
  rw [Lc, if_neg (by omega), if_neg (by omega), Lr, if_neg one_ne_zero, Nat.add_sub_cancel, show j + 2 - 1 = j + 1 from rfl]
  --> ⊢ ((2 * ↑(j + 2) + 2 * ↑m - 1) * Lc m (j + 1) i - (↑(j + 2) + 2 * ↑m - 1) * (Lc m j i + if i = 0 then 0 else Lc m j (i - 1))) / ↑(j + 2) = (… - (↑j + 2 * ↑m + 1) * (Lc m j i + if i = 0 then 0 else Lc m j (i - 1))) / (↑j + 2)
  push_cast; /-> ⊢ ((2 * (↑j + 2) + 2 * ↑m - 1) * Lc m (j + 1) i - (↑j + 2 + 2 * ↑m - 1) * …) / (↑j + 2) = … -/ ring
theorem Lc_zero (m j i : ℕ) (h : j < 2 * i) : Lc m j i = 0 := by
  induction j using Nat.twoStepInduction generalizing i with
  --> h : 0 < 2 * i  ⊢ Lc m 0 i = 0
  | zero => rw [Lc0, kd_ne (by omega)]; /-> ⊢ 0 * ∏ k ∈ range m, (2 * ↑k + 1) = 0 -/ simp
  --> h : 1 < 2 * i  ⊢ Lc m 1 i = 0
  | one => rw [Lc1, Lc0, kd_ne (by omega)]; /-> ⊢ (2 * ↑m + 1) * (0 * ∏ k ∈ range m, (2 * ↑k + 1)) = 0 -/ simp
  --> a : ∀ (i : ℕ), j < 2 * i → Lc m j i = 0;  b : ∀ (i : ℕ), j + 1 < 2 * i → Lc m (j + 1) i = 0
  --> h : j + 2 < 2 * i  ⊢ Lc m (j + 2) i = 0
  | more j a b => simp [Lc2, Lr, a i (by omega), a (i - 1) (by omega), b i (by omega)]
theorem Lr_one (m j : ℕ) (r z : ℝ) : (r + z ^ 2) * ∑ i ∈ range (j / 2 + 1), Lc m j i * (r ^ i * z ^ (j - 2 * i)) =
    ∑ i ∈ range ((j + 2) / 2 + 1), Lr 1 m j i * (r ^ i * z ^ (j + 2 - 2 * i)) := by
  simp only [Lr, one_ne_zero, if_false, add_mul, sum_add_distrib, Nat.add_div_right _ two_pos]
  --> ⊢ r * … + z ^ 2 * ∑ i ∈ range (j / 2 + 1), Lc m j i * (r ^ i * z ^ (j - 2 * i)) = ∑ x ∈ range (j / 2 + 1 + 1), Lc m j x * (r ^ x * z ^ (j + 2 - 2 * x)) + ∑ x ∈ range (j / 2 + 1 + 1), (if x = 0 then 0 else Lc m j (x - 1)) * (r ^ x * z ^ (j + 2 - 2 * x))
  rw [add_comm]; congr 1
  --> ⊢ z ^ 2 * ∑ i ∈ range (j / 2 + 1), Lc m j i * (r ^ i * z ^ (j - 2 * i)) = ∑ x ∈ range (j / 2 + 1 + 1), Lc m j x * (r ^ x * z ^ (j + 2 - 2 * x))
  · rw [sum_range_succ _ (j / 2 + 1), Lc_zero _ _ _ (by omega), zero_mul, add_zero, mul_sum]
    --> ⊢ ∑ i ∈ range (j / 2 + 1), z ^ 2 * (Lc m j i * (r ^ i * z ^ (j - 2 * i))) = ∑ x ∈ range (j / 2 + 1), …
    exact scongr fun i hi => by rw [show j + 2 - 2 * i = j - 2 * i + 2 by omega]; /-> i : ℕ;  hi : i < j / 2 + 1  ⊢ z ^ 2 * (Lc m j i * (r ^ i * z ^ (j - 2 * i))) = Lc m j i * (r ^ i * z ^ (j - 2 * i + 2)) -/ ring
  --> ⊢ r * ∑ i ∈ range (j / 2 + 1), Lc m j i * (r ^ i * z ^ (j - 2 * i)) = ∑ x ∈ range (j / 2 + 1 + 1), (if x = 0 then 0 else Lc m j (x - 1)) * (r ^ x * z ^ (j + 2 - 2 * x))
  · rw [sum_range_succ' _ (j / 2 + 1), mul_sum]
    --> ⊢ ∑ i ∈ range (j / 2 + 1), r * (Lc m j i * (r ^ i * z ^ (j - 2 * i))) = ∑ k ∈ range (j / 2 + 1), (if k + 1 = 0 then 0 else Lc m j (k + 1 - 1)) * (r ^ (k + 1) * z ^ (j + 2 - 2 * (k + 1))) + (if 0 = 0 then 0 else Lc m j (0 - 1)) * (r ^ 0 * z ^ (j + 2 - 2 * 0))
    simp only [if_true, Nat.cast_zero, zero_mul, add_zero]
    --> ⊢ ∑ i ∈ range (j / 2 + 1), r * (Lc m j i * (r ^ i * z ^ (j - 2 * i))) = ∑ k ∈ range (j / 2 + 1), (if k + 1 = 0 then 0 else Lc m j (k + 1 - 1)) * (r ^ (k + 1) * z ^ (j + 2 - 2 * (k + 1)))
    exact scongr fun i hi => by rw [show j + 2 - 2 * (i + 1) = j - 2 * i by omega, if_neg (by omega), Nat.add_sub_cancel]; /-> i : ℕ;  hi : i < j / 2 + 1  ⊢ r * (Lc m j i * (r ^ i * z ^ (j - 2 * i))) = Lc m j i * (r ^ (i + 1) * z ^ (j - 2 * i)) -/ ring
theorem leg_eq (m j : ℕ) (r z : ℝ) :
    legendreFactor m z (r + z ^ 2) j = ∑ i ∈ range (j / 2 + 1), Lc m j i * (r ^ i * z ^ (j - 2 * i)) := by
  induction j using Nat.twoStepInduction with
  --> ⊢ legendreFactor m z (r + z ^ 2) 0 = ∑ i ∈ range (0 / 2 + 1), Lc m 0 i * (r ^ i * z ^ (0 - 2 * i))
  | zero => simp [legendreFactor, Lc0]
  --> ⊢ legendreFactor m z (r + z ^ 2) 1 = ∑ i ∈ range (1 / 2 + 1), Lc m 1 i * (r ^ i * z ^ (1 - 2 * i))
  | one => simp [legendreFactor, Lc0, Lc1]; /-> ⊢ (2 * ↑m + 1) * z * ∏ i ∈ range m, (2 * ↑i + 1) = ((2 * ↑m + 1) * ∏ k ∈ range m, (2 * ↑k + 1)) * z -/ ring
  | more j a b =>
    --> a : legendreFactor m z (r + z ^ 2) j = ∑ i ∈ range (j / 2 + 1), Lc m j i * (r ^ i * z ^ (j - 2 * i))
    --> b : legendreFactor m z (r + z ^ 2) (j + 1) = ∑ i ∈ range ((j + 1) / 2 + 1), Lc m (j + 1) i * (r ^ i * z ^ (j + 1 - 2 * i))
    --> ⊢ legendreFactor m z (r + z ^ 2) (j + 2) = ∑ i ∈ range ((j + 2) / 2 + 1), Lc m (j + 2) i * (r ^ i * z ^ (j + 2 - 2 * i))
    have : z * ∑ i ∈ range ((j + 1) / 2 + 1), Lc m (j + 1) i * (r ^ i * z ^ (j + 1 - 2 * i)) =
        ∑ i ∈ range ((j + 2) / 2 + 1), Lc m (j + 1) i * (r ^ i * z ^ (j + 2 - 2 * i)) := by
      rw [← sext (n := (j + 1) / 2 + 1) (k := (j + 2) / 2 + 1) (by omega) fun i h _ => by rw [Lc_zero _ _ _ (by omega), zero_mul], mul_sum]
      --> ⊢ ∑ i ∈ range ((j + 1) / 2 + 1), z * (Lc m (j + 1) i * (r ^ i * z ^ (j + 1 - 2 * i))) = ∑ i ∈ range ((j + 1) / 2 + 1), …
      exact scongr fun i hi => by rw [show j + 2 - 2 * i = j + 1 - 2 * i + 1 by omega]; /-> i : ℕ;  hi : i < (j + 1) / 2 + 1  ⊢ z * (Lc m (j + 1) i * (r ^ i * z ^ (j + 1 - 2 * i))) = Lc m (j + 1) i * (r ^ i * z ^ (j + 1 - 2 * i + 1)) -/ ring
    rw [legendreFactor, a, b, mul_assoc, this, mul_assoc, Lr_one, mul_sum, mul_sum, ← sum_sub_distrib, sum_div]
    --> ⊢ ∑ i ∈ range ((j + 2) / 2 + 1), ((2 * ↑j + 2 * ↑m + 3) * (Lc m (j + 1) i * (r ^ i * z ^ (j + 2 - 2 * i))) - (↑j + 2 * ↑m + 1) * (Lr 1 m j i * (r ^ i * z ^ (j + 2 - 2 * i)))) / (↑j + 2) = …
    exact scongr fun i _ => by rw [Lc2]; /-> i : ℕ;  x✝ : i < (j + 2) / 2 + 1  ⊢ … = ((2 * ↑j + 2 * ↑m + 3) * Lc m (j + 1) i - (↑j + 2 * ↑m + 1) * Lr 1 m j i) / (↑j + 2) * (r ^ i * z ^ (j + 2 - 2 * i)) -/ ring
theorem SHk_eq (t l : ℕ) {k : ℕ} (hk : k < 2) (z : ℝ) (x : Space) : (‖x - zv z‖ ^ 2) ^ k * SH t l z x = ynorm l (tm t) * Ph t x *
    ∑ i ∈ range ((l - tm t + 2 * k) / 2 + 1), Lr k (tm t) (l - tm t) i * (rho x ^ i * (x 2 - z) ^ (l - tm t + 2 * k - 2 * i)) := by
  rw [SH_eq, leg_eq, nsq_zv]
  --> ⊢ (rho x + (x.ofLp 2 - z) ^ 2) ^ k * (ynorm l (tm t) * Ph t x * ∑ i ∈ range ((l - tm t) / 2 + 1), Lc (tm t) (l - tm t) i * (rho x ^ i * (x.ofLp 2 - z) ^ (l - tm t - 2 * i))) = …
  interval_cases k
  --> hk : 0 < 2
  --> ⊢ (rho x + (x.ofLp 2 - z) ^ 2) ^ 0 * … = ynorm l (tm t) * Ph t x * ∑ i ∈ range ((l - tm t + 2 * 0) / 2 + 1), Lr 0 (tm t) (l - tm t) i * (rho x ^ i * (x.ofLp 2 - z) ^ (l - tm t + 2 * 0 - 2 * i))
  · simp [Lr]
  --> hk : 1 < 2
  --> ⊢ (rho x + (x.ofLp 2 - z) ^ 2) ^ 1 * … = ynorm l (tm t) * Ph t x * ∑ i ∈ range ((l - tm t + 2 * 1) / 2 + 1), Lr 1 (tm t) (l - tm t) i * (rho x ^ i * (x.ofLp 2 - z) ^ (l - tm t + 2 * 1 - 2 * i))
  · rw [mul_one, ← Lr_one]; /-> ⊢ … = ynorm l (tm t) * Ph t x * ((rho x + (x.ofLp 2 - z) ^ 2) * ∑ i ∈ range ((l - tm t) / 2 + 1), Lc (tm t) (l - tm t) i * (rho x ^ i * (x.ofLp 2 - z) ^ (l - tm t - 2 * i))) -/ ring

def trialSub : Submodule ℝ (Space → ℝ) where
  carrier := {f | Trial f}
  add_mem' a b := Trial.add a b
  zero_mem' := Trial.zero
  smul_mem' c f (h : Trial f) := show Trial fun x => c * f x by fun_prop
def TF : Type := trialSub
instance : AddCommGroup TF := inferInstanceAs (AddCommGroup trialSub)
instance : Module ℝ TF := inferInstanceAs (Module ℝ trialSub)
def TF.f (f : TF) : Space → ℝ := Subtype.val f
def TF.mk (f : Space → ℝ) (h : Trial f) : TF := ⟨f, h⟩
@[fun_prop] theorem TF.t (f : TF) : Trial f.f := Subtype.prop f
@[simp] theorem TF.mk_f (f : Space → ℝ) (h : Trial f) : (TF.mk f h).f = f := rfl
@[ext] theorem TF.ext {f g : TF} (h : ∀ x, f.f x = g.f x) : f = g := Subtype.ext (funext h)
@[simp] theorem TF.add_f (f g : TF) : (f + g).f = fun x => f.f x + g.f x := rfl
@[simp] theorem TF.sub_f (f g : TF) : (f - g).f = fun x => f.f x - g.f x := rfl
@[simp] theorem TF.zero_f : (0 : TF).f = fun _ => 0 := rfl
@[simp] theorem TF.smul_f (c : ℝ) (f : TF) : (c • f).f = fun x => c * f.f x := rfl
@[simp] theorem TF.sum_f {ι : Type*} (s : Finset ι) (f : ι → TF) : (∑ i ∈ s, f i).f = fun x => ∑ i ∈ s, (f i).f x := by
  induction s using Finset.cons_induction <;> simp [*]
abbrev Bil (V : Type*) [AddCommGroup V] [Module ℝ V] := V →ₗ[ℝ] V →ₗ[ℝ] ℝ
def mkSym {V : Type*} [AddCommGroup V] [Module ℝ V] (B : V → V → ℝ) (s : ∀ f g, B f g = B g f)
    (a : ∀ f g h, B (f + g) h = B f h + B g h) (m : ∀ (c : ℝ) f g, B (c • f) g = c * B f g) : Bil V :=
  LinearMap.mk₂ ℝ B a m (fun f g h => by rw [s, a, s g, s h]) (fun c f g => by rw [s, m, s]; rfl)
theorem TF.int (f g : TF) : Integrable fun x => f.f x * g.f x := (f.t.mul_tempered g.t.tempered).integrable
def ip : Bil TF := mkSym (fun f g => ∫ x, f.f x * g.f x) (by simp [mul_comm])
  (fun f g h => by simp only [TF.add_f, add_mul]; /-> ⊢ ∫ (x : Space), f.f x * h.f x + g.f x * h.f x = (∫ (x : Space), f.f x * h.f x) + ∫ (x : Space), g.f x * h.f x -/ exact integral_add (f.int h) (g.int h))
  (by simp [mul_assoc, integral_const_mul])
theorem ip_def (f g : TF) : ip f g = ∫ x, f.f x * g.f x := rfl
theorem ip_comm (f g : TF) : ip f g = ip g f := by simp [ip_def, mul_comm]
theorem ip_nonneg (f : TF) : 0 ≤ ip f f := integral_nonneg fun _ => mul_self_nonneg _
theorem ip_cs (f g : TF) : ip f g ^ 2 ≤ ip f f * ip g g := by
  simpa only [ip_def, ← sq] using cauchy_schwarz (μ := volume) f.t.memLp g.t.memLp
def mulT (V : Space → ℝ) (h : Tempered V) : TF →ₗ[ℝ] TF where
  toFun f := .mk (fun x => V x * f.f x) (tmul h f.t)
  map_add' f g := by ext; /-> x✝ : Space  ⊢ (TF.mk (fun x => V x * (f + g).f x) ⋯).f x✝ = (TF.mk (fun x => V x * f.f x) ⋯ + TF.mk (fun x => V x * g.f x) ⋯).f x✝ -/ simp [mul_add]
  map_smul' c f := by ext; /-> x✝ : Space  ⊢ (TF.mk (fun x => V x * (c • f).f x) ⋯).f x✝ = ((RingHom.id ℝ) c • TF.mk (fun x => V x * f.f x) ⋯).f x✝ -/ simp [mul_left_comm]
@[simp] theorem mulT_f (V : Space → ℝ) (h : Tempered V) (f : TF) : (mulT V h f).f = fun x => V x * f.f x := rfl
def prim (t e l : ℕ) : TF := .mk (fun x => SH t l (xz e) x * ga (xa e) (xz e) x)
  (tmul (tempered_SH _ _ _) (trial_ga (xa_pos e) _))
theorem prim_f (t e l : ℕ) (x : Space) : (prim t e l).f x = SH t l (xz e) x * ga (xa e) (xz e) x := rfl
def radF (t k : ℕ) : TF := ∑ i ∈ range (rcnt k), rcf k i • prim t (rex k i) (rl k)

theorem radial {s t l n : ℕ} (hs : tm s ≤ l) (ht : tm t ≤ n) (z : ℝ) (R : ℝ → ℝ)
    (h : Trial fun x : Space => R ‖x - zv z‖) : HasInt (fun x => SH s l z x * SH t n z x * R ‖x - zv z‖)
    (kd s t * kd l n * ∫ r in Set.Ioi (0:ℝ), r ^ (2 * l + 2) * R r) := by
  have I : Integrable fun x => SH s l z x * SH t n z x * R ‖x - zv z‖ := (tmul (by fun_prop) h).integrable
  refine ⟨I, ?_⟩
  --> ⊢ ∫ (x : Space), … = kd s t * kd l n * …
  have e (x : Space) : SH s l z (x + zv z) * SH t n z (x + zv z) * R ‖x + zv z - zv z‖ =
      timesHarmonic (fun r => r ^ l * R r) l (tmz s) x * timesHarmonic (fun r => r ^ n * 1) n (tmz t) x := by
    rw [timesHarmonic_pow_mul (tmz_mem hs), timesHarmonic_pow_mul (tmz_mem ht)]
    --> ⊢ … = R ‖x‖ * solidHarmonic l (tmz s) x * (1 * solidHarmonic n (tmz t) x)
    simp only [SH, add_sub_cancel_right]; /-> ⊢ solidHarmonic l (tmz s) x * solidHarmonic n (tmz t) x * R ‖x‖ = … -/ ring
  have J := I.comp_add_right (zv z)
  --> J : Integrable (fun t_1 => SH s l z (t_1 + zv z) * SH t n z (t_1 + zv z) * R ‖t_1 + zv z - zv z‖) volume
  rw [← integral_add_right_eq_self _ (zv z)]
  --> ⊢ ∫ (x : Space), SH s l z (x + zv z) * SH t n z (x + zv z) * R ‖x + zv z - zv z‖ ∂volume = …
  simp only [e] at J ⊢
  --> J : Integrable (fun t_1 => timesHarmonic (fun r => r ^ l * R r) l (tmz s) t_1 * timesHarmonic (fun r => r ^ n * 1) n (tmz t) t_1) volume
  --> ⊢ ∫ (x : Space), timesHarmonic (fun r => r ^ l * R r) l (tmz s) x * timesHarmonic (fun r => r ^ n * 1) n (tmz t) x ∂volume = …
  rw [integral_timesHarmonic_mul_timesHarmonic (tmz_mem hs) (tmz_mem ht) J]
  --> ⊢ (if l = n ∧ tmz s = tmz t then ∫ (r : ℝ) in Set.Ioi 0, r ^ 2 * (r ^ l * R r * (r ^ n * 1)) else 0) = …
  simp only [tmz_inj, kd_eq]
  --> ⊢ (if l = n ∧ s = t then … else 0) = ((if s = t then 1 else 0) * if l = n then 1 else 0) * …
  by_cases a : l = n <;> by_cases b : s = t <;> simp [a, b]
  --> a : l = n;  b : s = t
  --> ⊢ ∫ (r : ℝ) in Set.Ioi 0, r ^ 2 * (r ^ n * R r * r ^ n) = ∫ (r : ℝ) in Set.Ioi 0, r ^ (2 * n + 2) * R r
  congr 1; ext; /-> ⊢ x✝ ^ 2 * (x✝ ^ n * R x✝ * x✝ ^ n) = x✝ ^ (2 * n + 2) * R x✝ -/ ring
theorem radialG {s t l n : ℕ} (hs : tm s ≤ l) (ht : tm t ≤ n) (z : ℝ) {p q : ℝ} (h : 0 < p + q) :
    HasInt (fun x => SH s l z x * ga p z x * (SH t n z x * ga q z x)) (kd s t * kd l n * radS l (p + q)) := by
  refine (radial hs ht z (fun r => exp (-(p + q) * r ^ 2)) (trial_ga h z)).congr (fun x => ?_) ?_
  --> x : Space
  --> ⊢ SH s l z x * SH t n z x * rexp (-(p + q) * ‖x - zv z‖ ^ 2) = SH s l z x * ga p z x * (SH t n z x * ga q z x)
  · simp only [ga, neg_add, add_mul, exp_add]; /-> ⊢ SH s l z x * SH t n z x * (rexp (-p * ‖x - zv z‖ ^ 2) * rexp (-q * ‖x - zv z‖ ^ 2)) = SH s l z x * rexp (-p * ‖x - zv z‖ ^ 2) * (SH t n z x * rexp (-q * ‖x - zv z‖ ^ 2)) -/ ring
  --> ⊢ kd s t * kd l n * ∫ (r : ℝ) in Set.Ioi 0, r ^ (2 * l + 2) * rexp (-(p + q) * r ^ 2) = kd s t * kd l n * radS l (p + q)
  · rw [← JJ_radS h, JJ]; congr 2; ext; congr 2; /-> ⊢ -(p + q) * x✝ ^ 2 = -0 * x✝ - (p + q) * x✝ ^ 2 -/ ring
end BN
end
end

-- Module Point
def Point.Facts : Prop :=
  (∀ «t» : ℕ, «t» < (Numerics.«ngrid» (0 : ℕ)) → ((0 : ℝ) < (Numerics.«ucheck» (Numerics.«grid» (0 : ℕ) «t») (Numerics.«grid» (0 : ℕ) («t» + (1 : ℕ)))))) ∧
  (((0 : ℝ) < Numerics.«utail») ∧ ((1 : ℝ) < (Numerics.«utail» * ((Numerics.«czero») + (∑ «k» ∈ Finset.range (2 : ℕ), (Numerics.«low0» (-(Numerics.«lc» «k»)) (Numerics.«lg» «k») ((Numerics.«grid» (0 : ℕ) (Numerics.«ngrid» (0 : ℕ))) ^ (2 : ℕ)))))))) ∧
  (∀ «t» : ℕ, «t» < (Numerics.«ngrid» (1 : ℕ)) → (((0 : ℝ) < (Numerics.«vcheck» (Numerics.«grid» (1 : ℕ) «t») (Numerics.«grid» (1 : ℕ) («t» + (1 : ℕ))))) ∧ (∀ «k» : ℕ, «k» < (Numerics.«nv») → ((0 : ℝ) ≤ (Numerics.«vc» «k»))))) ∧
  (((0 : ℝ) < Numerics.«vtail») ∧ ((1 : ℝ) < (Numerics.«vtail» * (Numerics.«grid» (1 : ℕ) (Numerics.«ngrid» (1 : ℕ)))))) ∧
  True
section
noncomputable section
namespace BN
open Real Finset QM Numerics

def gsum (n : ℕ) (c g : ℕ → ℝ) (s : ℝ) : ℝ := ∑ k ∈ range n, c k * exp (-g k * s)
theorem tempered_gsum (n : ℕ) (c : ℕ → ℝ) {g : ℕ → ℝ} (h : ∀ k, 0 ≤ g k) (z : Space) :
    Tempered fun x : Space => gsum n c g (‖x - z‖ ^ 2) := by
  have (k : ℕ) : Tempered fun x : Space => exp (-g k * ‖x - z‖ ^ 2) := Tempered.gaussian (by fun_prop) (h k)
  exact Tempered.sum _ fun k _ => Tempered.mul (by fun_prop) (this k)
theorem low1_le (c : ℝ) {g a b s : ℝ} (hg : 0 ≤ g) (ha : a ≤ s) (hb : s ≤ b) : low1 c g a b ≤ c * exp (-g * s) := by
  unfold low1; split_ifs with h
  --> h : c < 0  ⊢ c * rexp (-g * a) ≤ c * rexp (-g * s)
  · exact mul_le_mul_of_nonpos_left (exp_le_exp.2 (by nlinarith)) h.le
  --> h : ¬c < 0  ⊢ c * rexp (-g * b) ≤ c * rexp (-g * s)
  · exact mul_le_mul_of_nonneg_left (exp_le_exp.2 (by nlinarith)) (not_lt.1 h)
theorem low0_le (c : ℝ) {g a s : ℝ} (hg : 0 ≤ g) (ha : a ≤ s) : low0 c g a ≤ c * exp (-g * s) := by
  unfold low0; split_ifs with h0 h
  --> h0 : g = 0  ⊢ c ≤ c * rexp (-g * s)
  · simp [h0]
  --> h0 : ¬g = 0;  h : c < 0  ⊢ c * rexp (-g * a) ≤ c * rexp (-g * s)
  · exact mul_le_mul_of_nonpos_left (exp_le_exp.2 (by nlinarith)) h.le
  --> h0 : ¬g = 0;  h : ¬c < 0  ⊢ 0 ≤ c * rexp (-g * s)
  · exact mul_nonneg (not_lt.1 h) (exp_pos _).le
theorem grid_nonneg (g t : ℕ) : 0 ≤ grid g t := by unfold grid; dsimp only; /-> ⊢ 0 ≤ if t = 0 then 0 else rexp (gridc g 0 + gridc g 1 * (↑t / ↑(ngrid g) * gridc g 3 - gridc g 4) + gridc g 2 * (↑t / ↑(ngrid g) * gridc g 3 - gridc g 4) ^ 3) -/ split_ifs <;> positivity
theorem grid_cases (g : ℕ) {r : ℝ} (hr : 0 ≤ r) : (grid g (ngrid g) ≤ r ∧ grid g (ngrid g) ^ 2 ≤ r ^ 2) ∨
    ∃ t < ngrid g, grid g t ≤ r ∧ r ≤ grid g (t + 1) ∧ grid g t ^ 2 ≤ r ^ 2 ∧ r ^ 2 ≤ grid g (t + 1) ^ 2 := by
  have z : grid g 0 = 0 := by simp [grid]
  by_cases h : grid g (ngrid g) ≤ r
  --> h : grid g (ngrid g) ≤ r
  · exact .inl ⟨h, pow_le_pow_left₀ (grid_nonneg _ _) h 2⟩
  --> h : ¬grid g (ngrid g) ≤ r
  have cell (n : ℕ) (h : ¬grid g n ≤ r) : ∃ t < n, grid g t ≤ r ∧ r ≤ grid g (t + 1) := by
    induction n with
    --> h : ¬grid g 0 ≤ r  ⊢ ∃ t < 0, grid g t ≤ r ∧ r ≤ grid g (t + 1)
    | zero => exact absurd (z ▸ hr) h
    | succ n ih =>
      --> ih : ¬grid g n ≤ r → ∃ t < n, grid g t ≤ r ∧ r ≤ grid g (t + 1);  h : ¬grid g (n + 1) ≤ r
      --> ⊢ ∃ t < n + 1, grid g t ≤ r ∧ r ≤ grid g (t + 1)
      by_cases k : grid g n ≤ r
      --> k : grid g n ≤ r
      · exact ⟨n, by omega, k, (not_le.1 h).le⟩
      --> k : ¬grid g n ≤ r
      · obtain ⟨t, a, b⟩ := ih k
        --> t : ℕ;  a : t < n;  b : grid g t ≤ r ∧ r ≤ grid g (t + 1)
        exact ⟨t, by omega, b⟩
  obtain ⟨t, ht, a, b⟩ := cell _ h
  --> t : ℕ;  ht : t < ngrid g;  a : grid g t ≤ r;  b : r ≤ grid g (t + 1)
  exact .inr ⟨t, ht, a, b, pow_le_pow_left₀ (grid_nonneg _ _) a 2, pow_le_pow_left₀ hr b 2⟩
theorem exp_near {y : ℝ} (h : 0 ≤ y) : |exp (-y) - 1 + y| ≤ y ^ 2 := by
  have a := add_one_le_exp (-y)
  have b := add_one_le_exp y
  have c : exp (-y) * exp y = 1 := by rw [← exp_add]; simp
  have d := mul_le_mul_of_nonneg_left b (exp_pos (-y)).le
  rw [abs_of_nonneg (by linarith)]
  nlinarith [mul_le_mul_of_nonneg_left a h]
theorem u_ok (H : Point.Facts) {r : ℝ} (hr : 0 ≤ r) : 0 < gsum nu uc ug (r ^ 2) ∧
    (0 < r → 1 ≤ gsum nu uc ug (r ^ 2) * (1 / r + czero - gsum 2 lc lg (r ^ 2))) := by
  obtain ⟨h1, h2, -⟩ := H
  --> h1 : ∀ t < ngrid 0, 0 < ucheck (grid 0 t) (grid 0 (t + 1))
  --> h2 : 0 < utail ∧ 1 < utail * (czero + ∑ k ∈ range 2, low0 (-lc k) (lg k) (grid 0 (ngrid 0) ^ 2))
  have key {u U w W : ℝ} (a : 0 < u) (b : 1 < u * w) (c : u ≤ U) (d : 0 < r → w ≤ W) : 0 < U ∧ (0 < r → 1 ≤ U * W) := by
    have : 0 < w := by by_contra h; /-> h : ¬0 < w  ⊢ False -/ nlinarith
    exact ⟨by linarith, fun h => b.le.trans (mul_le_mul c (d h) this.le (by linarith))⟩
  have ng : -gsum 2 lc lg (r ^ 2) = ∑ k ∈ range 2, -lc k * exp (-lg k * r ^ 2) := by simp [gsum]
  obtain ⟨-, a⟩ | ⟨t, ht, -, b, a2, b2⟩ := grid_cases 0 hr
  --> a : grid 0 (ngrid 0) ^ 2 ≤ r ^ 2
  · refine key h2.1 h2.2 (smono fun k _ => low0_le _ (abs_nonneg _) a) fun h => ?_
    --> h : 0 < r
    --> ⊢ czero + ∑ k ∈ range 2, low0 (-lc k) (lg k) (grid 0 (ngrid 0) ^ 2) ≤ 1 / r + czero - gsum 2 lc lg (r ^ 2)
    have := smono (n := 2) fun k _ => low0_le (-lc k) (g := lg k) (abs_nonneg _) a
    --> this : ∑ i ∈ range 2, low0 (-lc i) (lg i) (grid 0 (ngrid 0) ^ 2) ≤ ∑ i ∈ range 2, -lc i * rexp (-lg i * r ^ 2)
    linarith [one_div_pos.2 h]
  --> t : ℕ;  ht : t < ngrid 0;  b : r ≤ grid 0 (t + 1);  a2 : grid 0 t ^ 2 ≤ r ^ 2
  --> b2 : r ^ 2 ≤ grid 0 (t + 1) ^ 2
  have h := h1 t ht
  --> h : 0 < ucheck (grid 0 t) (grid 0 (t + 1))
  generalize grid 0 t = A at *
  --> A : ℝ;  a2 : A ^ 2 ≤ r ^ 2;  h : 0 < ucheck A (grid 0 (t + 1))
  generalize grid 0 (t + 1) = B at *
  --> B : ℝ;  b : r ≤ B;  b2 : r ^ 2 ≤ B ^ 2;  h : 0 < ucheck A B
  simp only [ucheck, lt_min_iff] at h
  refine key h.1 (sub_pos.1 h.2) ?_ fun h => ?_
  --> ⊢ ∑ x ∈ range nu, uc x * rexp (-ug x * A ^ 2) - (B ^ 2 - A ^ 2) * max 0 (∑ x ∈ range nu, uc x * rexp (-ug x * A ^ 2) * ug x) - (B ^ 2 - A ^ 2) ^ 2 * ∑ x ∈ range nu, |uc x * rexp (-ug x * A ^ 2)| * ug x ^ 2 ≤ gsum nu uc ug (r ^ 2)
  · have d0 : 0 ≤ r ^ 2 - A ^ 2 := by linarith
    have d1 : r ^ 2 - A ^ 2 ≤ B ^ 2 - A ^ 2 := by linarith
    have e (k : ℕ) (_ : k < nu) : uc k * exp (-ug k * A ^ 2) - (r ^ 2 - A ^ 2) * (uc k * exp (-ug k * A ^ 2) * ug k) -
        (B ^ 2 - A ^ 2) ^ 2 * (|uc k * exp (-ug k * A ^ 2)| * ug k ^ 2) ≤ uc k * exp (-ug k * r ^ 2) := by
      rw [show -ug k * r ^ 2 = -ug k * A ^ 2 + -(ug k * (r ^ 2 - A ^ 2)) by ring, exp_add, ← mul_assoc (uc k)]
      --> ⊢ … ≤ uc k * rexp (-ug k * A ^ 2) * rexp (-(ug k * (r ^ 2 - A ^ 2)))
      generalize uc k * exp (-ug k * A ^ 2) = T
      --> T : ℝ
      --> ⊢ T - (r ^ 2 - A ^ 2) * (T * ug k) - (B ^ 2 - A ^ 2) ^ 2 * (|T| * ug k ^ 2) ≤ T * rexp (-(ug k * (r ^ 2 - A ^ 2)))
      have g0 : 0 ≤ ug k := abs_nonneg _
      have := (exp_near (mul_nonneg g0 d0)).trans (show _ ≤ (ug k * (B ^ 2 - A ^ 2)) ^ 2 by gcongr)
      --> this : |rexp (-(ug k * (r ^ 2 - A ^ 2))) - 1 + ug k * (r ^ 2 - A ^ 2)| ≤ (ug k * (B ^ 2 - A ^ 2)) ^ 2
      have := mul_le_mul_of_nonneg_left this (abs_nonneg T)
      --> this : |T| * |rexp (-(ug k * (r ^ 2 - A ^ 2))) - 1 + ug k * (r ^ 2 - A ^ 2)| ≤ |T| * (ug k * (B ^ 2 - A ^ 2)) ^ 2
      rw [← abs_mul] at this
      --> this : |T * (rexp (-(ug k * (r ^ 2 - A ^ 2))) - 1 + ug k * (r ^ 2 - A ^ 2))| ≤ |T| * (ug k * (B ^ 2 - A ^ 2)) ^ 2
      linarith [(abs_le.1 this).1]
    have := smono e
    --> this : ∑ i ∈ range nu, (uc i * rexp (-ug i * A ^ 2) - (r ^ 2 - A ^ 2) * (uc i * rexp (-ug i * A ^ 2) * ug i) - (B ^ 2 - A ^ 2) ^ 2 * (|uc i * rexp (-ug i * A ^ 2)| * ug i ^ 2)) ≤ ∑ i ∈ range nu, uc i * rexp (-ug i * r ^ 2)
    rw [sum_sub_distrib, sum_sub_distrib, ← mul_sum, ← mul_sum] at this
    --> this : ∑ x ∈ range nu, uc x * rexp (-ug x * A ^ 2) - (r ^ 2 - A ^ 2) * ∑ i ∈ range nu, uc i * rexp (-ug i * A ^ 2) * ug i - (B ^ 2 - A ^ 2) ^ 2 * ∑ i ∈ range nu, |uc i * rexp (-ug i * A ^ 2)| * ug i ^ 2 ≤ …
    refine le_trans (sub_le_sub_right (sub_le_sub_left ?_ _) _) this
    --> ⊢ (r ^ 2 - A ^ 2) * ∑ i ∈ range nu, uc i * rexp (-ug i * A ^ 2) * ug i ≤ …
    exact (mul_le_mul_of_nonneg_left (le_max_right 0 _) d0).trans (mul_le_mul_of_nonneg_right d1 (le_max_left _ _))
  --> h : 0 < r
  --> ⊢ 1 / B + czero + ∑ k ∈ range 2, low1 (-lc k) (lg k) (A ^ 2) (B ^ 2) ≤ 1 / r + czero - gsum 2 lc lg (r ^ 2)
  · have := smono (n := 2) fun k _ => low1_le (-lc k) (g := lg k) (abs_nonneg _) a2 b2
    --> this : ∑ i ∈ range 2, low1 (-lc i) (lg i) (A ^ 2) (B ^ 2) ≤ ∑ i ∈ range 2, -lc i * rexp (-lg i * r ^ 2)
    linarith [one_div_le_one_div_of_le h b]
theorem exp_tangent {c : ℝ} (h : 0 ≤ c) (g t s : ℝ) : c * exp (-g * t) + (t - s) * (c * exp (-g * t) * g) ≤ c * exp (-g * s) := by
  rw [show -g * s = -g * t + (t - s) * g by ring, exp_add]
  --> ⊢ c * rexp (-g * t) + (t - s) * (c * rexp (-g * t) * g) ≤ c * (rexp (-g * t) * rexp ((t - s) * g))
  linarith [mul_le_mul_of_nonneg_left (add_one_le_exp ((t - s) * g)) (mul_nonneg h (exp_pos (-g * t)).le)]
theorem cubic_min (V : ℝ) {D A B r : ℝ} (d : 0 ≤ D) (a0 : 0 ≤ A) (a : A ≤ r) (b : r ≤ B) : min (V * B) ((V + (B ^ 2 - A ^ 2) * D) * A) ≤ (V + (B ^ 2 - r ^ 2) * D) * r := by
  obtain h | h := le_total (D * (r ^ 2 + r * A + A ^ 2)) (V + B ^ 2 * D)
  --> h : D * (r ^ 2 + r * A + A ^ 2) ≤ V + B ^ 2 * D
  · exact min_le_of_right_le (by linarith [mul_le_mul_of_nonneg_left h (sub_nonneg.2 a)])
  --> h : V + B ^ 2 * D ≤ D * (r ^ 2 + r * A + A ^ 2)
  · have : D * (r ^ 2 + r * A + A ^ 2) ≤ D * (r ^ 2 + r * B + B ^ 2) := mul_le_mul_of_nonneg_left (by nlinarith) d
    exact min_le_of_left_le (by linarith [mul_le_mul_of_nonneg_left (h.trans this) (sub_nonneg.2 b)])
theorem v_ok (H : Point.Facts) {r : ℝ} (hr : 0 ≤ r) : 1 / r ≤ gsum nv vc vg (r ^ 2) + veps * (1 / r ^ 2) := by
  obtain ⟨-, -, h1, h2, -⟩ := H
  --> h1 : ∀ t < ngrid 1, 0 < vcheck (grid 1 t) (grid 1 (t + 1)) ∧ ∀ k < nv, 0 ≤ vc k
  --> h2 : 0 < vtail ∧ 1 < vtail * grid 1 (ngrid 1)
  have e0 : 0 ≤ veps := abs_nonneg _
  have key {v a e : ℝ} (p : 0 ≤ v) (q : v ≤ gsum nv vc vg (r ^ 2)) (ha : a ≤ r) (he : 0 < r → e ≤ veps / r) (h : 1 < v * a + e) :
      1 / r ≤ gsum nv vc vg (r ^ 2) + veps * (1 / r ^ 2) := by
    generalize gsum nv vc vg (r ^ 2) = V at *
    --> V : ℝ;  q : v ≤ V  ⊢ 1 / r ≤ V + veps * (1 / r ^ 2)
    obtain rfl | r0 := hr.eq_or_lt
    --> hr : 0 ≤ 0;  ha : a ≤ 0;  he : 0 < 0 → e ≤ veps / 0  ⊢ 1 / 0 ≤ V + veps * (1 / 0 ^ 2)
    · simp; /-> ⊢ 0 ≤ V -/ linarith
    --> r0 : 0 < r
    rw [div_le_iff₀ r0, add_mul, show veps * (1 / r ^ 2) * r = veps / r by field_simp]
    --> ⊢ 1 ≤ V * r + veps / r
    nlinarith [he r0]
  obtain ⟨a1, a⟩ | ⟨t, ht, a, b, a2, b2⟩ := grid_cases 1 hr
  --> a1 : grid 1 (ngrid 1) ≤ r;  a : grid 1 (ngrid 1) ^ 2 ≤ r ^ 2
  · exact key (e := 0) h2.1.le (smono fun k _ => low0_le _ (abs_nonneg _) a) a1 (fun _ => by positivity) (by linarith [h2.2])
  --> t : ℕ;  ht : t < ngrid 1;  a : grid 1 t ≤ r;  b : r ≤ grid 1 (t + 1);  a2 : grid 1 t ^ 2 ≤ r ^ 2
  --> b2 : r ^ 2 ≤ grid 1 (t + 1) ^ 2
  obtain ⟨h, c⟩ := h1 t ht
  --> h : 0 < vcheck (grid 1 t) (grid 1 (t + 1));  c : ∀ k < nv, 0 ≤ vc k
  have A0 := grid_nonneg 1 t
  --> A0 : 0 ≤ grid 1 t
  generalize grid 1 t = A at *
  --> A : ℝ;  a : A ≤ r;  a2 : A ^ 2 ≤ r ^ 2;  h : 0 < vcheck A (grid 1 (t + 1));  A0 : 0 ≤ A
  generalize grid 1 (t + 1) = B at *
  --> B : ℝ;  b : r ≤ B;  b2 : r ^ 2 ≤ B ^ 2;  h : 0 < vcheck A B
  simp only [vcheck] at h
  --> h : 0 < min ((∑ k ∈ range nv, vc k * rexp (-vg k * B ^ 2)) * B) ((∑ k ∈ range nv, vc k * rexp (-vg k * B ^ 2) + (B ^ 2 - A ^ 2) * ∑ k ∈ range nv, vc k * rexp (-vg k * B ^ 2) * vg k) * A) + veps / B - 1
  have V0 : 0 ≤ ∑ k ∈ range nv, vc k * exp (-vg k * B ^ 2) := sum_nonneg fun k m => mul_nonneg (c k (mem_range.1 m)) (exp_pos _).le
  have D0 : 0 ≤ ∑ k ∈ range nv, vc k * exp (-vg k * B ^ 2) * vg k := sum_nonneg fun k m => mul_nonneg (mul_nonneg (c k (mem_range.1 m)) (exp_pos _).le) (abs_nonneg _)
  have q := smono fun k m => exp_tangent (c k m) (vg k) (B ^ 2) (r ^ 2)
  --> q : ∑ i ∈ range nv, (vc i * rexp (-vg i * B ^ 2) + (B ^ 2 - r ^ 2) * (vc i * rexp (-vg i * B ^ 2) * vg i)) ≤ ∑ i ∈ range nv, vc i * rexp (-vg i * r ^ 2)
  rw [sum_add_distrib, ← mul_sum] at q
  --> q : ∑ x ∈ range nv, vc x * rexp (-vg x * B ^ 2) + (B ^ 2 - r ^ 2) * ∑ i ∈ range nv, vc i * rexp (-vg i * B ^ 2) * vg i ≤ …
  exact key (add_nonneg V0 (mul_nonneg (sub_nonneg.2 b2) D0)) q le_rfl (fun h => div_le_div_of_nonneg_left e0 h b)
    ((sub_pos.1 h).trans_le (add_le_add (cubic_min _ D0 A0 a b) le_rfl))
end BN
end
end

-- Module Pot
section
noncomputable section
namespace BN
open Real Finset QM Numerics

theorem sp_pos (A : ℕ) : 0 < sp A := exp_pos _
theorem lg0 (k : ℕ) : 0 ≤ lg k := abs_nonneg _
theorem scrg0 (A k : ℕ) : 0 ≤ scrg A k := by have := sp_pos A; have := lg0 k; unfold scrg; /-> this✝ : 0 < sp A;  this : 0 ≤ lg k  ⊢ 0 ≤ sp A * lg k / (sp A + lg k) -/ positivity
theorem Vg0 (A k : ℕ) : 0 ≤ Vg A k := by unfold Vg; split_ifs; /-> h✝ : k < nv  ⊢ 0 ≤ vg k -/ exacts [abs_nonneg _, scrg0 _ _, le_rfl]
def VA (A : ℕ) (x : Space) : ℝ := gsum nV (Vc A) (Vg A) (‖x - zv (zc A)‖ ^ 2)
@[fun_prop] theorem tempered_VA (A : ℕ) : Tempered (VA A) := tempered_gsum _ _ (Vg0 A) _
def scr (A : ℕ) (x : Space) : ℝ := gsum 2 (scrc A) (scrg A) (‖x - zv (zc A)‖ ^ 2)
@[fun_prop] theorem tempered_scr (A : ℕ) : Tempered (scr A) := tempered_gsum _ _ (scrg0 A) _
theorem VA_eq (A : ℕ) (x : Space) : VA A x = -zn A * gsum nv vc vg (‖x - zv (zc A)‖ ^ 2) + scr A x + -ethr / 3 := by
  rw [VA, gsum, nV, sum_range_succ, sum_range_add, scr, gsum, gsum, mul_sum]
  --> ⊢ ∑ x_1 ∈ range nv, Vc A x_1 * rexp (-Vg A x_1 * ‖x - zv (zc A)‖ ^ 2) + ∑ x_1 ∈ range 2, Vc A (nv + x_1) * rexp (-Vg A (nv + x_1) * ‖x - zv (zc A)‖ ^ 2) + Vc A (nv + 2) * rexp (-Vg A (nv + 2) * ‖x - zv (zc A)‖ ^ 2) = ∑ i ∈ range nv, -zn A * (vc i * rexp (-vg i * ‖x - zv (zc A)‖ ^ 2)) + ∑ k ∈ range 2, scrc A k * rexp (-scrg A k * ‖x - zv (zc A)‖ ^ 2) + -ethr / 3
  congr 1; congr 1
  --> ⊢ ∑ x_1 ∈ range nv, Vc A x_1 * rexp (-Vg A x_1 * ‖x - zv (zc A)‖ ^ 2) = ∑ i ∈ range nv, -zn A * (vc i * rexp (-vg i * ‖x - zv (zc A)‖ ^ 2))
  · exact scongr fun k h => by simp [Vc, Vg, h, mul_assoc]
  --> ⊢ ∑ x_1 ∈ range 2, Vc A (nv + x_1) * rexp (-Vg A (nv + x_1) * ‖x - zv (zc A)‖ ^ 2) = ∑ k ∈ range 2, scrc A k * rexp (-scrg A k * ‖x - zv (zc A)‖ ^ 2)
  · exact scongr fun k h => by simp [Vc, Vg, h]
  --> ⊢ Vc A (nv + 2) * rexp (-Vg A (nv + 2) * ‖x - zv (zc A)‖ ^ 2) = -ethr / 3
  · simp [Vc, Vg]
def V1 (x : Space) : ℝ := ∑ A ∈ range 3, (-zn A * (1 / ‖x - zv (zc A)‖) + scr A x + -ethr / 3)
@[fun_prop] theorem weight_V1 : Weight V1 := by unfold V1; /-> ⊢ Weight fun x => ∑ A ∈ range 3, (-zn A * (1 / ‖x - zv (zc A)‖) + scr A x + -ethr / 3) -/ fun_prop
def WK (x : Space) : ℝ := 1 / ‖x‖ + czero - gsum 2 lc lg (‖x‖ ^ 2)
theorem gg {p q : ℝ} (hp : 0 < p) (hq : 0 ≤ q) (P C : Space) : HasInt (fun x => exp (-q * ‖x - C‖ ^ 2) * exp (-p * ‖x - P‖ ^ 2))
    (√(π / (p + q)) ^ 3 * exp (-(p * q / (p + q)) * ‖P - C‖ ^ 2)) := by
  refine ⟨(tmul (Tempered.gaussian (by fun_prop) hq) (by fun_prop (disch := positivity))).integrable, ?_⟩
  --> ⊢ ∫ (x : Space), … = √(π / (p + q)) ^ 3 * …
  have := hermiteGauss_gaussian (l := 0) (P := P) (C := C) hp hq
  --> this : ∫ (x : Space), rexp (-q * ‖x - C‖ ^ 2) * hermiteGauss p 0 (P - x) = √(π / (p + q)) ^ 3 * hermiteGauss (p * q / (p + q)) 0 (P - C)
  simp only [hermiteGauss_zero] at this
  --> this : ∫ (x : Space), rexp (-q * ‖x - C‖ ^ 2) * rexp (-p * ‖P - x‖ ^ 2) = √(π / (p + q)) ^ 3 * rexp (-(p * q / (p + q)) * ‖P - C‖ ^ 2)
  rw [← this]; /-> ⊢ … = ∫ (x : Space), rexp (-q * ‖x - C‖ ^ 2) * rexp (-p * ‖P - x‖ ^ 2) -/ simp only [norm_sub_rev P]
theorem dist_zv (a b : ℝ) : ‖zv a - zv b‖ = |a - b| := by
  rw [← sqrt_sq (norm_nonneg _), nsq_zv]; simp [rho, sqrt_sq_eq_abs]
theorem nuclei_eq : nuclei = [(zn 0, zv (zc 0)), (zn 1, zv (zc 1)), (zn 2, zv (zc 2))] := by
  norm_num [nuclei, zn, zc, zv]
theorem nucrep : nuclearRepulsion nuclei = 28 / 5.571 + 28 / 11.99 + 16 / 6.419 := by
  simp only [nuclei_eq, nuclearRepulsion, List.map, List.sum_cons, List.sum_nil, dist_zv]
  --> ⊢ zn 0 * zn 1 / |zc 0 - zc 1| + (zn 0 * zn 2 / |zc 0 - zc 2| + 0) + (zn 1 * zn 2 / |zc 1 - zc 2| + 0 + (0 + 0)) = …
  norm_num [zn, zc]
theorem pot_lower (x : Config 13) : econst + ∑ i, V1 (x i) + ∑ i, ∑ j ∈ Iio i, WK (x i - x j) ≤ (molecule 13 7 nuclei).potential x := by
  have K : PosKernel fun x y : Space => gsum 2 lc lg (‖x - y‖ ^ 2) :=
    PosKernel.sum fun k _ => (posKernel_gaussian (lg0 k)).const_mul (abs_nonneg _)
  let σ (y : Space) := ∑ A ∈ range 3, sgq A * ga (sp A) (zc A) y
  have h1 (x : Space) : ∫ y, gsum 2 lc lg (‖x - y‖ ^ 2) * σ y = ∑ A ∈ range 3, scr A x := by
    refine ((HasInt.lin 3 sgq fun A => HasInt.lin 2 lc fun k => gg (sp_pos A) (lg0 k) (zv (zc A)) x).congr (fun y => ?_) ?_).e
    --> y : Space
    --> ⊢ ∑ i ∈ range 3, sgq i * ∑ i_1 ∈ range 2, lc i_1 * (rexp (-lg i_1 * ‖y - x‖ ^ 2) * rexp (-sp i * ‖y - zv (zc i)‖ ^ 2)) = gsum 2 lc lg (‖x - y‖ ^ 2) * σ y
    · simp only [σ, gsum, ga, mul_sum, sum_mul, norm_sub_rev x]
      --> ⊢ ∑ x_1 ∈ range 3, ∑ i ∈ range 2, sgq x_1 * (lc i * (rexp (-lg i * ‖y - x‖ ^ 2) * rexp (-sp x_1 * ‖y - zv (zc x_1)‖ ^ 2))) = ∑ x_1 ∈ range 3, ∑ i ∈ range 2, lc i * rexp (-lg i * ‖y - x‖ ^ 2) * (sgq x_1 * rexp (-sp x_1 * ‖y - zv (zc x_1)‖ ^ 2))
      exact scongr fun _ _ => scongr fun _ _ => by ring
    --> ⊢ ∑ i ∈ range 3, sgq i * ∑ i_1 ∈ range 2, lc i_1 * (√(π / (sp i + lg i_1)) ^ 3 * rexp (-(sp i * lg i_1 / (sp i + lg i_1)) * ‖zv (zc i) - x‖ ^ 2)) = ∑ A ∈ range 3, scr A x
    · simp only [scr, gsum, scrc, scrg, mul_sum, norm_sub_rev x]
      --> ⊢ ∑ x_1 ∈ range 3, ∑ i ∈ range 2, sgq x_1 * (lc i * (√(π / (sp x_1 + lg i)) ^ 3 * rexp (-(sp x_1 * lg i / (sp x_1 + lg i)) * ‖zv (zc x_1) - x‖ ^ 2))) = ∑ A ∈ range 3, ∑ k ∈ range 2, sgq A * lc k * √(π / (sp A + lg k)) ^ 3 * rexp (-(sp A * lg k / (sp A + lg k)) * ‖zv (zc A) - x‖ ^ 2)
      exact scongr fun _ _ => scongr fun _ _ => by ring
  have h2 : ∫ y, σ y * ∑ A ∈ range 3, scr A y = selfE := by
    refine ((HasInt.lin 3 sgq fun B => HasInt.sum (n := 3) fun A _ => HasInt.lin 2 (scrc A) fun k =>
      gg (sp_pos B) (scrg0 A k) (zv (zc B)) (zv (zc A))).congr (fun y => ?_) ?_).e
    --> y : Space
    --> ⊢ ∑ i ∈ range 3, sgq i * ∑ i_1 ∈ range 3, ∑ i_2 ∈ range 2, scrc i_1 i_2 * (rexp (-scrg i_1 i_2 * ‖y - zv (zc i_1)‖ ^ 2) * rexp (-sp i * ‖y - zv (zc i)‖ ^ 2)) = σ y * ∑ A ∈ range 3, scr A y
    · simp only [σ, sum_mul]
      --> ⊢ … = ∑ i ∈ range 3, sgq i * ga (sp i) (zc i) y * ∑ A ∈ range 3, scr A y
      simp only [scr, gsum, ga, mul_sum]
      --> ⊢ ∑ x ∈ range 3, ∑ x_1 ∈ range 3, ∑ i ∈ range 2, sgq x * (scrc x_1 i * (rexp (-scrg x_1 i * ‖y - zv (zc x_1)‖ ^ 2) * rexp (-sp x * ‖y - zv (zc x)‖ ^ 2))) = ∑ i ∈ range 3, ∑ x ∈ range 3, ∑ i_1 ∈ range 2, sgq i * rexp (-sp i * ‖y - zv (zc i)‖ ^ 2) * (scrc x i_1 * rexp (-scrg x i_1 * ‖y - zv (zc x)‖ ^ 2))
      exact scongr fun _ _ => scongr fun _ _ => scongr fun _ _ => by ring
    --> ⊢ ∑ i ∈ range 3, sgq i * ∑ i_1 ∈ range 3, ∑ i_2 ∈ range 2, scrc i_1 i_2 * (√(π / (sp i + scrg i_1 i_2)) ^ 3 * rexp (-(sp i * scrg i_1 i_2 / (sp i + scrg i_1 i_2)) * ‖zv (zc i) - zv (zc i_1)‖ ^ 2)) = selfE
    · simp only [selfE, mul_sum, dist_zv, sq_abs]
      --> ⊢ ∑ x ∈ range 3, ∑ x_1 ∈ range 3, ∑ i ∈ range 2, sgq x * (scrc x_1 i * (√(π / (sp x + scrg x_1 i)) ^ 3 * rexp (-(sp x * scrg x_1 i / (sp x + scrg x_1 i)) * (zc x - zc x_1) ^ 2))) = ∑ B ∈ range 3, ∑ A ∈ range 3, ∑ k ∈ range 2, sgq B * scrc A k * √(π / (sp B + scrg A k)) ^ 3 * rexp (-(sp B * scrg A k / (sp B + scrg A k)) * (zc B - zc A) ^ 2)
      exact scongr fun _ _ => scongr fun _ _ => scongr fun _ _ => by ring
  have := K.onsager_density (C := ∑ k ∈ range 2, |lc k|) (m := volume) (σ := σ) (by unfold gsum; /-> ⊢ Measurable fun p => ∑ k ∈ range 2, lc k * rexp (-lg k * ‖p.1 - p.2‖ ^ 2) -/ fun_prop)
    (fun x y => (abs_sum_le_sum_abs _ _).trans (smono fun k _ => by
      --> x y : Space;  k : ℕ;  x✝ : k < 2  ⊢ |lc k * rexp (-lg k * ‖x - y‖ ^ 2)| ≤ |lc k|
      rw [abs_mul, abs_exp]; /-> ⊢ |lc k| * rexp (-lg k * ‖x - y‖ ^ 2) ≤ |lc k| -/ exact mul_le_of_le_one_right (abs_nonneg _) (exp_le_one_iff.2 (by nlinarith [lg0 k, sq_nonneg ‖x - y‖]))))
    (integrable_finset_sum _ fun A _ => (trial_ga (sp_pos A) _).integrable.const_mul _) x
  --> this : ∑ i, ((∫ (y : Space), gsum 2 lc lg (‖x i - y‖ ^ 2) * σ y) - gsum 2 lc lg (‖x i - x i‖ ^ 2) / 2) - (∫ (y : Space), σ y * ∫ (z : Space), gsum 2 lc lg (‖y - z‖ ^ 2) * σ z) / 2 ≤ ∑ i, ∑ j < i, gsum 2 lc lg (‖x i - x j‖ ^ 2)
  have z : gsum 2 lc lg (‖(0 : Space)‖ ^ 2) = ∑ k ∈ range 2, lc k := by simp [gsum]
  have c : ∑ i : Fin 13, ∑ j ∈ Iio i, czero = 78 * czero := by
    simp only [sum_const, Fin.card_Iio, ← sum_smul]
    --> ⊢ (∑ i, ↑i) • czero = 78 * czero
    rw [show ∑ i : Fin 13, (i : ℕ) = 78 by decide]; /-> ⊢ 78 • czero = 78 * czero -/ simp
  have v (y : Space) : V1 y = ∑ A ∈ range 3, scr A y - (nuclei.map fun n => n.1 / ‖y - n.2‖).sum - ethr := by
    simp only [V1, nuclei_eq, List.map, List.sum_cons, List.sum_nil, sum_range_succ, sum_range_zero]; /-> ⊢ 0 + (-zn 0 * (1 / ‖y - zv (zc 0)‖) + scr 0 y + -ethr / 3) + (-zn 1 * (1 / ‖y - zv (zc 1)‖) + scr 1 y + -ethr / 3) + (-zn 2 * (1 / ‖y - zv (zc 2)‖) + scr 2 y + -ethr / 3) = 0 + scr 0 y + scr 1 y + scr 2 y - (zn 0 / ‖y - zv (zc 0)‖ + (zn 1 / ‖y - zv (zc 1)‖ + (zn 2 / ‖y - zv (zc 2)‖ + 0))) - ethr -/ ring
  have k (a : ℝ) : ∑ _i : Fin 13, a = 13 * a := by simp
  simp only [h1, h2, sub_self, z, sum_sub_distrib, k] at this
  --> this : ∑ x_1, ∑ A ∈ range 3, scr A (x x_1) - 13 * ((∑ k ∈ range 2, lc k) / 2) - selfE / 2 ≤ …
  simp only [molecule, coulomb, nucrep, econst, WK, v, sum_sub_distrib, sum_add_distrib, c, k]
  linarith
def kin (f : Space → ℝ) : ℝ := (∫ x, gradSq f x) / 2
def Aform (f : Space → ℝ) : ℝ := theta * kin f + ∑ A ∈ range 3, ∫ x, VA A x * f x ^ 2
theorem Aform_le (H : Point.Facts) {f : Space → ℝ} (hf : Test f) : Aform f ≤ kin f + ∫ x, V1 x * f x ^ 2 := by
  have e0 : 0 ≤ veps := abs_nonneg _
  have (A : ℕ) : ∫ x, VA A x * f x ^ 2 ≤ (∫ x, (-zn A * (1 / ‖x - zv (zc A)‖) + scr A x + -ethr / 3) * f x ^ 2) + zn A * veps * (4 * ∫ x, gradSq f x) := by
    have z0 : 0 ≤ zn A := by unfold zn; /-> ⊢ 0 ≤ if A = 0 then 7.0 else 4.0 -/ split_ifs <;> norm_num
    refine le_trans ?_ (add_le_add le_rfl (mul_le_mul_of_nonneg_left (hardy hf (zv (zc A))) (by positivity)))
    --> ⊢ ∫ (x : Space), VA A x * f x ^ 2 ≤ … + zn A * veps * ∫ (x : Space), 1 / ‖x - zv (zc A)‖ ^ 2 * f x ^ 2
    rw [← integral_const_mul, ← integral_add (by fun_prop) (by fun_prop)]
    --> ⊢ ∫ (x : Space), VA A x * f x ^ 2 ≤ ∫ (a : Space), (-zn A * (1 / ‖a - zv (zc A)‖) + scr A a + -ethr / 3) * f a ^ 2 + zn A * veps * (1 / ‖a - zv (zc A)‖ ^ 2 * f a ^ 2)
    refine integral_mono (by fun_prop) (by fun_prop) fun x => ?_
    --> x : Space
    --> ⊢ VA A x * f x ^ 2 ≤ (-zn A * (1 / ‖x - zv (zc A)‖) + scr A x + -ethr / 3) * f x ^ 2 + zn A * veps * (1 / ‖x - zv (zc A)‖ ^ 2 * f x ^ 2)
    have := mul_le_mul_of_nonneg_left (v_ok H (norm_nonneg (x - zv (zc A)))) (mul_nonneg z0 (sq_nonneg (f x)))
    --> this : zn A * f x ^ 2 * (1 / ‖x - zv (zc A)‖) ≤ zn A * f x ^ 2 * (gsum nv vc vg (‖x - zv (zc A)‖ ^ 2) + veps * (1 / ‖x - zv (zc A)‖ ^ 2))
    simp only [VA_eq]; /-> ⊢ (-zn A * gsum nv vc vg (‖x - zv (zc A)‖ ^ 2) + scr A x + -ethr / 3) * f x ^ 2 ≤ … -/ linarith
  have := smono (n := 3) fun A _ => this A
  --> this : ∑ i ∈ range 3, ∫ (x : Space), VA i x * f x ^ 2 ≤ ∑ i ∈ range 3, ((∫ (x : Space), (-zn i * (1 / ‖x - zv (zc i)‖) + scr i x + -ethr / 3) * f x ^ 2) + zn i * veps * (4 * ∫ (x : Space), gradSq f x))
  have z : ∑ A ∈ range 3, zn A = 15 := by norm_num [sum_range_succ, zn]
  rw [sum_add_distrib, ← sum_mul, ← sum_mul, z, ← integral_finset_sum _ (f := fun A x => (-zn A * (1 / ‖x - zv (zc A)‖) + scr A x + -ethr / 3) * f x ^ 2) fun A _ => by fun_prop] at this
  --> this : … ≤ (∫ (a : Space), ∑ i ∈ range 3, (-zn i * (1 / ‖a - zv (zc i)‖) + scr i a + -ethr / 3) * f a ^ 2) + 15 * veps * (4 * ∫ (x : Space), gradSq f x)
  simp only [Aform, V1, sum_mul, theta, kin]; /-> ⊢ (1 - 120 * veps) * ((∫ (x : Space), gradSq f x) / 2) + ∑ A ∈ range 3, ∫ (x : Space), VA A x * f x ^ 2 ≤ (∫ (x : Space), gradSq f x) / 2 + ∫ (x : Space), ∑ i ∈ range 3, (-zn i * (1 / ‖x - zv (zc i)‖) + scr i x + -ethr / 3) * f x ^ 2 -/ linarith
end BN
end
end

-- Module One
def One.Facts : Prop :=
  (∀ «k» : ℕ, «k» < (Numerics.«nsq») → (((Numerics.«sqa» «k») < Numerics.«nV») ∧ ((Numerics.«sqb» «k») < Numerics.«nV»))) ∧
  (∀ «a» : ℕ, «a» < Numerics.«nV» → (∀ «b» : ℕ, «b» < Numerics.«nV» → ((∑ «k» ∈ Finset.range (Numerics.«nsq»), ((Numerics.«sqw» «k») * (((Numerics.«kd» (Numerics.«sqa» «k») «a») * (Numerics.«kd» (Numerics.«sqb» «k») «b»)) + ((Numerics.«kd» (Numerics.«sqb» «k») «a») * (Numerics.«kd» (Numerics.«sqa» «k») «b»))))) = (1 : ℝ)))) ∧
  True
section
noncomputable section
namespace BN
open Real Finset QM Numerics QM.Harmonic

theorem Kt_eq (o e f k : ℕ) : Kt o e f k = Kt0 o e f k := by unfold Kt; split_ifs with h; simp only [KtT, h, if_true]; /-> h : ¬(KtC o e f k = 1 ∧ oko (okoff o + k) = o ∧ ope (opid e f) = e ∧ opf (opid e f) = f ∧ okk (okoff o + k) = k)  ⊢ Kt0 o e f k = Kt0 o e f k -/ rfl
theorem Ga_eq (o e f k : ℕ) : Ga o e f k = Ga0 o e f k := by unfold Ga; split_ifs with h; simp only [GaT, h, if_true]; /-> h : ¬(GaC o e f k = 1 ∧ ope (opid e f) = e ∧ opf (opid e f) = f)  ⊢ Ga0 o e f k = Ga0 o e f k -/ rfl
theorem Gb_eq (o e f i j : ℕ) : Gb o e f i j = Gb0 o e f i j := by unfold Gb; split_ifs with h; simp only [GbT, h, if_true]; /-> h : ¬(GbC o e f i j = 1 ∧ ope (mox (mooff e f + (2 * i + j + 1) ^ 2 / 4 + i)) = e ∧ opf (mox (mooff e f + (2 * i + j + 1) ^ 2 / 4 + i)) = f ∧ moi (mooff e f + (2 * i + j + 1) ^ 2 / 4 + i) = i ∧ moj (mooff e f + (2 * i + j + 1) ^ 2 / 4 + i) = j)  ⊢ Gb0 o e f i j = Gb0 o e f i j -/ rfl
theorem Gm_eq (o e f i j : ℕ) : Gm o e f i j = Gm0 o e f i j := by unfold Gm; split_ifs with h; simp only [GmT, h, if_true]; /-> h : ¬(GmC o e f i j = 1 ∧ ope (mox (mooff e f + (2 * i + j + 1) ^ 2 / 4 + i)) = e ∧ opf (mox (mooff e f + (2 * i + j + 1) ^ 2 / 4 + i)) = f ∧ moi (mooff e f + (2 * i + j + 1) ^ 2 / 4 + i) = i ∧ moj (mooff e f + (2 * i + j + 1) ^ 2 / 4 + i) = j)  ⊢ Gm0 o e f i j = Gm0 o e f i j -/ rfl
theorem PMa_eq (o e f k : ℕ) : PMa o e f k = PMa0 o e f k := by unfold PMa; split_ifs with h; simp only [PMaT, h, if_true]; /-> h : ¬(PMaC o e f k = 1 ∧ pmm (pmoff e + f * (f + 1) / 2 + k) = e ∧ pma (pmoff e + f * (f + 1) / 2 + k) = f ∧ pmb (pmoff e + f * (f + 1) / 2 + k) = k)  ⊢ PMa0 o e f k = PMa0 o e f k -/ rfl
def Op (o : ℕ) (x : Space) : ℝ := ∑ k ∈ range (onum o), oc o k * ga (og o k) (oz o) x
theorem og0 (o k : ℕ) : 0 ≤ og o k := by unfold og; split_ifs; /-> h✝ : o = 0  ⊢ 0 ≤ 0 -/ exacts [le_rfl, Vg0 _ _, add_nonneg (Vg0 _ _) (Vg0 _ _)]
theorem Op0 (x : Space) : Op 0 x = 1 := by simp [Op, onum, oc, og, ga]
theorem Op1 {A : ℕ} (h : A < 3) (x : Space) : Op (A + 1) x = VA A x := by
  simp [Op, onum, oc, og, oz, ga, VA, gsum, show A + 1 < 4 by omega, Nat.mod_eq_of_lt h]
theorem Op2 (H : One.Facts) {A : ℕ} (h : A < 3) (x : Space) : Op (4 + A) x = VA A x * VA A x := by
  let v (a : ℕ) := Vc A a * ga (Vg A a) (zc A) x
  have e : VA A x = ∑ a ∈ range nV, v a := rfl
  trans ∑ k ∈ range nsq, ∑ a ∈ range nV, ∑ b ∈ range nV, sqw k * (kd (sqa k) a * kd (sqb k) b + kd (sqb k) a * kd (sqa k) b) * (v a * v b)
  --> ⊢ Op (4 + A) x = ∑ k ∈ range nsq, ∑ a ∈ range nV, ∑ b ∈ range nV, sqw k * (kd (sqa k) a * kd (sqb k) b + kd (sqb k) a * kd (sqa k) b) * (v a * v b)
  · have a : ¬4 + A = 0 := by omega
    have b : ¬4 + A < 4 := by omega
    simp only [Op, onum, oc, og, a, b, if_false, oz, show (4 + A - 1) % 3 = A by omega, Nat.add_sub_cancel_left]
    --> ⊢ ∑ x_1 ∈ range nsq, 2 * sqw x_1 * Vc A (sqa x_1) * Vc A (sqb x_1) * ga (Vg A (sqa x_1) + Vg A (sqb x_1)) (zc A) x = …
    refine scongr fun k hk => ?_
    --> k : ℕ;  hk : k < nsq
    --> ⊢ 2 * sqw k * Vc A (sqa k) * Vc A (sqb k) * ga (Vg A (sqa k) + Vg A (sqb k)) (zc A) x = …
    obtain ⟨p, q⟩ := H.1 k hk
    --> p : sqa k < nV;  q : sqb k < nV
    simp only [mul_assoc, add_mul, ← mul_sum, sum_add_distrib, sum_kd p, sum_kd q]
    --> ⊢ 2 * (sqw k * (Vc A (sqa k) * (Vc A (sqb k) * …))) = sqw k * (v (sqa k) * v (sqb k) + v (sqb k) * v (sqa k))
    simp only [v, ga, neg_add, add_mul, exp_add]; /-> ⊢ 2 * (sqw k * (Vc A (sqa k) * (Vc A (sqb k) * (rexp (-Vg A (sqa k) * ‖x - zv (zc A)‖ ^ 2) * rexp (-Vg A (sqb k) * ‖x - zv (zc A)‖ ^ 2))))) = sqw k * (Vc A (sqa k) * rexp (-Vg A (sqa k) * ‖x - zv (zc A)‖ ^ 2) * (Vc A (sqb k) * rexp (-Vg A (sqb k) * ‖x - zv (zc A)‖ ^ 2)) + Vc A (sqb k) * rexp (-Vg A (sqb k) * ‖x - zv (zc A)‖ ^ 2) * (Vc A (sqa k) * rexp (-Vg A (sqa k) * ‖x - zv (zc A)‖ ^ 2))) -/ ring
  --> ⊢ ∑ k ∈ range nsq, ∑ a ∈ range nV, ∑ b ∈ range nV, sqw k * (kd (sqa k) a * kd (sqb k) b + kd (sqb k) a * kd (sqa k) b) * (v a * v b) = VA A x * VA A x
  · rw [e, sum_mul_sum, sum_comm]
    --> ⊢ ∑ y ∈ range nV, ∑ x ∈ range nsq, ∑ b ∈ range nV, sqw x * (kd (sqa x) y * kd (sqb x) b + kd (sqb x) y * kd (sqa x) b) * (v y * v b) = ∑ i ∈ range nV, ∑ j ∈ range nV, v i * v j
    refine scongr fun a ha => ?_
    --> a : ℕ;  ha : a < nV
    --> ⊢ ∑ x ∈ range nsq, ∑ b ∈ range nV, sqw x * (kd (sqa x) a * kd (sqb x) b + kd (sqb x) a * kd (sqa x) b) * (v a * v b) = ∑ j ∈ range nV, v a * v j
    rw [sum_comm]
    --> ⊢ ∑ y ∈ range nV, ∑ x ∈ range nsq, sqw x * (kd (sqa x) a * kd (sqb x) y + kd (sqb x) a * kd (sqa x) y) * (v a * v y) = ∑ j ∈ range nV, v a * v j
    exact scongr fun b hb => by rw [← sum_mul, H.2.1 a ha b hb, one_mul]
theorem fpow_eq (c t : ℝ) (n : ℕ) : fpow c t n = c * t ^ n := by
  induction n using Nat.strong_induction_on generalizing c t with | _ n ih =>
  rw [fpow]; split_ifs with a b d
  · simp [a]
  · simp [b]
  · rw [ih _ (by omega), ← pow_two, ← pow_mul]; congr 2; omega
  · rw [ih _ (by omega), ← pow_two, ← pow_mul, mul_assoc, ← pow_succ']; congr 2; omega
theorem tquo_eq (o e f k : ℕ) : tquo o e f k = tquo0 o e f k := by unfold tquo; split_ifs with h; simp only [tquoT, h, if_true]; /-> h : ¬(tquoC o e f k = 1 ∧ oko (okoff o + k) = o ∧ cpe (cpid e f) = e ∧ cpf (cpid e f) = f ∧ okk (okoff o + k) = k)  ⊢ tquo0 o e f k = tquo0 o e f k -/ rfl
theorem Ga0_eq (o e f n : ℕ) : Ga0 o e f n = ∑ k ∈ range (onum o), Kt o e f k * (og o k / (xa e + xa f + og o k)) ^ n := by
  have x (e : ℕ) : xa (erep e) = xa e := by rw [erep]; split_ifs with h; /-> h : xlog (erp e) = xlog e  ⊢ xa (erp e) = xa e -/ exacts [by rw [xa, xa, h], rfl]
  refine scongr fun k _ => ?_
  --> k : ℕ;  x✝ : k < onum o
  --> ⊢ (if n = 0 then Kt o e f k else fpow (Kt o e f k) (tquo o (erep e) (erep f) k) n) = …
  rw [fpow_eq, tquo_eq, tquo0, x, x]; split_ifs with h; /-> h : n = 0  ⊢ Kt o e f k = Kt o e f k * (og o k / (xa e + xa f + og o k)) ^ n -/ exacts [by simp [h], rfl]
theorem Gb_sum (o e f i j : ℕ) : Gb o e f i j = ∑ k ∈ range (onum o), Kt o e f k * ((1 / (xa e + xa f + og o k)) ^ i *
    (((xa e + xa f) * ((xa e * xz e + xa f * xz f) / (xa e + xa f)) + og o k * oz o) / (xa e + xa f + og o k) - xz e) ^ j) := by
  have hp := add_pos (xa_pos e) (xa_pos f)
  --> hp : 0 < xa e + xa f
  simp only [Gb_eq, Gb0, Ga_eq, Ga0_eq]
  --> ⊢ (1 / (xa e + xa f)) ^ i * ∑ x ∈ range (j + 1), bino j x * (oz o - xz e - xa f * (xz f - xz e) / (xa e + xa f)) ^ x * (xa f * (xz f - xz e) / (xa e + xa f)) ^ (j - x) * ∑ x_1 ∈ range (i + 1), bino i x_1 * (-1) ^ x_1 * ∑ k ∈ range (onum o), Kt o e f k * (og o k / (xa e + xa f + og o k)) ^ (x + x_1) = …
  generalize hu : xa f * (xz f - xz e) / (xa e + xa f) = u
  --> u : ℝ;  hu : xa f * (xz f - xz e) / (xa e + xa f) = u
  --> ⊢ (1 / (xa e + xa f)) ^ i * ∑ x ∈ range (j + 1), bino j x * (oz o - xz e - u) ^ x * u ^ (j - x) * … = …
  have e1 (k : ℕ) : 1 / (xa e + xa f + og o k) = 1 / (xa e + xa f) * (-1 * (og o k / (xa e + xa f + og o k)) + 1) := by
    have := og0 o k; field_simp; /-> this : 0 ≤ og o k  ⊢ xa e + xa f = -og o k + (xa e + xa f + og o k) -/ ring
  have e2 (k : ℕ) : ((xa e + xa f) * ((xa e * xz e + xa f * xz f) / (xa e + xa f)) + og o k * oz o) / (xa e + xa f + og o k) - xz e =
      (oz o - xz e - u) * (og o k / (xa e + xa f + og o k)) + u := by
    have := og0 o k; rw [← hu]; field_simp; /-> this : 0 ≤ og o k  ⊢ (xa e + xa f) * (xa e * xz e + xa f * xz f + og o k * oz o - xz e * (xa e + xa f + og o k)) = og o k * ((xa e + xa f) * (oz o - xz e) - xa f * (xz f - xz e)) + xa f * (xa e + xa f + og o k) * (xz f - xz e) -/ ring
  simp only [e1, e2, mul_sum]
  --> ⊢ ∑ x ∈ range (j + 1), ∑ x_1 ∈ range (i + 1), ∑ i_1 ∈ range (onum o), (1 / (xa e + xa f)) ^ i * (… * (bino i x_1 * (-1) ^ x_1 * (Kt o e f i_1 * (og o i_1 / (xa e + xa f + og o i_1)) ^ (x + x_1)))) = ∑ x ∈ range (onum o), Kt o e f x * ((1 / (xa e + xa f) * (-1 * (og o x / (xa e + xa f + og o x)) + 1)) ^ i * ((oz o - xz e - u) * (og o x / (xa e + xa f + og o x)) + u) ^ j)
  simp only [sum_comm (t := range (onum o))]
  --> ⊢ ∑ y ∈ range (onum o), ∑ x ∈ range (j + 1), ∑ x_1 ∈ range (i + 1), (1 / (xa e + xa f)) ^ i * (… * (bino i x_1 * (-1) ^ x_1 * (Kt o e f y * (og o y / (xa e + xa f + og o y)) ^ (x + x_1)))) = …
  refine scongr fun k _ => ?_
  --> k : ℕ;  x✝ : k < onum o
  --> ⊢ ∑ x ∈ range (j + 1), ∑ x_1 ∈ range (i + 1), (1 / (xa e + xa f)) ^ i * (… * (bino i x_1 * (-1) ^ x_1 * (Kt o e f k * (og o k / (xa e + xa f + og o k)) ^ (x + x_1)))) = Kt o e f k * ((1 / (xa e + xa f) * (-1 * (og o k / (xa e + xa f + og o k)) + 1)) ^ i * ((oz o - xz e - u) * (og o k / (xa e + xa f + og o k)) + u) ^ j)
  generalize og o k / (xa e + xa f + og o k) = y
  --> y : ℝ
  --> ⊢ ∑ x ∈ range (j + 1), ∑ x_1 ∈ range (i + 1), (1 / (xa e + xa f)) ^ i * (… * (bino i x_1 * (-1) ^ x_1 * (Kt o e f k * y ^ (x + x_1)))) = Kt o e f k * ((1 / (xa e + xa f) * (-1 * y + 1)) ^ i * ((oz o - xz e - u) * y + u) ^ j)
  rw [mul_pow, add_pow, add_pow]
  --> ⊢ … = Kt o e f k * (((1 / (xa e + xa f)) ^ i * ∑ m ∈ range (i + 1), (-1 * y) ^ m * 1 ^ (i - m) * ↑(i.choose m)) * ∑ m ∈ range (j + 1), ((oz o - xz e - u) * y) ^ m * u ^ (j - m) * ↑(j.choose m))
  simp only [mul_sum, sum_mul]
  --> ⊢ … = ∑ x ∈ range (j + 1), ∑ i_1 ∈ range (i + 1), Kt o e f k * ((1 / (xa e + xa f)) ^ i * ((-1 * y) ^ i_1 * 1 ^ (i - i_1) * ↑(i.choose i_1)) * (((oz o - xz e - u) * y) ^ x * u ^ (j - x) * ↑(j.choose x)))
  exact scongr fun c _ => scongr fun b _ => by simp only [bino, mul_pow, one_pow, pow_add]; /-> c : ℕ;  x✝¹ : c < j + 1;  b : ℕ;  x✝ : b < i + 1  ⊢ (1 / (xa e + xa f)) ^ i * (↑(j.choose c) * (oz o - xz e - u) ^ c * u ^ (j - c) * (↑(i.choose b) * (-1) ^ b * (Kt o e f k * (y ^ c * y ^ b)))) = Kt o e f k * ((1 / (xa e + xa f)) ^ i * ((-1) ^ b * y ^ b * 1 * ↑(i.choose b)) * ((oz o - xz e - u) ^ c * y ^ c * u ^ (j - c) * ↑(j.choose c))) -/ ring
theorem Gm_int (o e f s t i j : ℕ) : HasInt (fun x => Op o x * (ga (xa e) (xz e) x * ga (xa f) (xz f) x) * (Ph s x * Ph t x) * (rho x ^ i * (x 2 - xz e) ^ j))
    (kd s t * ((1 + kd (tm t) 0) / 2) * Gm o e f (tm t + i) j) := by
  have hp := add_pos (xa_pos e) (xa_pos f)
  --> hp : 0 < xa e + xa f
  have hq (k : ℕ) := add_pos_of_pos_of_nonneg hp (og0 o k)
  --> hq : ∀ (k : ℕ), 0 < xa e + xa f + og o k
  let P := (xa e * xz e + xa f * xz f) / (xa e + xa f)
  let c (k : ℕ) := exp (-(xa e * xa f / (xa e + xa f)) * (xz e - xz f) ^ 2) * exp (-((xa e + xa f) * og o k / (xa e + xa f + og o k)) * (P - oz o) ^ 2)
  refine (HasInt.lin (onum o) (fun k => oc o k * c k) fun k =>
    mom3 (hq k) (xz e) (((xa e + xa f) * P + og o k * oz o) / (xa e + xa f + og o k)) s t i j).congr (fun x => ?_) ?_
  --> x : Space
  --> ⊢ ∑ i_1 ∈ range (onum o), oc o i_1 * c i_1 * (Ph s x * Ph t x * rho x ^ i * (x.ofLp 2 - xz e) ^ j * ga (xa e + xa f + og o i_1) (((xa e + xa f) * P + og o i_1 * oz o) / (xa e + xa f + og o i_1)) x) = …
  · rw [ga_mul hp]; simp only [Op, sum_mul]
    --> ⊢ ∑ x_1 ∈ range (onum o), oc o x_1 * c x_1 * (… * ga (xa e + xa f + og o x_1) (((xa e + xa f) * P + og o x_1 * oz o) / (xa e + xa f + og o x_1)) x) = ∑ i_1 ∈ range (onum o), oc o i_1 * ga (og o i_1) (oz o) x * (rexp (-(xa e * xa f / (xa e + xa f)) * (xz e - xz f) ^ 2) * ga (xa e + xa f) ((xa e * xz e + xa f * xz f) / (xa e + xa f)) x) * (Ph s x * Ph t x) * (rho x ^ i * (x.ofLp 2 - xz e) ^ j)
    refine scongr fun k _ => ?_
    --> k : ℕ;  x✝ : k < onum o
    --> ⊢ oc o k * c k * (… * ga (xa e + xa f + og o k) (((xa e + xa f) * P + og o k * oz o) / (xa e + xa f + og o k)) x) = oc o k * ga (og o k) (oz o) x * … * (Ph s x * Ph t x) * (rho x ^ i * (x.ofLp 2 - xz e) ^ j)
    have := ga_mul (hq k) P (oz o) x
    --> this : ga (xa e + xa f) P x * ga (og o k) (oz o) x = rexp (-((xa e + xa f) * og o k / (xa e + xa f + og o k)) * (P - oz o) ^ 2) * ga (xa e + xa f + og o k) (((xa e + xa f) * P + og o k * oz o) / (xa e + xa f + og o k)) x
    simp only [c]
    --> ⊢ oc o k * (… * rexp (-((xa e + xa f) * og o k / (xa e + xa f + og o k)) * (P - oz o) ^ 2)) * (Ph s x * Ph t x * rho x ^ i * (x.ofLp 2 - xz e) ^ j * ga (xa e + xa f + og o k) (((xa e + xa f) * P + og o k * oz o) / (xa e + xa f + og o k)) x) = oc o k * ga (og o k) (oz o) x * (rexp (-(xa e * xa f / (xa e + xa f)) * (xz e - xz f) ^ 2) * …) * (Ph s x * Ph t x) * (rho x ^ i * (x.ofLp 2 - xz e) ^ j)
    linear_combination -(oc o k * exp (-(xa e * xa f / (xa e + xa f)) * (xz e - xz f) ^ 2) * Ph s x * Ph t x * rho x ^ i * (x 2 - xz e) ^ j) * this
  --> ⊢ ∑ i_1 ∈ range (onum o), oc o i_1 * c i_1 * (kd s t * ((1 + kd (tm t) 0) / 2) * (π / (xa e + xa f + og o i_1) * √(π / (xa e + xa f + og o i_1))) * ↑(tm t + i).factorial * ∑ b ∈ range (j + 1), bino j b * gmu b * ((1 / (xa e + xa f + og o i_1)) ^ (tm t + i + b / 2) * (((xa e + xa f) * P + og o i_1 * oz o) / (xa e + xa f + og o i_1) - xz e) ^ (j - b))) = kd s t * ((1 + kd (tm t) 0) / 2) * Gm o e f (tm t + i) j
  · have K (k : ℕ) : Kt o e f k = oc o k * (π / (xa e + xa f + og o k)) * √(π / (xa e + xa f + og o k)) * c k := by
      simp only [Kt_eq, Kt0, c, mul_one_div, ← exp_add, dist2, P, oz, xz]
      congr 2; have := hq k; field_simp; /-> this : 0 < xa e + xa f + og o k  ⊢ -((xa e * xa f * (zc (xat e) - zc (xat f)) ^ 2 + og o k * (xa e * (zc (xat e) - zc ((o - 1) % 3)) ^ 2 + xa f * (zc (xat f) - zc ((o - 1) % 3)) ^ 2)) * (xa e + xa f)) = -(xa e * xa f * (zc (xat e) - zc (xat f)) ^ 2 * (xa e + xa f + og o k)) + -(og o k * (xa e * zc (xat e) + xa f * zc (xat f) - zc ((o - 1) % 3) * (xa e + xa f)) ^ 2) -/ ring
    simp only [Gm_eq, Gm0, Gb_sum, mul_sum, K]
    rw [sum_comm]
    exact scongr fun b _ => scongr fun k _ => by simp only [P]; /-> b : ℕ;  x✝¹ : b < j + 1;  k : ℕ;  x✝ : k < onum o  ⊢ (long) -/ ac_rfl
theorem elem_int (o s t e l f n : ℕ) {k h : ℕ} (hk : k < 2) (hh : h < 2) :
    HasInt (fun x => Op o x * ((‖x - zv (xz e)‖ ^ 2) ^ k * (prim s e l).f x * ((‖x - zv (xz f)‖ ^ 2) ^ h * (prim t f n).f x)))
    (kd s t * elem o (tm t) e l k f n h) := by
  refine (HasInt.mul (ynorm l (tm s) * ynorm n (tm t)) <| HasInt.lin ((l - tm s + 2 * k) / 2 + 1) (Lr k (tm s) (l - tm s)) fun i =>
    HasInt.lin ((n - tm t + 2 * h) / 2 + 1) (Lr h (tm t) (n - tm t)) fun j =>
    HasInt.lin (n - tm t + 2 * h - 2 * j + 1) (shift (xat e) (xat f) (n - tm t + 2 * h - 2 * j)) fun b =>
    Gm_int o e f s t (i + j) (l - tm s + 2 * k - 2 * i + b)).congr (fun x => ?_) ?_
  --> x : Space  ⊢ (long)
  · rw [prim_f, prim_f, ← mul_assoc (_ ^ k), ← mul_assoc (_ ^ h), SHk_eq _ _ hk, SHk_eq _ _ hh]
    have (d : ℕ) : (x 2 - xz f) ^ d = ∑ b ∈ range (d + 1), shift (xat e) (xat f) d b * (x 2 - xz e) ^ b := by
      rw [show x 2 - xz f = x 2 - xz e + (zc (xat e) - zc (xat f)) by unfold xz; ring, add_pow]
      --> ⊢ ∑ m ∈ range (d + 1), (x.ofLp 2 - xz e) ^ m * (zc (xat e) - zc (xat f)) ^ (d - m) * ↑(d.choose m) = …
      exact scongr fun b _ => by unfold shift bino; /-> b : ℕ;  x✝ : b < d + 1  ⊢ (x.ofLp 2 - xz e) ^ b * (zc (xat e) - zc (xat f)) ^ (d - b) * ↑(d.choose b) = ↑(d.choose b) * (zc (xat e) - zc (xat f)) ^ (d - b) * (x.ofLp 2 - xz e) ^ b -/ ring
    simp only [this]
    rw [mul_comm (_ * ga (xa e) _ _)]
    generalize x 2 - xz e = z
    --> z : ℝ  ⊢ (long)
    simp only [mul_sum, sum_mul]
    exact scongr fun i _ => scongr fun j _ => scongr fun b _ => by ring
  --> ⊢ ynorm l (tm s) * ynorm n (tm t) * ∑ i ∈ range ((l - tm s + 2 * k) / 2 + 1), Lr k (tm s) (l - tm s) i * ∑ i_1 ∈ range ((n - tm t + 2 * h) / 2 + 1), Lr h (tm t) (n - tm t) i_1 * ∑ i_2 ∈ range (n - tm t + 2 * h - 2 * i_1 + 1), shift (xat e) (xat f) (n - tm t + 2 * h - 2 * i_1) i_2 * (kd s t * ((1 + kd (tm t) 0) / 2) * Gm o e f (tm t + (i + i_1)) (l - tm s + 2 * k - 2 * i + i_2)) = kd s t * elem o (tm t) e l k f n h
  · by_cases a : s = t
    --> a : s = t
    · subst a
      --> ⊢ ynorm l (tm s) * ynorm n (tm s) * ∑ i ∈ range ((l - tm s + 2 * k) / 2 + 1), Lr k (tm s) (l - tm s) i * ∑ i_1 ∈ range ((n - tm s + 2 * h) / 2 + 1), Lr h (tm s) (n - tm s) i_1 * ∑ i_2 ∈ range (n - tm s + 2 * h - 2 * i_1 + 1), shift (xat e) (xat f) (n - tm s + 2 * h - 2 * i_1) i_2 * (kd s s * ((1 + kd (tm s) 0) / 2) * Gm o e f (tm s + (i + i_1)) (l - tm s + 2 * k - 2 * i + i_2)) = kd s s * elem o (tm s) e l k f n h
      simp only [elem, mul_sum, ← add_assoc]
      exact scongr fun i _ => scongr fun j _ => scongr fun b _ => by ring
    --> a : ¬s = t
    · simp [kd_ne a]

def MV (A : ℕ) : TF →ₗ[ℝ] TF := mulT (VA A) (tempered_VA A)
def primk (t e l k : ℕ) : TF := mulT (fun x => (‖x - zv (xz e)‖ ^ 2) ^ k) (by fun_prop) (prim t e l)
def primT (t e l : ℕ) : TF := ∑ k ∈ range 2, tco e l k • primk t e l k
def kf : Bil TF := mkSym (fun f g => form₁ (fun _ => 0) f.f g.f) (fun f g => form₁_comm ..)
  (fun f g h => form₁_add (by fun_prop) f.t g.t h.t) (fun c f g => form₁_const_mul ..)
theorem kf_def (f g : TF) : kf f g = form₁ (fun _ => 0) f.f g.f := rfl
theorem kf_comm (f g : TF) : kf f g = kf g f := form₁_comm ..
theorem kf_self (f : TF) : kf f f = kin f.f := by rw [kf_def, form₁_self (by fun_prop) f.t]; /-> ⊢ (∫ (x : Space), gradSq f.f x) / 2 + ∫ (x : Space), 0 * f.f x ^ 2 = kin f.f -/ simp [kin]
theorem MV_comm (A : ℕ) (f g : TF) : ip f (MV A g) = ip g (MV A f) := by
  simp only [ip_def, MV, mulT_f]; congr 1; ext; /-> x✝ : Space  ⊢ f.f x✝ * (VA A x✝ * g.f x✝) = g.f x✝ * (VA A x✝ * f.f x✝) -/ ring
theorem smooth_gauss (a : ℝ) : ContDiff ℝ (⊤ : ℕ∞) fun x : Space => exp (-a * ‖x‖ ^ 2) :=
  (contDiff_const.mul (contDiff_norm_sq ℝ)).exp
theorem pd_gauss (a : ℝ) (k : Fin 3) : pd (unit k) (fun x : Space => exp (-a * ‖x‖ ^ 2)) = fun x => -2 * a * (x k * exp (-a * ‖x‖ ^ 2)) := by
  ext x
  --> x : Space  ⊢ pd (unit k) (fun x => rexp (-a * ‖x‖ ^ 2)) x = -2 * a * (x.ofLp k * rexp (-a * ‖x‖ ^ 2))
  rw [pd_exp (((contDiff_const.mul (contDiff_norm_sq ℝ (n := 1))).differentiable one_ne_zero) x), pd_const_mul, pd_norm_fun]; /-> ⊢ rexp (-a * ‖x‖ ^ 2) * (-a * (fun x => 2 * x.ofLp k) x) = -2 * a * (x.ofLp k * rexp (-a * ‖x‖ ^ 2)) -/ ring
theorem lap_shift (f : Space → ℝ) (c x : Space) : lap (fun y => f (y - c)) x = lap f (x - c) := by
  have (v : Space) (f : Space → ℝ) : pd v (fun y => f (y - c)) = fun x => pd v f (x - c) := funext fun x => pd_translate c
  simp only [lap]
  exact sum_congr rfl fun k _ => by rw [this, this]
theorem kf_prim {t l : ℕ} (h : tm t ≤ l) (e : ℕ) (g : TF) : kf g (prim t e l) = ip g (primT t e l) := by
  have S : ContDiff ℝ (⊤ : ℕ∞) (solidHarmonic l (tmz t)) := contDiff_solidHarmonic ..
  rw [kf_comm, ip_comm]
  --> ⊢ (kf (prim t e l)) g = (ip (primT t e l)) g
  refine green₁ [] (by fun_prop) (TF.t _) g.t (TF.t _).weight (fun x _ => ?_) fun x _ => ?_
  --> x : Space;  x✝ : x ∉ []  ⊢ ContDiffAt ℝ 2 (prim t e l).f x
  · exact (((S.mul (smooth_gauss (xa e))).comp (contDiff_id.sub (contDiff_const (c := zv (xz e))))).of_le (by norm_cast)).contDiffAt
  --> x : Space;  x✝ : x ∉ []  ⊢ -lap (prim t e l).f x / 2 + 0 * (prim t e l).f x = (primT t e l).f x
  erw [lap_shift (fun y => solidHarmonic l (tmz t) y * exp (-xa e * ‖y‖ ^ 2)) (zv (xz e)) x]
  --> ⊢ -lap (fun y => solidHarmonic l (tmz t) y * rexp (-xa e * ‖y‖ ^ 2)) (x - zv (xz e)) / 2 + 0 * (prim t e l).f x = (primT t e l).f x
  simp only [primT, TF.sum_f, TF.smul_f, primk, mulT_f, prim_f, SH, ga]
  --> ⊢ … + 0 * (solidHarmonic l (tmz t) (x - zv (xz e)) * rexp (-xa e * ‖x - zv (xz e)‖ ^ 2)) = ∑ i ∈ range 2, tco e l i * ((‖x - zv (xz e)‖ ^ 2) ^ i * (solidHarmonic l (tmz t) (x - zv (xz e)) * rexp (-xa e * ‖x - zv (xz e)‖ ^ 2)))
  generalize x - zv (xz e) = y
  --> y : Space
  --> ⊢ -lap … y / 2 + 0 * (solidHarmonic l (tmz t) y * rexp (-xa e * ‖y‖ ^ 2)) = ∑ i ∈ range 2, tco e l i * ((‖y‖ ^ 2) ^ i * (solidHarmonic l (tmz t) y * rexp (-xa e * ‖y‖ ^ 2)))
  have E := pd_solidHarmonic (tmz_mem h) y
  --> E : ∑ k, y.ofLp k * pd (unit k) (solidHarmonic l (tmz t)) y = ↑l * solidHarmonic l (tmz t) y
  have (k : Fin 3) := pd_mul_fun (f := fun x : Space => x k) (by fun_prop) (smooth_gauss (xa e)) (unit k)
  --> this : ∀ (k : Fin 3), (pd (unit k) fun y => y.ofLp k * rexp (-xa e * ‖y‖ ^ 2)) = fun x => pd (unit k) (fun x => x.ofLp k) x * rexp (-xa e * ‖x‖ ^ 2) + x.ofLp k * pd (unit k) (fun x => rexp (-xa e * ‖x‖ ^ 2)) x
  rw [lap_mul S (smooth_gauss _), lap_solidHarmonic]
  --> ⊢ -(0 * rexp (-xa e * ‖y‖ ^ 2) + 2 * ∑ k, pd (unit k) (solidHarmonic l (tmz t)) y * pd (unit k) (fun x => rexp (-xa e * ‖x‖ ^ 2)) y + solidHarmonic l (tmz t) y * lap (fun x => rexp (-xa e * ‖x‖ ^ 2)) y) / 2 + … = …
  simp only [lap, pd_gauss, pd_const_mul_fun, this, pd_coord, if_true]
  --> ⊢ -(0 * rexp (-xa e * ‖y‖ ^ 2) + 2 * ∑ x, pd (unit x) (solidHarmonic l (tmz t)) y * (-2 * xa e * (y.ofLp x * rexp (-xa e * ‖y‖ ^ 2))) + solidHarmonic l (tmz t) y * ∑ x, -2 * xa e * (1 * rexp (-xa e * ‖y‖ ^ 2) + y.ofLp x * (-2 * xa e * (y.ofLp x * rexp (-xa e * ‖y‖ ^ 2))))) / 2 + … = …
  generalize exp (-xa e * ‖y‖ ^ 2) = G
  --> G : ℝ
  --> ⊢ -(0 * G + 2 * ∑ x, … * (-2 * xa e * (y.ofLp x * G)) + solidHarmonic l (tmz t) y * ∑ x, -2 * xa e * (1 * G + y.ofLp x * (-2 * xa e * (y.ofLp x * G)))) / 2 + 0 * (solidHarmonic l (tmz t) y * G) = ∑ i ∈ range 2, tco e l i * ((‖y‖ ^ 2) ^ i * (solidHarmonic l (tmz t) y * G))
  simp only [Fin.sum_univ_three] at E ⊢
  --> E : y.ofLp 0 * pd (unit 0) (solidHarmonic l (tmz t)) y + y.ofLp 1 * pd (unit 1) (solidHarmonic l (tmz t)) y + y.ofLp 2 * pd (unit 2) (solidHarmonic l (tmz t)) y = ↑l * solidHarmonic l (tmz t) y
  --> ⊢ (long)
  simp [sum_range_succ, tco, nsq3]
  linear_combination 2 * xa e * G * E
theorem ip_primk (s t e l f n : ℕ) {k h : ℕ} (hk : k < 2) (hh : h < 2) :
    ip (primk s e l k) (primk t f n h) = kd s t * elem 0 (tm t) e l k f n h :=
  ((elem_int 0 s t e l f n hk hh).congr (fun x => by rw [Op0, one_mul]; rfl) rfl).e
theorem primk0 (t e l : ℕ) : primk t e l 0 = prim t e l := by ext; /-> x✝ : Space  ⊢ (primk t e l 0).f x✝ = (prim t e l).f x✝ -/ simp [primk]
theorem symS {o s t e l f n : ℕ} {v : ℝ} (a : v = kd s t * elemO o (tm t) e l f n) (b : v = kd t s * elemO o (tm s) f n e l) :
    v = kd s t * elemS o (tm t) e l f n := by
  unfold elemS; split_ifs; /-> h✝ : f ≤ e  ⊢ v = kd s t * elemO o (tm t) e l f n -/ exact a
  --> h✝ : ¬f ≤ e  ⊢ v = kd s t * elemO o (tm t) f n e l
  by_cases h : s = t
  --> h : s = t
  · subst h; /-> a : v = kd s s * elemO o (tm s) e l f n;  b : v = kd s s * elemO o (tm s) f n e l  ⊢ v = kd s s * elemO o (tm s) f n e l -/ exact b
  --> h : ¬s = t
  · simp [a, kd_ne h]
theorem ip_prim (s t e l f n : ℕ) : ip (prim s e l) (prim t f n) = kd s t * elemS 0 (tm t) e l f n := by
  have (s t e l f n : ℕ) : ip (prim s e l) (prim t f n) = kd s t * elemO 0 (tm t) e l f n := by
    simpa [primk0, elemO] using ip_primk s t e l f n two_pos two_pos
  exact symS (this ..) (by rw [ip_comm, this])
theorem ip_primV {A : ℕ} (h : A < 3) (s t e l f n : ℕ) : ip (prim s e l) (MV A (prim t f n)) = kd s t * elemS (A + 1) (tm t) e l f n := by
  have (s t e l f n : ℕ) : ip (prim s e l) (MV A (prim t f n)) = kd s t * elemO (A + 1) (tm t) e l f n :=
    ((elem_int (A + 1) s t e l f n two_pos two_pos).congr (fun x => by simp only [Op1 h, MV, mulT_f]; ring) (by rw [elemO, if_pos (by omega)])).e
  exact symS (this ..) (by rw [MV_comm, this])
theorem ip_primVV (H : One.Facts) {A : ℕ} (h : A < 3) (s t e l f n : ℕ) : ip (MV A (prim s e l)) (MV A (prim t f n)) = kd s t * elemS (4 + A) (tm t) e l f n := by
  have (s t e l f n : ℕ) : ip (MV A (prim s e l)) (MV A (prim t f n)) = kd s t * elemO (4 + A) (tm t) e l f n :=
    ((elem_int (4 + A) s t e l f n two_pos two_pos).congr (fun x => by simp only [Op2 H h, MV, mulT_f]; ring) (by rw [elemO, if_pos (by omega)])).e
  exact symS (this ..) (by rw [ip_comm, this])
theorem ip_primT {s t l n : ℕ} (hs : tm s ≤ l) (ht : tm t ≤ n) (e f : ℕ) : ip (prim s e l) (primT t f n) = kd s t * elemS 7 (tm t) e l f n := by
  have (s t e l f n : ℕ) : ip (prim s e l) (primT t f n) = kd s t * elemO 7 (tm t) e l f n := by
    rw [← primk0]
    --> ⊢ (ip (primk s e l 0)) (primT t f n) = kd s t * elemO 7 (tm t) e l f n
    simp only [primT, map_sum, map_smul, smul_eq_mul, elemO, lt_irrefl, if_false, if_true, elemT, mul_sum]
    --> ⊢ ∑ x ∈ range 2, tco f n x * (ip (primk s e l 0)) (primk t f n x) = ∑ i ∈ range 2, kd s t * (tco f n i * elem 0 (tm t) e l 0 f n i)
    exact scongr fun h hh => by rw [ip_primk _ _ _ _ _ _ two_pos hh]; /-> h : ℕ;  hh : h < 2  ⊢ tco f n h * (kd s t * elem 0 (tm t) e l 0 f n h) = kd s t * (tco f n h * elem 0 (tm t) e l 0 f n h) -/ ring
  exact symS (this ..) (by rw [← kf_prim ht, kf_comm, kf_prim hs, this])
theorem ip_primTT (s t e l f n : ℕ) : ip (primT s e l) (primT t f n) = kd s t * elemS 8 (tm t) e l f n := by
  have (s t e l f n : ℕ) : ip (primT s e l) (primT t f n) = kd s t * elemO 8 (tm t) e l f n := by
    rw [elemO, if_neg (by omega), if_neg (by omega), primT, map_sum, LinearMap.sum_apply]
    --> ⊢ ∑ d ∈ range 2, (ip (tco e l d • primk s e l d)) (primT t f n) = kd s t * elemTT (tm t) e l f n
    simp only [primT, map_sum, map_smul, LinearMap.smul_apply, smul_eq_mul, elemTT, mul_sum]
    --> ⊢ ∑ d ∈ range 2, ∑ x ∈ range 2, tco f n x * (tco e l d * (ip (primk s e l d)) (primk t f n x)) = ∑ x ∈ range 2, ∑ i ∈ range 2, kd s t * (tco e l x * (tco f n i * elem 0 (tm t) e l x f n i))
    exact scongr fun k hk => scongr fun h hh => by rw [ip_primk _ _ _ _ _ _ hk hh]; /-> k : ℕ;  hk : k < 2;  h : ℕ;  hh : h < 2  ⊢ tco f n h * (tco e l k * (kd s t * elem 0 (tm t) e l k f n h)) = kd s t * (tco e l k * (tco f n h * elem 0 (tm t) e l k f n h)) -/ ring
  exact symS (this ..) (by rw [ip_comm, this])
section
variable {V : Type*} [AddCommGroup V] [Module ℝ V] {ι κ : Type*}
theorem bl (B : Bil V) (s : Finset ι) (c : ι → ℝ) (u : ι → V) (g : V) : B (∑ i ∈ s, c i • u i) g = ∑ i ∈ s, c i * B (u i) g := by simp
theorem br (B : V →ₗ[ℝ] ℝ) (s : Finset ι) (c : ι → ℝ) (u : ι → V) : B (∑ i ∈ s, c i • u i) = ∑ i ∈ s, c i * B (u i) := by simp
theorem brk (B : V →ₗ[ℝ] ℝ) {n : ℕ} {c Y : ℕ → ℝ} {u : ℕ → V} {k : ℝ} (h : ∀ i < n, B (u i) = k * Y i) :
    B (∑ i ∈ range n, c i • u i) = k * ∑ i ∈ range n, c i * Y i := by
  rw [br, mul_sum]; /-> ⊢ ∑ i ∈ range n, c i * B (u i) = ∑ i ∈ range n, k * (c i * Y i) -/ exact scongr fun i hi => by rw [h i hi]; /-> i : ℕ;  hi : i < n  ⊢ c i * (k * Y i) = k * (c i * Y i) -/ ring
theorem blk (B : Bil V) {g : V} {n : ℕ} {c Y : ℕ → ℝ} {u : ℕ → V} {k : ℝ} (h : ∀ i < n, B (u i) g = k * Y i) :
    B (∑ i ∈ range n, c i • u i) g = k * ∑ i ∈ range n, c i * Y i := brk (B.flip g) h
end
theorem ip_rad (s t k h : ℕ) : ip (radF s k) (radF t h) = kd s t * radO 0 (tm t) k h :=
  blk _ fun _ _ => brk _ fun _ _ => ip_prim ..
theorem kf_rad {s t k h : ℕ} (a : tm s ≤ rl k) (b : tm t ≤ rl h) : kf (radF s k) (radF t h) = kd s t * radO 7 (tm t) k h :=
  blk _ fun _ _ => brk _ fun _ _ => by rw [kf_prim b, ip_primT a b]
end BN
end
end

-- Module Orb
def Orb.Facts : Prop :=
  (∀ «b» : ℕ, «b» < (2 : ℕ) → (∀ «m» : ℕ, «m» < (4 : ℕ) → (∀ «a» : ℕ, «a» < (Numerics.«sn» «b» «m») → ((«m» ≤ (Numerics.«rl» (Numerics.«sr» «b» «a»))) ∧ («a» < (64 : ℕ)))))) ∧
  (∀ «b» : ℕ, «b» < (2 : ℕ) → (∀ «m» : ℕ, «m» < (4 : ℕ) → (∀ «n» : ℕ, «n» < (Numerics.«sn» «b» «m») → ((0 : ℝ) < (Numerics.«Og» «b» «m» «n» «n» «n»))))) ∧
  True
section
noncomputable section
namespace BN
open Real Finset QM Numerics
def mo (b t j : ℕ) : TF := ∑ a ∈ range (sn b (tm t)), Cf b (tm t) j a • radF t (sr b a)
theorem tm4 {t : ℕ} (h : t < 7) : tm t < 4 := by unfold tm; omega
theorem mo_ip (H : Orb.Facts) {b s i : ℕ} (hb : b < 2) (hs : s < 7) (hi : i < sn b (tm s)) (t j : ℕ) : ip (mo b s i) (mo b t j) = kd s t * kd i j := by
  by_cases e : s = t; swap
  --> e : ¬s = t
  · simp [mo, ip_rad, kd_ne e]
  --> e : s = t
  subst e
  --> ⊢ (ip (mo b s i)) (mo b s j) = kd s s * kd i j
  let v (n j : ℕ) : TF := ∑ a ∈ range (sn b (tm s)), Oc b (tm s) n j a • radF s (sr b a)
  have g {n : ℕ} (hn : n < sn b (tm s)) (i j : ℕ) : Og b (tm s) (n + 1) i j = Og b (tm s) n i j - Og b (tm s) n i n * Og b (tm s) n j n / Og b (tm s) n n n + kd i n * kd j n := by
    rw [Og, if_neg (by omega), if_neg (by omega)]; /-> ⊢ Og b (tm s) (n + 1 - 1) i j - Og b (tm s) (n + 1 - 1) i (n + 1 - 1) * Og b (tm s) (n + 1 - 1) j (n + 1 - 1) / Og b (tm s) (n + 1 - 1) (n + 1 - 1) (n + 1 - 1) + kd i (n + 1 - 1) * kd j (n + 1 - 1) = … -/ rfl
  have key (n : ℕ) : n ≤ sn b (tm s) → ∀ i j, ip (v n i) (v n j) = Og b (tm s) n i j ∧ (i < n → Og b (tm s) n i j = kd i j) := by
    induction n with
    | zero =>
      --> ⊢ 0 ≤ sn b (tm s) → ∀ (i j : ℕ), (ip (v 0 i)) (v 0 j) = Og b (tm s) 0 i j ∧ (i < 0 → Og b (tm s) 0 i j = kd i j)
      refine fun _ i j => ⟨?_, by simp⟩
      --> hi : i✝ < sn b (tm s);  x✝ : 0 ≤ sn b (tm s)  ⊢ (ip (v 0 i)) (v 0 j) = Og b (tm s) 0 i j
      have (j a : ℕ) : Oc b (tm s) 0 j a = C0 b (tm s) j a := by rw [Oc, if_pos rfl]
      rw [Og, if_pos rfl, bl]; refine scongr fun a ha => ?_
      --> a : ℕ;  ha : a < sn b (tm s)
      --> ⊢ Oc b (tm s) 0 i a * (ip (radF s (sr b a))) (v 0 j) = C0 b (tm s) i a * ∑ c ∈ range (sn b (tm s)), C0 b (tm s) j c * Sao b (tm s) a c
      rw [br, this]; /-> ⊢ C0 b (tm s) i a * ∑ i ∈ range (sn b (tm s)), Oc b (tm s) 0 j i * (ip (radF s (sr b a))) (radF s (sr b i)) = … -/ exact congrArg _ (scongr fun c hc => by rw [this, ip_rad, Sao, if_pos ⟨ha, hc⟩, kd_self, one_mul])
    | succ n ih =>
      --> ih : n ≤ sn b (tm s) → ∀ (i j : ℕ), (ip (v n i)) (v n j) = Og b (tm s) n i j ∧ (i < n → Og b (tm s) n i j = kd i j)
      --> ⊢ n + 1 ≤ sn b (tm s) → ∀ (i j : ℕ), (ip (v (n + 1) i)) (v (n + 1) j) = Og b (tm s) (n + 1) i j ∧ (i < n + 1 → Og b (tm s) (n + 1) i j = kd i j)
      intro hn i j
      --> hi : i✝ < sn b (tm s);  hn : n + 1 ≤ sn b (tm s)
      replace ih := ih (by omega)
      --> ih : ∀ (i j : ℕ), (ip (v n i)) (v n j) = Og b (tm s) n i j ∧ (i < n → Og b (tm s) n i j = kd i j)
      have p : (0:ℝ) < Og b (tm s) n n n := by simpa using H.2.1 b hb _ (tm4 hs) n hn
      have sy (i j : ℕ) : Og b (tm s) n i j = Og b (tm s) n j i := by rw [← (ih _ _).1, ip_comm, (ih _ _).1]
      have e (j : ℕ) : v (n + 1) j = v n j - Ow b (tm s) n j • v n n := by
        simp only [v, smul_sum, ← sum_sub_distrib, smul_smul, ← sub_smul]
        --> ⊢ ∑ a ∈ range (sn b (tm s)), Oc b (tm s) (n + 1) j a • radF s (sr b a) = ∑ x ∈ range (sn b (tm s)), (Oc b (tm s) n j x - Ow b (tm s) n j * Oc b (tm s) n n x) • radF s (sr b x)
        exact scongr fun a _ => by rw [Oc, if_neg (by omega), if_neg (by omega)]; /-> a : ℕ;  x✝ : a < sn b (tm s)  ⊢ (Oc b (tm s) (n + 1 - 1) j a - Ow b (tm s) (n + 1 - 1) j * Oc b (tm s) (n + 1 - 1) (n + 1 - 1) a) • radF s (sr b a) = (Oc b (tm s) n j a - Ow b (tm s) n j * Oc b (tm s) n n a) • radF s (sr b a) -/ rfl
      rw [g hn]; constructor
      --> ⊢ (ip (v (n + 1) i)) (v (n + 1) j) = Og b (tm s) n i j - Og b (tm s) n i n * Og b (tm s) n j n / Og b (tm s) n n n + kd i n * kd j n
      · simp only [e, map_sub, map_smul, LinearMap.sub_apply, LinearMap.smul_apply, smul_eq_mul, (ih _ _).1, Ow, sy n j]
        --> ⊢ Og b (tm s) n i j - (Og b (tm s) n i n - kd i n * √(Og b (tm s) n n n)) / Og b (tm s) n n n * Og b (tm s) n j n - (Og b (tm s) n j n - kd j n * √(Og b (tm s) n n n)) / Og b (tm s) n n n * (Og b (tm s) n i n - (Og b (tm s) n i n - kd i n * √(Og b (tm s) n n n)) / Og b (tm s) n n n * Og b (tm s) n n n) = …
        have q := sq_sqrt p.le; have r := sqrt_pos.2 p
        --> q : √(Og b (tm s) n n n) ^ 2 = Og b (tm s) n n n;  r : 0 < √(Og b (tm s) n n n)
        generalize √(Og b (tm s) n n n) = x at *
        --> x : ℝ;  q : x ^ 2 = Og b (tm s) n n n;  r : 0 < x
        --> ⊢ Og b (tm s) n i j - (Og b (tm s) n i n - kd i n * x) / Og b (tm s) n n n * Og b (tm s) n j n - (Og b (tm s) n j n - kd j n * x) / Og b (tm s) n n n * (Og b (tm s) n i n - (Og b (tm s) n i n - kd i n * x) / Og b (tm s) n n n * Og b (tm s) n n n) = …
        rw [← q]; field_simp; /-> ⊢ Og b (tm s) n i j * x ^ 2 - (Og b (tm s) n i n - kd i n * x) * Og b (tm s) n j n - (Og b (tm s) n j n - x * kd j n) * (Og b (tm s) n i n - (Og b (tm s) n i n - kd i n * x)) = Og b (tm s) n i j * x ^ 2 - … + kd i n * x ^ 2 * kd j n -/ ring
      --> ⊢ i < n + 1 → Og b (tm s) n i j - Og b (tm s) n i n * Og b (tm s) n j n / Og b (tm s) n n n + kd i n * kd j n = kd i j
      · intro h
        --> h : i < n + 1
        by_cases e : i = n
        --> e : i = n
        · rw [e, sy n j, mul_div_cancel_left₀ _ p.ne']; /-> ⊢ Og b (tm s) n j n - Og b (tm s) n j n + kd n n * kd j n = kd n j -/ simp [kd_comm]
        --> e : ¬i = n
        · simp [(ih i _).2 (by omega), kd_ne e]
  rw [kd_self, one_mul]
  --> ⊢ (ip (mo b s i)) (mo b s j) = kd i j
  exact (key _ le_rfl i j).1.trans ((key _ le_rfl i j).2 hi)
end BN
end
end

-- Module Herm
section
noncomputable section
namespace BN
open Real Finset QM Numerics QM.HermiteGaussian
theorem Ph_0 (x : Space) : Ph 0 x = 1 := by
  simp [Ph, Harmonic.planar, Harmonic.phase, tmz, tm, pow_succ] <;> ring
theorem Ph_1 (x : Space) : Ph 1 x = x 0 := by
  simp [Ph, Harmonic.planar, Harmonic.phase, tmz, tm, pow_succ] <;> ring
theorem Ph_2 (x : Space) : Ph 2 x = x 1 := by
  simp [Ph, Harmonic.planar, Harmonic.phase, tmz, tm, pow_succ] <;> ring
theorem Ph_3 (x : Space) : Ph 3 x = x 0^2 - x 1^2 := by
  simp [Ph, Harmonic.planar, Harmonic.phase, tmz, tm, pow_succ] <;> ring
theorem Ph_4 (x : Space) : Ph 4 x = 2*x 0*x 1 := by
  simp [Ph, Harmonic.planar, Harmonic.phase, tmz, tm, pow_succ] <;> ring
theorem Ph_5 (x : Space) : Ph 5 x = x 0^3 - 3*x 0*x 1^2 := by
  simp [Ph, Harmonic.planar, Harmonic.phase, tmz, tm, pow_succ] <;> ring
theorem Ph_6 (x : Space) : Ph 6 x = 3*x 0^2*x 1 - x 1^3 := by
  simp [Ph, Harmonic.planar, Harmonic.phase, tmz, tm, pow_succ] <;> ring
theorem Ph_7 (x : Space) : Ph 7 x = x 0^4 - 6*x 0^2*x 1^2 + x 1^4 := by
  simp [Ph, Harmonic.planar, Harmonic.phase, tmz, tm, pow_succ] <;> ring
theorem Ph_8 (x : Space) : Ph 8 x = 4*x 0^3*x 1 - 4*x 0*x 1^3 := by
  simp [Ph, Harmonic.planar, Harmonic.phase, tmz, tm, pow_succ] <;> ring
theorem Ph_9 (x : Space) : Ph 9 x = x 0^5 - 10*x 0^3*x 1^2 + 5*x 0*x 1^4 := by
  simp [Ph, Harmonic.planar, Harmonic.phase, tmz, tm, pow_succ] <;> ring
theorem Ph_10 (x : Space) : Ph 10 x = 5*x 0^4*x 1 - 10*x 0^2*x 1^3 + x 1^5 := by
  simp [Ph, Harmonic.planar, Harmonic.phase, tmz, tm, pow_succ] <;> ring
theorem Ph_11 (x : Space) : Ph 11 x = x 0^6 - 15*x 0^4*x 1^2 + 15*x 0^2*x 1^4 - x 1^6 := by
  simp [Ph, Harmonic.planar, Harmonic.phase, tmz, tm, pow_succ] <;> ring
theorem Ph_12 (x : Space) : Ph 12 x = 6*x 0^5*x 1 - 20*x 0^3*x 1^3 + 6*x 0*x 1^5 := by
  simp [Ph, Harmonic.planar, Harmonic.phase, tmz, tm, pow_succ] <;> ring
theorem qd_0 (p x : ℝ) : qm_gauss_derivative 0 p x = 1 := by
  rw [qm_gauss_derivative]; norm_num [] <;> ring
theorem qd_1 (p x : ℝ) : qm_gauss_derivative 1 p x = -2*p*x := by
  rw [qm_gauss_derivative]; norm_num [qd_0] <;> ring
theorem qd_2 (p x : ℝ) : qm_gauss_derivative 2 p x = 4*p^2*x^2 - 2*p := by
  rw [qm_gauss_derivative]; norm_num [qd_0, qd_1] <;> ring
theorem qd_3 (p x : ℝ) : qm_gauss_derivative 3 p x = -8*p^3*x^3 + 12*p^2*x := by
  rw [qm_gauss_derivative]; norm_num [qd_0, qd_1, qd_2] <;> ring
theorem qd_4 (p x : ℝ) : qm_gauss_derivative 4 p x = 16*p^4*x^4 - 48*p^3*x^2 + 12*p^2 := by
  rw [qm_gauss_derivative]; norm_num [qd_0, qd_1, qd_2, qd_3] <;> ring
theorem qd_5 (p x : ℝ) : qm_gauss_derivative 5 p x = -32*p^5*x^5 + 160*p^4*x^3 - 120*p^3*x := by
  rw [qm_gauss_derivative]; norm_num [qd_0, qd_1, qd_2, qd_3, qd_4] <;> ring
theorem qd_6 (p x : ℝ) : qm_gauss_derivative 6 p x = 64*p^6*x^6 - 480*p^5*x^4 + 720*p^4*x^2 - 120*p^3 := by
  rw [qm_gauss_derivative]; /-> ⊢ (if 6 = 0 then 1 else -2 * p * if 6 = 1 then x else x * qm_gauss_derivative (6 - 1) p x + ↑(6 - 1) * qm_gauss_derivative (6 - 2) p x) = … -/ norm_num [qd_0, qd_1, qd_2, qd_3, qd_4, qd_5] <;> ring
def Pc (T j a : ℕ) : ℤ := ((([[[1], [1, 0, 1], [1, 0, 2, 0, 1], [1, 0, 3, 0, 3, 0, 1]], [[0, 1], [0, 1, 0, 1], [0, 1, 0, 2, 0, 1]], [[1, 0], [1, 0, 1, 0], [1, 0, 2, 0, 1, 0]], [[-1, 0, 1], [-1, 0, 0, 0, 1], [-1, 0, -1, 0, 1, 0, 1]], [[0, 2, 0], [0, 2, 0, 2, 0], [0, 2, 0, 4, 0, 2, 0]], [[0, -3, 0, 1], [0, -3, 0, -2, 0, 1]], [[-1, 0, 3, 0], [-1, 0, 2, 0, 3, 0]], [[1, 0, -6, 0, 1], [1, 0, -5, 0, -5, 0, 1]], [[0, -4, 0, 4, 0], [0, -4, 0, 0, 0, 4, 0]], [[0, 5, 0, -10, 0, 1]], [[1, 0, -10, 0, 5, 0]], [[-1, 0, 15, 0, -15, 0, 1]], [[0, 6, 0, -20, 0, 6, 0]]] : List (List (List ℤ))).getD T []).getD j []).getD a 0
def CHp (T j : ℕ) (p : ℝ) (x : Space) : ℝ := ∑ a ∈ range (tm T + 2 * j + 1), Pc T j a * (qm_gauss_derivative a p (-x 0) * qm_gauss_derivative (tm T + 2 * j - a) p (-x 1))
def LagP (T N : ℕ) : Prop := ∀ (p : ℝ) (x : Space), (2 * p) ^ (tm T + 2 * N) * (Ph T x * rho x ^ N) = ∑ j ∈ range (N + 1), Lg (tm T) N j * (2 * p) ^ (N - j) * CHp T j p x
theorem lagP0 {T : ℕ} (h : T < 13) : LagP T 0 := by
  intro p x
  --> p : ℝ;  x : Space
  --> ⊢ (2 * p) ^ (tm T + 2 * 0) * (Ph T x * rho x ^ 0) = ∑ j ∈ range (0 + 1), Lg (tm T) 0 j * (2 * p) ^ (0 - j) * CHp T j p x
  interval_cases T <;> simp [CHp, tm, sum_range_succ, Pc, Lg, Nat.factorial, Ph_0, Ph_1, Ph_2, Ph_3, Ph_4, Ph_5, Ph_6, Ph_7, Ph_8, Ph_9, Ph_10, Ph_11, Ph_12, qd_0, qd_1, qd_2, qd_3, qd_4, qd_5, qd_6, rho] <;> ring
theorem lagP1 {T : ℕ} (h : T < 9) : LagP T 1 := …  -- left out, as it's much like another proof
theorem lagP2 {T : ℕ} (h : T < 5) : LagP T 2 := …  -- left out, as it's much like another proof
theorem lagP3 : LagP 0 3 := by
  intro p x
  --> p : ℝ;  x : Space
  --> ⊢ (2 * p) ^ (tm 0 + 2 * 3) * (Ph 0 x * rho x ^ 3) = ∑ j ∈ range (3 + 1), Lg (tm 0) 3 j * (2 * p) ^ (3 - j) * CHp 0 j p x
  simp [CHp, tm, sum_range_succ, Pc, Lg, Nat.factorial, Ph_0, Ph_1, Ph_2, Ph_3, Ph_4, Ph_5, Ph_6, Ph_7, Ph_8, Ph_9, Ph_10, Ph_11, Ph_12, qd_0, qd_1, qd_2, qd_3, qd_4, qd_5, qd_6, rho] <;> ring
theorem lagP {T N J : ℕ} (h : tm T + 2 * N ≤ 6) (hJ : N < J) {p : ℝ} (hp : 0 < p) (x : Space) :
    Ph T x * rho x ^ N = ∑ j ∈ range J, Numerics.Lp (tm T) N j p * CHp T j p x := by
  have : LagP T N := by
    unfold tm at h
    --> h : (T + 1) / 2 + 2 * N ≤ 6
    have : N < 4 := by omega
    interval_cases N
    --> h : (T + 1) / 2 + 2 * 0 ≤ 6;  hJ : 0 < J;  this : 0 < 4  ⊢ LagP T 0
    · exact lagP0 (by omega)
    --> h : (T + 1) / 2 + 2 * 1 ≤ 6;  hJ : 1 < J;  this : 1 < 4  ⊢ LagP T 1
    · exact lagP1 (by omega)
    --> h : (T + 1) / 2 + 2 * 2 ≤ 6;  hJ : 2 < J;  this : 2 < 4  ⊢ LagP T 2
    · exact lagP2 (by omega)
    --> h : (T + 1) / 2 + 2 * 3 ≤ 6;  hJ : 3 < J;  this : 3 < 4  ⊢ LagP T 3
    · rw [show T = 0 by omega]; /-> ⊢ LagP 0 3 -/ exact lagP3
  rw [← sext (n := N + 1) hJ fun j h _ => by simp [Numerics.Lp, Lg, Nat.choose_eq_zero_of_lt h]]
  --> ⊢ Ph T x * rho x ^ N = ∑ i ∈ range (N + 1), Numerics.Lp (tm T) N i p * CHp T i p x
  simp only [Numerics.Lp, div_mul_eq_mul_div, ← sum_div, ← this p x]
  --> ⊢ Ph T x * rho x ^ N = (2 * p) ^ (tm T + 2 * N) * (Ph T x * rho x ^ N) / (2 * p) ^ (tm T + 2 * N)
  field_simp
def cgl (s t : ℕ) : List ℕ := (List.range 13).filter fun T => cgp s t T ≠ cgm s t T
def PhM (s : ℕ) : Prop := ∀ t < 7, ∀ x, Ph s x * Ph t x = ∑ T ∈ range 13, cg s t T * (Ph T x * rho x ^ ((tm s + tm t - tm T) / 2))
theorem cg_list {s t : ℕ} (L : List (ℕ × ℤ × ℕ)) (h : (cgl s t).map (fun T => (T, (cgp s t T - cgm s t T : ℤ), (tm s + tm t - tm T) / 2)) = L) (x : Space) :
    ∑ T ∈ range 13, cg s t T * (Ph T x * rho x ^ ((tm s + tm t - tm T) / 2)) = (L.map fun a => (a.2.1 : ℝ) / 2 * (Ph a.1 x * rho x ^ a.2.2)).sum := by
  rw [← h, List.map_map, cgl, ← List.sum_toFinset _ (List.nodup_range.filter _), List.toFinset_filter, List.toFinset_range, sum_filter]
  --> ⊢ … = ∑ a ∈ range 13, if decide (cgp s t a ≠ cgm s t a) = true then (… ∘ fun T => (T, ↑(cgp s t T) - ↑(cgm s t T), (tm s + tm t - tm T) / 2)) a else 0
  refine scongr fun T _ => ?_
  --> T : ℕ;  x✝ : T < 13  ⊢ … = if decide (cgp s t T ≠ cgm s t T) = true then … T else 0
  by_cases e : cgp s t T = cgm s t T <;> simp [cg, e]
theorem PhM0 : PhM 0 := by
  intro t ht x
  --> t : ℕ;  ht : t < 7;  x : Space
  --> ⊢ Ph 0 x * Ph t x = ∑ T ∈ range 13, cg 0 t T * (Ph T x * rho x ^ ((tm 0 + tm t - tm T) / 2))
  interval_cases t
  --> ht : 0 < 7
  --> ⊢ Ph 0 x * Ph 0 x = ∑ T ∈ range 13, cg 0 0 T * (Ph T x * rho x ^ ((tm 0 + tm 0 - tm T) / 2))
  · rw [cg_list [(0, 2, 0)] (by decide +kernel)]; /-> ⊢ Ph 0 x * Ph 0 x = (List.map (fun a => ↑a.2.1 / 2 * (Ph a.1 x * rho x ^ a.2.2)) [(0, 2, 0)]).sum -/ simp [Ph_0, Ph_1, Ph_2, Ph_3, Ph_4, Ph_5, Ph_6, Ph_7, Ph_8, Ph_9, Ph_10, Ph_11, Ph_12, rho] <;> ring
  --> ht : 1 < 7
  --> ⊢ Ph 0 x * Ph 1 x = ∑ T ∈ range 13, cg 0 1 T * (Ph T x * rho x ^ ((tm 0 + tm 1 - tm T) / 2))
  · rw [cg_list [(1, 2, 0)] (by decide +kernel)]; /-> ⊢ Ph 0 x * Ph 1 x = (List.map (fun a => ↑a.2.1 / 2 * (Ph a.1 x * rho x ^ a.2.2)) [(1, 2, 0)]).sum -/ simp [Ph_0, Ph_1, Ph_2, Ph_3, Ph_4, Ph_5, Ph_6, Ph_7, Ph_8, Ph_9, Ph_10, Ph_11, Ph_12, rho] <;> ring
  --> ht : 2 < 7
  --> ⊢ Ph 0 x * Ph 2 x = ∑ T ∈ range 13, cg 0 2 T * (Ph T x * rho x ^ ((tm 0 + tm 2 - tm T) / 2))
  · rw [cg_list [(2, 2, 0)] (by decide +kernel)]; /-> ⊢ Ph 0 x * Ph 2 x = (List.map (fun a => ↑a.2.1 / 2 * (Ph a.1 x * rho x ^ a.2.2)) [(2, 2, 0)]).sum -/ simp [Ph_0, Ph_1, Ph_2, Ph_3, Ph_4, Ph_5, Ph_6, Ph_7, Ph_8, Ph_9, Ph_10, Ph_11, Ph_12, rho] <;> ring
  --> ht : 3 < 7
  --> ⊢ Ph 0 x * Ph 3 x = ∑ T ∈ range 13, cg 0 3 T * (Ph T x * rho x ^ ((tm 0 + tm 3 - tm T) / 2))
  · rw [cg_list [(3, 2, 0)] (by decide +kernel)]; /-> ⊢ Ph 0 x * Ph 3 x = (List.map (fun a => ↑a.2.1 / 2 * (Ph a.1 x * rho x ^ a.2.2)) [(3, 2, 0)]).sum -/ simp [Ph_0, Ph_1, Ph_2, Ph_3, Ph_4, Ph_5, Ph_6, Ph_7, Ph_8, Ph_9, Ph_10, Ph_11, Ph_12, rho] <;> ring
  --> ht : 4 < 7
  --> ⊢ Ph 0 x * Ph 4 x = ∑ T ∈ range 13, cg 0 4 T * (Ph T x * rho x ^ ((tm 0 + tm 4 - tm T) / 2))
  · rw [cg_list [(4, 2, 0)] (by decide +kernel)]; /-> ⊢ Ph 0 x * Ph 4 x = (List.map (fun a => ↑a.2.1 / 2 * (Ph a.1 x * rho x ^ a.2.2)) [(4, 2, 0)]).sum -/ simp [Ph_0, Ph_1, Ph_2, Ph_3, Ph_4, Ph_5, Ph_6, Ph_7, Ph_8, Ph_9, Ph_10, Ph_11, Ph_12, rho] <;> ring
  --> ht : 5 < 7
  --> ⊢ Ph 0 x * Ph 5 x = ∑ T ∈ range 13, cg 0 5 T * (Ph T x * rho x ^ ((tm 0 + tm 5 - tm T) / 2))
  · rw [cg_list [(5, 2, 0)] (by decide +kernel)]; /-> ⊢ Ph 0 x * Ph 5 x = (List.map (fun a => ↑a.2.1 / 2 * (Ph a.1 x * rho x ^ a.2.2)) [(5, 2, 0)]).sum -/ simp [Ph_0, Ph_1, Ph_2, Ph_3, Ph_4, Ph_5, Ph_6, Ph_7, Ph_8, Ph_9, Ph_10, Ph_11, Ph_12, rho] <;> ring
  --> ht : 6 < 7
  --> ⊢ Ph 0 x * Ph 6 x = ∑ T ∈ range 13, cg 0 6 T * (Ph T x * rho x ^ ((tm 0 + tm 6 - tm T) / 2))
  · rw [cg_list [(6, 2, 0)] (by decide +kernel)]; /-> ⊢ Ph 0 x * Ph 6 x = (List.map (fun a => ↑a.2.1 / 2 * (Ph a.1 x * rho x ^ a.2.2)) [(6, 2, 0)]).sum -/ simp [Ph_0, Ph_1, Ph_2, Ph_3, Ph_4, Ph_5, Ph_6, Ph_7, Ph_8, Ph_9, Ph_10, Ph_11, Ph_12, rho] <;> ring
theorem PhM1 : PhM 1 := by
  intro t ht x
  --> t : ℕ;  ht : t < 7;  x : Space
  --> ⊢ Ph 1 x * Ph t x = ∑ T ∈ range 13, cg 1 t T * (Ph T x * rho x ^ ((tm 1 + tm t - tm T) / 2))
  interval_cases t
  --> ht : 0 < 7
  --> ⊢ Ph 1 x * Ph 0 x = ∑ T ∈ range 13, cg 1 0 T * (Ph T x * rho x ^ ((tm 1 + tm 0 - tm T) / 2))
  · rw [cg_list [(1, 2, 0)] (by decide +kernel)]; /-> ⊢ Ph 1 x * Ph 0 x = (List.map (fun a => ↑a.2.1 / 2 * (Ph a.1 x * rho x ^ a.2.2)) [(1, 2, 0)]).sum -/ simp [Ph_0, Ph_1, Ph_2, Ph_3, Ph_4, Ph_5, Ph_6, Ph_7, Ph_8, Ph_9, Ph_10, Ph_11, Ph_12, rho] <;> ring
  --> ht : 1 < 7
  --> ⊢ Ph 1 x * Ph 1 x = ∑ T ∈ range 13, cg 1 1 T * (Ph T x * rho x ^ ((tm 1 + tm 1 - tm T) / 2))
  · rw [cg_list [(0, 1, 1), (3, 1, 0)] (by decide +kernel)]; /-> ⊢ Ph 1 x * Ph 1 x = (List.map (fun a => ↑a.2.1 / 2 * (Ph a.1 x * rho x ^ a.2.2)) [(0, 1, 1), (3, 1, 0)]).sum -/ simp [Ph_0, Ph_1, Ph_2, Ph_3, Ph_4, Ph_5, Ph_6, Ph_7, Ph_8, Ph_9, Ph_10, Ph_11, Ph_12, rho] <;> ring
  --> ht : 2 < 7
  --> ⊢ Ph 1 x * Ph 2 x = ∑ T ∈ range 13, cg 1 2 T * (Ph T x * rho x ^ ((tm 1 + tm 2 - tm T) / 2))
  · rw [cg_list [(4, 1, 0)] (by decide +kernel)]; /-> ⊢ Ph 1 x * Ph 2 x = (List.map (fun a => ↑a.2.1 / 2 * (Ph a.1 x * rho x ^ a.2.2)) [(4, 1, 0)]).sum -/ simp [Ph_0, Ph_1, Ph_2, Ph_3, Ph_4, Ph_5, Ph_6, Ph_7, Ph_8, Ph_9, Ph_10, Ph_11, Ph_12, rho] <;> ring
  --> ht : 3 < 7
  --> ⊢ Ph 1 x * Ph 3 x = ∑ T ∈ range 13, cg 1 3 T * (Ph T x * rho x ^ ((tm 1 + tm 3 - tm T) / 2))
  · rw [cg_list [(1, 1, 1), (5, 1, 0)] (by decide +kernel)]; /-> ⊢ Ph 1 x * Ph 3 x = (List.map (fun a => ↑a.2.1 / 2 * (Ph a.1 x * rho x ^ a.2.2)) [(1, 1, 1), (5, 1, 0)]).sum -/ simp [Ph_0, Ph_1, Ph_2, Ph_3, Ph_4, Ph_5, Ph_6, Ph_7, Ph_8, Ph_9, Ph_10, Ph_11, Ph_12, rho] <;> ring
  --> ht : 4 < 7
  --> ⊢ Ph 1 x * Ph 4 x = ∑ T ∈ range 13, cg 1 4 T * (Ph T x * rho x ^ ((tm 1 + tm 4 - tm T) / 2))
  · rw [cg_list [(2, 1, 1), (6, 1, 0)] (by decide +kernel)]; /-> ⊢ Ph 1 x * Ph 4 x = (List.map (fun a => ↑a.2.1 / 2 * (Ph a.1 x * rho x ^ a.2.2)) [(2, 1, 1), (6, 1, 0)]).sum -/ simp [Ph_0, Ph_1, Ph_2, Ph_3, Ph_4, Ph_5, Ph_6, Ph_7, Ph_8, Ph_9, Ph_10, Ph_11, Ph_12, rho] <;> ring
  --> ht : 5 < 7
  --> ⊢ Ph 1 x * Ph 5 x = ∑ T ∈ range 13, cg 1 5 T * (Ph T x * rho x ^ ((tm 1 + tm 5 - tm T) / 2))
  · rw [cg_list [(3, 1, 1), (7, 1, 0)] (by decide +kernel)]; /-> ⊢ Ph 1 x * Ph 5 x = (List.map (fun a => ↑a.2.1 / 2 * (Ph a.1 x * rho x ^ a.2.2)) [(3, 1, 1), (7, 1, 0)]).sum -/ simp [Ph_0, Ph_1, Ph_2, Ph_3, Ph_4, Ph_5, Ph_6, Ph_7, Ph_8, Ph_9, Ph_10, Ph_11, Ph_12, rho] <;> ring
  --> ht : 6 < 7
  --> ⊢ Ph 1 x * Ph 6 x = ∑ T ∈ range 13, cg 1 6 T * (Ph T x * rho x ^ ((tm 1 + tm 6 - tm T) / 2))
  · rw [cg_list [(4, 1, 1), (8, 1, 0)] (by decide +kernel)]; /-> ⊢ Ph 1 x * Ph 6 x = (List.map (fun a => ↑a.2.1 / 2 * (Ph a.1 x * rho x ^ a.2.2)) [(4, 1, 1), (8, 1, 0)]).sum -/ simp [Ph_0, Ph_1, Ph_2, Ph_3, Ph_4, Ph_5, Ph_6, Ph_7, Ph_8, Ph_9, Ph_10, Ph_11, Ph_12, rho] <;> ring
theorem PhM2 : PhM 2 := by
  intro t ht x
  --> t : ℕ;  ht : t < 7;  x : Space
  --> ⊢ Ph 2 x * Ph t x = ∑ T ∈ range 13, cg 2 t T * (Ph T x * rho x ^ ((tm 2 + tm t - tm T) / 2))
  interval_cases t
  --> ht : 0 < 7
  --> ⊢ Ph 2 x * Ph 0 x = ∑ T ∈ range 13, cg 2 0 T * (Ph T x * rho x ^ ((tm 2 + tm 0 - tm T) / 2))
  · rw [cg_list [(2, 2, 0)] (by decide +kernel)]; /-> ⊢ Ph 2 x * Ph 0 x = (List.map (fun a => ↑a.2.1 / 2 * (Ph a.1 x * rho x ^ a.2.2)) [(2, 2, 0)]).sum -/ simp [Ph_0, Ph_1, Ph_2, Ph_3, Ph_4, Ph_5, Ph_6, Ph_7, Ph_8, Ph_9, Ph_10, Ph_11, Ph_12, rho] <;> ring
  --> ht : 1 < 7
  --> ⊢ Ph 2 x * Ph 1 x = ∑ T ∈ range 13, cg 2 1 T * (Ph T x * rho x ^ ((tm 2 + tm 1 - tm T) / 2))
  · rw [cg_list [(4, 1, 0)] (by decide +kernel)]; /-> ⊢ Ph 2 x * Ph 1 x = (List.map (fun a => ↑a.2.1 / 2 * (Ph a.1 x * rho x ^ a.2.2)) [(4, 1, 0)]).sum -/ simp [Ph_0, Ph_1, Ph_2, Ph_3, Ph_4, Ph_5, Ph_6, Ph_7, Ph_8, Ph_9, Ph_10, Ph_11, Ph_12, rho] <;> ring
  --> ht : 2 < 7
  --> ⊢ Ph 2 x * Ph 2 x = ∑ T ∈ range 13, cg 2 2 T * (Ph T x * rho x ^ ((tm 2 + tm 2 - tm T) / 2))
  · rw [cg_list [(0, 1, 1), (3, -1, 0)] (by decide +kernel)]; /-> ⊢ Ph 2 x * Ph 2 x = (List.map (fun a => ↑a.2.1 / 2 * (Ph a.1 x * rho x ^ a.2.2)) [(0, 1, 1), (3, -1, 0)]).sum -/ simp [Ph_0, Ph_1, Ph_2, Ph_3, Ph_4, Ph_5, Ph_6, Ph_7, Ph_8, Ph_9, Ph_10, Ph_11, Ph_12, rho] <;> ring
  --> ht : 3 < 7
  --> ⊢ Ph 2 x * Ph 3 x = ∑ T ∈ range 13, cg 2 3 T * (Ph T x * rho x ^ ((tm 2 + tm 3 - tm T) / 2))
  · rw [cg_list [(2, -1, 1), (6, 1, 0)] (by decide +kernel)]; /-> ⊢ Ph 2 x * Ph 3 x = (List.map (fun a => ↑a.2.1 / 2 * (Ph a.1 x * rho x ^ a.2.2)) [(2, -1, 1), (6, 1, 0)]).sum -/ simp [Ph_0, Ph_1, Ph_2, Ph_3, Ph_4, Ph_5, Ph_6, Ph_7, Ph_8, Ph_9, Ph_10, Ph_11, Ph_12, rho] <;> ring
  --> ht : 4 < 7
  --> ⊢ Ph 2 x * Ph 4 x = ∑ T ∈ range 13, cg 2 4 T * (Ph T x * rho x ^ ((tm 2 + tm 4 - tm T) / 2))
  · rw [cg_list [(1, 1, 1), (5, -1, 0)] (by decide +kernel)]; /-> ⊢ Ph 2 x * Ph 4 x = (List.map (fun a => ↑a.2.1 / 2 * (Ph a.1 x * rho x ^ a.2.2)) [(1, 1, 1), (5, -1, 0)]).sum -/ simp [Ph_0, Ph_1, Ph_2, Ph_3, Ph_4, Ph_5, Ph_6, Ph_7, Ph_8, Ph_9, Ph_10, Ph_11, Ph_12, rho] <;> ring
  --> ht : 5 < 7
  --> ⊢ Ph 2 x * Ph 5 x = ∑ T ∈ range 13, cg 2 5 T * (Ph T x * rho x ^ ((tm 2 + tm 5 - tm T) / 2))
  · rw [cg_list [(4, -1, 1), (8, 1, 0)] (by decide +kernel)]; /-> ⊢ Ph 2 x * Ph 5 x = (List.map (fun a => ↑a.2.1 / 2 * (Ph a.1 x * rho x ^ a.2.2)) [(4, -1, 1), (8, 1, 0)]).sum -/ simp [Ph_0, Ph_1, Ph_2, Ph_3, Ph_4, Ph_5, Ph_6, Ph_7, Ph_8, Ph_9, Ph_10, Ph_11, Ph_12, rho] <;> ring
  --> ht : 6 < 7
  --> ⊢ Ph 2 x * Ph 6 x = ∑ T ∈ range 13, cg 2 6 T * (Ph T x * rho x ^ ((tm 2 + tm 6 - tm T) / 2))
  · rw [cg_list [(3, 1, 1), (7, -1, 0)] (by decide +kernel)]; /-> ⊢ Ph 2 x * Ph 6 x = (List.map (fun a => ↑a.2.1 / 2 * (Ph a.1 x * rho x ^ a.2.2)) [(3, 1, 1), (7, -1, 0)]).sum -/ simp [Ph_0, Ph_1, Ph_2, Ph_3, Ph_4, Ph_5, Ph_6, Ph_7, Ph_8, Ph_9, Ph_10, Ph_11, Ph_12, rho] <;> ring
theorem PhM3 : PhM 3 := …  -- left out, as it's much like another proof
theorem PhM4 : PhM 4 := …  -- left out, as it's much like another proof
theorem PhM5 : PhM 5 := …  -- left out, as it's much like another proof
theorem PhM6 : PhM 6 := …  -- left out, as it's much like another proof
theorem Ph_mul {s : ℕ} (h : s < 7) : PhM s := by
  interval_cases s
  --> h : 0 < 7  ⊢ PhM 0
  exacts [PhM0, PhM1, PhM2, PhM3, PhM4, PhM5, PhM6]
theorem cg_zero {s t T : ℕ} (h : ¬adm (tm T) (tm s) (tm t) = 1) : cg s t T = 0 := by
  have : ¬(tm T = tm s + tm t ∨ tm T = tm s - tm t + (tm t - tm s)) := fun e => h (if_pos e)
  rw [not_or] at this
  --> this : ¬tm T = tm s + tm t ∧ ¬tm T = tm s - tm t + (tm t - tm s)
  simp [cg, cgp, cgm, this.1, this.2]
def c0 : ℕ → ℤ
  | 0 => 1
  | 1 => 0
  | t + 2 => (t + 1) * c0 t
theorem c0_odd : ∀ t, t % 2 = 1 → c0 t = 0 := by
  intro t
  --> t : ℕ
  induction t using Nat.twoStepInduction with
  --> ⊢ 0 % 2 = 1 → c0 0 = 0
  | zero => simp
  --> ⊢ 1 % 2 = 1 → c0 1 = 0
  | one => simp [c0]
  --> a : t % 2 = 1 → c0 t = 0;  a✝ : (t + 1) % 2 = 1 → c0 (t + 1) = 0  ⊢ (t + 2) % 2 = 1 → c0 (t + 2) = 0
  | more t a _ => intro h; /-> h : (t + 2) % 2 = 1 -/ simp [c0, a (by omega)]
theorem coef00 (x : ℝ) : qm_gauss_coefficient 0 0 x = 1 := by rw [qm_gauss_coefficient]; simp
theorem coef0 (t n : ℕ) : qm_gauss_coefficient t n 0 = if t / 2 = n then (c0 t : ℝ) else 0 := by
  induction n generalizing t with
  --> ⊢ qm_gauss_coefficient t 0 0 = if t / 2 = 0 then ↑(c0 t) else 0
  | zero => rcases t with _ | _ | t <;> simp (disch := omega) [coef00, coefficient_eq_zero, c0]
  | succ n ih =>
    --> ih : ∀ (t : ℕ), qm_gauss_coefficient t n 0 = if t / 2 = n then ↑(c0 t) else 0
    --> ⊢ qm_gauss_coefficient t (n + 1) 0 = if t / 2 = n + 1 then ↑(c0 t) else 0
    rcases t with _ | _ | t
    --> ⊢ qm_gauss_coefficient 0 (n + 1) 0 = if 0 / 2 = n + 1 then ↑(c0 0) else 0
    · simp [coefficient_eq_zero]
    --> ⊢ qm_gauss_coefficient (0 + 1) (n + 1) 0 = if (0 + 1) / 2 = n + 1 then ↑(c0 (0 + 1)) else 0
    · simp [coefficient_succ]
    --> ⊢ qm_gauss_coefficient (t + 1 + 1) (n + 1) 0 = if (t + 1 + 1) / 2 = n + 1 then ↑(c0 (t + 1 + 1)) else 0
    · rw [coefficient_succ, ih, ih, show (t + 1 + 1) / 2 = t / 2 + 1 by omega]; /-> ⊢ ((0 * if (t + 1) / 2 = n then ↑(c0 (t + 1)) else 0) + ↑(t + 1) * if (t + 1 - 1) / 2 = n then ↑(c0 (t + 1 - 1)) else 0) = if t / 2 + 1 = n + 1 then ↑(c0 (t + 1 + 1)) else 0 -/ simp [c0]
theorem sum_coef0 (t : ℕ) (F : ℕ → ℝ) : ∑ n ∈ range (t + 1), qm_gauss_coefficient t n 0 * F n = c0 t * F (t / 2) := by
  simp only [coef0, ite_mul, zero_mul, sum_ite_eq, mem_range]; /-> ⊢ (if t / 2 < t + 1 then ↑(c0 t) * F (t / 2) else 0) = ↑(c0 t) * F (t / 2) -/ rw [if_pos (by omega)]
theorem coef_pow (v k : ℕ) (X : ℝ) : qm_gauss_coefficient v k X = gcf v k * X ^ (2 * k - v) := …  -- left out, as it's proved elsewhere
def RR (F : ℕ → ℝ) (v : ℕ) (X : ℝ) (n : ℕ) : ℝ := ∑ k ∈ range (v + 1), qm_gauss_coefficient v k X * F (n + k)
theorem RR_eq (F : ℕ → ℝ) (v : ℕ) (X : ℝ) (n : ℕ) : RR F v X n = ∑ k ∈ range (v + 1), if 2 * k < v then 0 else gcf v k * X ^ (2 * k - v) * F (n + k) := by
  refine scongr fun k _ => ?_
  --> k : ℕ;  x✝ : k < v + 1
  --> ⊢ qm_gauss_coefficient v k X * F (n + k) = if 2 * k < v then 0 else gcf v k * X ^ (2 * k - v) * F (n + k)
  split_ifs with h
  --> h : 2 * k < v  ⊢ qm_gauss_coefficient v k X * F (n + k) = 0
  · simp [coefficient_eq_zero (.inr h)]
  --> h : ¬2 * k < v  ⊢ qm_gauss_coefficient v k X * F (n + k) = gcf v k * X ^ (2 * k - v) * F (n + k)
  · rw [coef_pow]
def AX (F : ℕ → ℝ) (l : Fin 3 → ℕ) (X : ℝ) : ℝ := c0 (l 0) * c0 (l 1) * RR F (l 2) X (l 0 / 2 + l 1 / 2)
theorem AX_mul (c : ℝ) (F : ℕ → ℝ) (l : Fin 3 → ℕ) (X : ℝ) : c * AX F l X = AX (fun n => c * F n) l X := by
  simp only [AX, RR, mul_sum]; /-> ⊢ ∑ i ∈ range (l 2 + 1), c * (↑(c0 (l 0)) * ↑(c0 (l 1)) * (qm_gauss_coefficient (l 2) i X * F (l 0 / 2 + l 1 / 2 + i))) = ∑ i ∈ range (l 2 + 1), ↑(c0 (l 0)) * ↑(c0 (l 1)) * (qm_gauss_coefficient (l 2) i X * (c * F (l 0 / 2 + l 1 / 2 + i))) -/ exact scongr fun _ _ => by ring
theorem AX_sum (N : ℕ) (F : ℕ → ℕ → ℝ) (l : Fin 3 → ℕ) (X : ℝ) : ∑ k ∈ range N, AX (F k) l X = AX (fun n => ∑ k ∈ range N, F k n) l X := by
  simp only [AX, RR, mul_sum]; /-> ⊢ ∑ k ∈ range N, ∑ i ∈ range (l 2 + 1), ↑(c0 (l 0)) * ↑(c0 (l 1)) * (qm_gauss_coefficient (l 2) i X * F k (l 0 / 2 + l 1 / 2 + i)) = ∑ x ∈ range (l 2 + 1), ∑ i ∈ range N, ↑(c0 (l 0)) * ↑(c0 (l 1)) * (qm_gauss_coefficient (l 2) x X * F i (l 0 / 2 + l 1 / 2 + x)) -/ exact sum_comm
theorem hG_axis (p : ℝ) (l : Fin 3 → ℕ) (X : ℝ) : hermiteGauss p l (zv X) = AX (fun n => (-2 * p) ^ n * exp (-p * X ^ 2)) l X := by
  simp only [hermiteGauss_eq_prod, Fin.prod_univ_three, zv0, zv1, zv2, D_eq_sum (Nat.lt_add_one _), sum_coef0, AX, RR]
  --> ⊢ ↑(c0 (l 0)) * ((-2 * p) ^ (l 0 / 2) * rexp (-p * 0 ^ 2)) * (↑(c0 (l 1)) * ((-2 * p) ^ (l 1 / 2) * rexp (-p * 0 ^ 2))) * ∑ n ∈ range (l 2 + 1), qm_gauss_coefficient (l 2) n X * ((-2 * p) ^ n * rexp (-p * X ^ 2)) = ↑(c0 (l 0)) * ↑(c0 (l 1)) * ∑ x ∈ range (l 2 + 1), qm_gauss_coefficient (l 2) x X * ((-2 * p) ^ (l 0 / 2 + l 1 / 2 + x) * rexp (-p * X ^ 2))
  simp only [mul_sum]; /-> ⊢ ∑ i ∈ range (l 2 + 1), … * (qm_gauss_coefficient (l 2) i X * ((-2 * p) ^ i * rexp (-p * X ^ 2))) = ∑ i ∈ range (l 2 + 1), ↑(c0 (l 0)) * ↑(c0 (l 1)) * (qm_gauss_coefficient (l 2) i X * ((-2 * p) ^ (l 0 / 2 + l 1 / 2 + i) * rexp (-p * X ^ 2))) -/ exact scongr fun _ _ => by simp only [pow_add]; simp; /-> x✝¹ : ℕ;  x✝ : x✝¹ < l 2 + 1  ⊢ ↑(c0 (l 0)) * (-(2 * p)) ^ (l 0 / 2) * (↑(c0 (l 1)) * (-(2 * p)) ^ (l 1 / 2)) * (qm_gauss_coefficient (l 2) x✝¹ X * ((-(2 * p)) ^ x✝¹ * rexp (-(p * X ^ 2)))) = ↑(c0 (l 0)) * ↑(c0 (l 1)) * (qm_gauss_coefficient (l 2) x✝¹ X * ((-(2 * p)) ^ (l 0 / 2) * (-(2 * p)) ^ (l 1 / 2) * (-(2 * p)) ^ x✝¹ * rexp (-(p * X ^ 2)))) -/ ring
theorem hC_axis (p : ℝ) (l : Fin 3 → ℕ) (X : ℝ) : hermiteCoulomb 0 p l (zv X) = AX (fun n => (-2 * p) ^ n * boys n (p * X ^ 2)) l X := by
  simp only [hermiteCoulomb_eq_sum, zv0, zv1, zv2, sum_coef0, AX, RR]; /-> ⊢ ↑(c0 (l 0)) * (↑(c0 (l 1)) * ∑ k ∈ range (l 2 + 1), qm_gauss_coefficient (l 2) k X * ((-2 * p) ^ (0 + l 0 / 2 + l 1 / 2 + k) * boys (0 + l 0 / 2 + l 1 / 2 + k) (p * (0 ^ 2 + 0 ^ 2 + X ^ 2)))) = ↑(c0 (l 0)) * ↑(c0 (l 1)) * ∑ x ∈ range (l 2 + 1), qm_gauss_coefficient (l 2) x X * ((-2 * p) ^ (l 0 / 2 + l 1 / 2 + x) * boys (l 0 / 2 + l 1 / 2 + x) (p * X ^ 2)) -/ simp [mul_assoc]
theorem Pc_orth : ∀ T < 13, ∀ j < 4, tm T + 2 * j ≤ 6 → ∀ U < 13, ∀ k < 4, tm U + 2 * k ≤ 6 →
    ∑ a ∈ range (tm T + 2 * j + 1), ∑ b ∈ range (tm U + 2 * k + 1), Pc T j a * Pc U k b * (c0 (a + b) * c0 (tm T + 2 * j - a + (tm U + 2 * k - b))) = if T = U then (twz (tm T) (j + k) : ℤ) else 0 := by
  have : (List.range 13).all (fun T => (List.range 4).all fun j => (List.range 13).all fun U => (List.range 4).all fun k => decide (tm T + 2 * j ≤ 6 → tm U + 2 * k ≤ 6 →
    ∑ a ∈ range (tm T + 2 * j + 1), ∑ b ∈ range (tm U + 2 * k + 1), Pc T j a * Pc U k b * (c0 (a + b) * c0 (tm T + 2 * j - a + (tm U + 2 * k - b))) = if T = U then (twz (tm T) (j + k) : ℤ) else 0)) = true := by decide +kernel
  simp only [decide_eq_true_eq, List.all_eq_true, List.mem_range] at this
  --> this : ∀ x < 13, ∀ x_1 < 4, ∀ x_2 < 13, ∀ x_3 < 4, tm x + 2 * x_1 ≤ 6 → tm x_2 + 2 * x_3 ≤ 6 → ∑ a ∈ range (tm x + 2 * x_1 + 1), ∑ b ∈ range (tm x_2 + 2 * x_3 + 1), Pc x x_1 a * Pc x_2 x_3 b * (c0 (a + b) * c0 (tm x + 2 * x_1 - a + (tm x_2 + 2 * x_3 - b))) = if x = x_2 then ↑(twz (tm x) (x_1 + x_3)) else 0
  exact fun T a j b c U d k e f => this T a j b U d k e c f
theorem AX_orth {T j U k : ℕ} (h : tm T + 2 * j ≤ 6) (g : tm U + 2 * k ≤ 6) (F : ℕ → ℝ) (v w : ℕ) (X : ℝ) :
    ∑ a ∈ range (tm T + 2 * j + 1), ∑ b ∈ range (tm U + 2 * k + 1), Pc T j a * Pc U k b * AX F (![a, tm T + 2 * j - a, v] + ![b, tm U + 2 * k - b, w]) X =
      kd T U * (twz (tm T) (j + k) * RR F (v + w) X (tm T + j + k)) := by
  have := congrArg (fun z : ℤ => z * RR F (v + w) X ((tm T + tm U) / 2 + j + k)) (Pc_orth T (by unfold tm at h; omega) j (by omega) h U (by unfold tm at g; omega) k (by omega) g)
  --> this : ↑(∑ a ∈ range (tm T + 2 * j + 1), ∑ b ∈ range (tm U + 2 * k + 1), Pc T j a * Pc U k b * (c0 (a + b) * c0 (tm T + 2 * j - a + (tm U + 2 * k - b)))) * RR F (v + w) X ((tm T + tm U) / 2 + j + k) = ↑(if T = U then ↑(twz (tm T) (j + k)) else 0) * RR F (v + w) X ((tm T + tm U) / 2 + j + k)
  simp only [Int.cast_sum, Int.cast_mul, sum_mul] at this
  --> this : ∑ x ∈ range (tm T + 2 * j + 1), ∑ i ∈ range (tm U + 2 * k + 1), ↑(Pc T j x) * ↑(Pc U k i) * (↑(c0 (x + i)) * ↑(c0 (tm T + 2 * j - x + (tm U + 2 * k - i)))) * … = …
  refine .trans (scongr fun a ha => scongr fun b hb => ?_) (this.trans ?_)
  --> a : ℕ;  ha : a < tm T + 2 * j + 1;  b : ℕ;  hb : b < tm U + 2 * k + 1
  --> ⊢ … = ↑(Pc T j a) * ↑(Pc U k b) * (↑(c0 (a + b)) * ↑(c0 (tm T + 2 * j - a + (tm U + 2 * k - b)))) * RR F (v + w) X ((tm T + tm U) / 2 + j + k)
  · show _ * (c0 (a + b) * c0 (tm T + 2 * j - a + (tm U + 2 * k - b)) * RR F (v + w) X ((a + b) / 2 + (tm T + 2 * j - a + (tm U + 2 * k - b)) / 2)) = _
    --> ⊢ ↑(Pc T j a) * ↑(Pc U k b) * (↑(c0 (a + b)) * … * RR F (v + w) X ((a + b) / 2 + (tm T + 2 * j - a + (tm U + 2 * k - b)) / 2)) = ↑(Pc T j a) * ↑(Pc U k b) * (↑(c0 (a + b)) * ↑(c0 (tm T + 2 * j - a + (tm U + 2 * k - b)))) * …
    by_cases x : (a + b) % 2 = 1
    --> x : (a + b) % 2 = 1
    · simp [c0_odd _ x]
    --> x : ¬(a + b) % 2 = 1
    by_cases y : (tm T + 2 * j - a + (tm U + 2 * k - b)) % 2 = 1
    --> y : (tm T + 2 * j - a + (tm U + 2 * k - b)) % 2 = 1
    · simp [c0_odd _ y]
    --> y : ¬(tm T + 2 * j - a + (tm U + 2 * k - b)) % 2 = 1
    rw [← mul_assoc]; congr 2; /-> ⊢ (a + b) / 2 + (tm T + 2 * j - a + (tm U + 2 * k - b)) / 2 = (tm T + tm U) / 2 + j + k -/ omega
  --> ⊢ ↑(if T = U then ↑(twz (tm T) (j + k)) else 0) * RR F (v + w) X ((tm T + tm U) / 2 + j + k) = …
  · by_cases e : T = U
    --> e : T = U
    · subst e; simp [show (tm T + tm T) / 2 = tm T by omega]
    --> e : ¬T = U
    · simp [e, kd_ne e]
end BN
end
end

-- Module Eri
def Eri.Facts : Prop :=
  (∀ «r» : ℕ, «r» < (Numerics.«nden») → (((Numerics.«dlv» «r») ≠ (0 : ℕ)) ∨ ((((Numerics.«dM» «r») + ((2 : ℕ) * (Numerics.«dm1» «r»))) ≤ (6 : ℕ)) ∧ ((Numerics.«xS» (Numerics.«di1» «r»)) = (Numerics.«dS» «r»))))) ∧
  (∀ «r» : ℕ, «r» < (Numerics.«nden») → (((Numerics.«dlv» … (the rest restates the numerics in Lean)
section
noncomputable section
namespace BN
open Real Finset QM Numerics
open MeasureTheory QM.HermiteGaussian
def pmul : TF →ₗ[ℝ] TF →ₗ[ℝ] TF where
  toFun f := mulT f.f f.t.tempered
  map_add' f g := by ext; /-> x✝ : Space  ⊢ ((mulT (f + g).f ⋯) x✝¹).f x✝ = ((mulT f.f ⋯ + mulT g.f ⋯) x✝¹).f x✝ -/ simp [add_mul]
  map_smul' c f := by ext; /-> x✝ : Space  ⊢ ((mulT (c • f).f ⋯) x✝¹).f x✝ = (((RingHom.id ℝ) c • mulT f.f ⋯) x✝¹).f x✝ -/ simp [mul_assoc]
@[simp] theorem pmul_f (f g : TF) : (pmul f g).f = fun x => f.f x * g.f x := rfl
def up (t : ℕ) : TF →ₗ[ℝ] TF := mulT (Ph t) (tempered_Ph t)
def redP (m e l : ℕ) : TF := .mk (fun x => (ynorm l m * ∑ i ∈ range ((l - m) / 2 + 1), Lc m (l - m) i * (rho x ^ i * (x 2 - xz e) ^ (l - m - 2 * i))) * ga (xa e) (xz e) x)
  (tmul (by fun_prop) (trial_ga (xa_pos e) _))
def redR (m k : ℕ) : TF := ∑ i ∈ range (rcnt k), rcf k i • redP m (rex k i) (rl k)
def red (m i : ℕ) : TF := if i < 1024 then redP m (i % 256) (i / 256) else if i < 2048 then redR m (i - 1024) else
  ∑ a ∈ range (sn (i / 64 - 32) m), Cf (i / 64 - 32) m (i % 64) a • redR m (sr (i / 64 - 32) a)
def orb (t i : ℕ) : TF := up t (red (tm t) i)
theorem up_P (t e l : ℕ) : up t (redP (tm t) e l) = prim t e l := by
  ext x; simp only [prim_f, SH_eq, leg_eq, up, mulT_f, redP, TF.mk_f]; /-> x : Space  ⊢ Ph t x * ((ynorm l (tm t) * ∑ x_1 ∈ range ((l - tm t) / 2 + 1), Lc (tm t) (l - tm t) x_1 * (rho x ^ x_1 * (x.ofLp 2 - xz e) ^ (l - tm t - 2 * x_1))) * ga (xa e) (xz e) x) = (ynorm l (tm t) * Ph t x * ∑ i ∈ range ((l - tm t) / 2 + 1), Lc (tm t) (l - tm t) i * (rho x ^ i * (x.ofLp 2 - xz e) ^ (l - tm t - 2 * i))) * ga (xa e) (xz e) x -/ ring
theorem up_R (t k : ℕ) : up t (redR (tm t) k) = radF t k := by simp [redR, radF, up_P]
theorem orb_P {e : ℕ} (h : e < 256) : orb 0 e = prim 0 e 0 := by rw [orb, red, if_pos (by omega), up_P, Nat.mod_eq_of_lt h, Nat.div_eq_of_lt h]
theorem red_R {k : ℕ} (h : k < 1024) (m : ℕ) : red m (1024 + k) = redR m k := by rw [red, if_neg (by omega), if_pos (by omega), Nat.add_sub_cancel_left]
theorem orb_R {k : ℕ} (h : k < 1024) (t : ℕ) : orb t (1024 + k) = radF t k := by rw [orb, red_R h, up_R]
theorem orb_M {j : ℕ} (h : j < 64) (b t : ℕ) : orb t (mc b j) = mo b t j := by
  rw [orb, red, mc, if_neg (by omega), if_neg (by omega), show (2048 + 64 * b + j) / 64 - 32 = b by omega, show (2048 + 64 * b + j) % 64 = j by omega]
  --> ⊢ (up t) (∑ a ∈ range (sn b (tm t)), Cf b (tm t) j a • redR (tm t) (sr b a)) = mo b t j
  simp [mo, up_R]
theorem red_exp (o m i : ℕ) : red m i = ∑ s ∈ range (fn o m i), fc o m i s • red m (fi o i s) := by
  have : fkind o i = 0 ∨ fkind o i = 1 ∧ ¬i < 1024 ∧ i < 2048 ∧ rl (i - 1024) < 4 ∨ fkind o i = 2 ∧ 2048 ≤ i := by unfold fkind; /-> ⊢ (if o = 0 ∨ i < 1024 then 0 else if 2048 ≤ i then 2 else if rl (i - 1024) < 4 then 1 else 0) = 0 ∨ (if o = 0 ∨ i < 1024 then 0 else if 2048 ≤ i then 2 else if rl (i - 1024) < 4 then 1 else 0) = 1 ∧ … ∨ (if o = 0 ∨ i < 1024 then 0 else if 2048 ≤ i then 2 else if rl (i - 1024) < 4 then 1 else 0) = 2 ∧ 2048 ≤ i -/ split_ifs <;> omega
  rcases this with h | ⟨h, a, b, c⟩ | ⟨h, a⟩
  --> h : fkind o i = 0
  · simp [fn, fc, fi, h]
  --> h : fkind o i = 1;  a : ¬i < 1024;  b : i < 2048;  c : rl (i - 1024) < 4
  · simp only [fn, fc, fi, h, one_ne_zero, if_false, if_true]
    --> ⊢ red m i = ∑ x ∈ range (rcnt (i - 1024)), rcf (i - 1024) x • red m (256 * rl (i - 1024) + rex (i - 1024) x)
    rw [red, if_neg a, if_pos b]; refine scongr fun s _ => ?_
    --> s : ℕ;  x✝ : s < rcnt (i - 1024)
    --> ⊢ rcf (i - 1024) s • redP m (rex (i - 1024) s) (rl (i - 1024)) = rcf (i - 1024) s • red m (256 * rl (i - 1024) + rex (i - 1024) s)
    have : rex (i - 1024) s < 256 := Nat.mod_lt _ (by norm_num)
    rw [red, if_pos (by omega)]; /-> ⊢ … = rcf (i - 1024) s • redP m (… % 256) ((256 * rl (i - 1024) + rex (i - 1024) s) / 256) -/ congr 2 <;> omega
  --> h : fkind o i = 2;  a : 2048 ≤ i
  · simp only [fn, fc, fi, h, two_ne_zero, if_false, OfNat.ofNat_ne_one]
    --> ⊢ red m i = ∑ x ∈ range (sn (i / 64 - 32) m), Cf (i / 64 - 32) m (i % 64) x • red m (1024 + sr (i / 64 - 32) x)
    rw [red, if_neg (by omega), if_neg (by omega)]
    --> ⊢ ∑ a ∈ range (sn (i / 64 - 32) m), Cf (i / 64 - 32) m (i % 64) a • redR m (sr (i / 64 - 32) a) = …
    exact scongr fun s _ => by rw [red_R (k := sr _ _) (Nat.mod_lt _ (by norm_num))]

def ker (S : ℕ) : Space → ℝ := if S = 1 then fun x => 1 / ‖x‖ else fun x => gsum nu uc (kg S) (‖x‖ ^ 2)
theorem kg0 (S k : ℕ) : 0 ≤ kg S k := add_nonneg (abs_nonneg _) (by split_ifs <;> simp)
theorem weight_ker (S : ℕ) : Weight (ker S) := by
  unfold ker; split_ifs
  --> h✝ : S = 1  ⊢ Weight fun x => 1 / ‖x‖
  · exact weight_coulomb
  --> h✝ : ¬S = 1  ⊢ Weight fun x => gsum nu uc (kg S) (‖x‖ ^ 2)
  · simpa using (tempered_gsum nu uc (kg0 S) 0).weight
def II (S : ℕ) : Bil TF := mkSym (fun f g => ∫ z : Space × Space, ker S (z.1 - z.2) * (f.f z.1 * g.f z.2) ∂volume.prod volume)
  (fun f g => by
    --> ⊢ ∫ (z : Space × Space), ker S (z.1 - z.2) * (f.f z.1 * g.f z.2) ∂volume.prod volume = ∫ (z : Space × Space), ker S (z.1 - z.2) * (g.f z.1 * f.f z.2) ∂volume.prod volume
    rw [← integral_prod_swap]; congr 1; ext z; rw [mul_comm (f.f _)]; congr 1
    --> z : Space × Space  ⊢ ker S (z.swap.1 - z.swap.2) = ker S (z.1 - z.2)
    unfold ker; /-> ⊢ (if S = 1 then fun x => 1 / ‖x‖ else fun x => gsum nu uc (kg S) (‖x‖ ^ 2)) (z.swap.1 - z.swap.2) = (if S = 1 then fun x => 1 / ‖x‖ else fun x => gsum nu uc (kg S) (‖x‖ ^ 2)) (z.1 - z.2) -/ split_ifs <;> simp [norm_sub_rev])
  (fun f g h => by
    --> ⊢ ∫ (z : Space × Space), ker S (z.1 - z.2) * ((f + g).f z.1 * h.f z.2) ∂volume.prod volume = ∫ (z : Space × Space), ker S (z.1 - z.2) * (f.f z.1 * h.f z.2) ∂volume.prod volume + ∫ (z : Space × Space), ker S (z.1 - z.2) * (g.f z.1 * h.f z.2) ∂volume.prod volume
    simp only [TF.add_f, add_mul, mul_add]
    --> ⊢ ∫ (z : Space × Space), … + … ∂volume.prod volume = ∫ (z : Space × Space), ker S (z.1 - z.2) * (f.f z.1 * h.f z.2) ∂volume.prod volume + ∫ (z : Space × Space), ker S (z.1 - z.2) * (g.f z.1 * h.f z.2) ∂volume.prod volume
    exact integral_add (integrable_pair (weight_ker S) f.t.rapid h.t.rapid) (integrable_pair (weight_ker S) g.t.rapid h.t.rapid))
  (fun c f g => by simp only [← integral_const_mul, TF.smul_f]; congr 1; ext; /-> x✝ : Space × Space  ⊢ ker S (x✝.1 - x✝.2) * (c * f.f x✝.1 * g.f x✝.2) = c * (ker S (x✝.1 - x✝.2) * (f.f x✝.1 * g.f x✝.2)) -/ ring)
theorem II_def (S : ℕ) (f g : TF) : II S f g = ∫ z : Space × Space, ker S (z.1 - z.2) * (f.f z.1 * g.f z.2) ∂volume.prod volume := rfl
theorem II_eq (S : ℕ) (f g : TF) : II S f g = ∫ x, ∫ y, f.f x * g.f y * ker S (x - y) := by
  rw [II_def, integral_prod _ (integrable_pair (weight_ker S) f.t.rapid g.t.rapid)]; /-> ⊢ ∫ (x : Space) (y : Space), ker S ((x, y).1 - (x, y).2) * (f.f (x, y).1 * g.f (x, y).2) = … -/ simp only [mul_comm (ker _ _)]
theorem xp_pos (x : ℕ) : 0 < xp x := add_pos (xa_pos _) (xa_pos _)
def hT (x : ℕ) (l : Fin 3 → ℕ) : TF := .mk (fun y => hermiteGauss (xp x) l (zv (xP x) - y)) (trial_hermiteGauss (xp_pos x) (Proper.id.const_sub _))
theorem zv_sub (a b : ℝ) : zv a - zv b = zv (a - b) := by ext i; fin_cases i <;> simp [zv]
theorem QW_eq (x y k : ℕ) : QW x y k = QW0 x y k := by
  unfold QW; split_ifs with h
  --> h : QWC x y k = 1 ∧ qx (qo x + y) = x ∧ qo x + y - qo (qx (qo x + y)) = y
  --> ⊢ QWT (qo x + y) k = QW0 x y k
  · simp only [QWT, h.1, h.2.1, Nat.add_sub_cancel_left, if_true]
  --> h : ¬(QWC x y k = 1 ∧ qx (qo x + y) = x ∧ qo x + y - qo (qx (qo x + y)) = y)  ⊢ QW0 x y k = QW0 x y k
  · rfl
theorem QF_eq (x y k : ℕ) : QF x y k = QF0 x y k := by
  unfold QF; split_ifs with h
  --> h : QFC x y k = 1 ∧ qx (qo x + y) = x ∧ qo x + y - qo (qx (qo x + y)) = y
  --> ⊢ QFT (qo x + y) k = QF0 x y k
  · simp only [QFT, h.1, h.2.1, Nat.add_sub_cancel_left, if_true]
  --> h : ¬(QFC x y k = 1 ∧ qx (qo x + y) = x ∧ qo x + y - qo (qx (qo x + y)) = y)  ⊢ QF0 x y k = QF0 x y k
  · rfl
theorem II_hT (x y : ℕ) (l m : Fin 3 → ℕ) : II (xS x) (hT x l) (hT y m) = (-1) ^ (m 0 + m 1 + m 2) * AX (QF x y) (l + m) (xP x - xP y) := by
  have p := xp_pos x; have q := xp_pos y
  --> p : 0 < xp x;  q : 0 < xp y
  simp only [II_eq, hT, TF.mk_f]
  --> ⊢ ∫ (x_1 : Space) (y_1 : Space), hermiteGauss (xp x) l (zv (xP x) - x_1) * hermiteGauss (xp y) m (zv (xP y) - y_1) * ker (xS x) (x_1 - y_1) = …
  by_cases e : xS x = 1
  --> e : xS x = 1
  · simp only [e, ker, if_true, mul_one_div]
    --> ⊢ ∫ (x_1 : Space) (y_1 : Space), … / ‖x_1 - y_1‖ = …
    rw [hermiteGauss_repulsion p q, zv_sub, hC_axis, mul_left_comm, AX_mul]
    --> ⊢ (-1) ^ (m 0 + m 1 + m 2) * AX (fun n => 2 * π ^ 2 * √(π / (xp x + xp y)) / (xp x * xp y) * ((-2 * (xp x * xp y / (xp x + xp y))) ^ n * boys n (xp x * xp y / (xp x + xp y) * (xP x - xP y) ^ 2))) (l + m) (xP x - xP y) = …
    congr 2; ext n; /-> n : ℕ  ⊢ … = QF x y n -/ simp only [QF_eq, QF0, e, if_true]
  --> e : ¬xS x = 1
  have μ : 0 < xp x * xp y / (xp x + xp y) := by positivity
  have := (HasInt.lin nu uc fun k => ⟨(tmul (Tempered.gaussian (by fun_prop) (kg0 (xS x) k)) (trial_hermiteGauss μ (Proper.id.const_sub _))).integrable,
    hermiteGauss_gaussian (l := l + m) (P := zv (xP x)) (C := zv (xP y)) μ (kg0 (xS x) k)⟩).e
  --> this : ∫ (x_1 : Space), ∑ i ∈ range nu, uc i * (rexp (-kg (xS x) i * ‖x_1 - zv (xP y)‖ ^ 2) * hermiteGauss (xp x * xp y / (xp x + xp y)) (l + m) (zv (xP x) - x_1)) = ∑ i ∈ range nu, uc i * (√(π / (xp x * xp y / (xp x + xp y) + kg (xS x) i)) ^ 3 * hermiteGauss (xp x * xp y / (xp x + xp y) * kg (xS x) i / (xp x * xp y / (xp x + xp y) + kg (xS x) i)) (l + m) (zv (xP x) - zv (xP y)))
  rw [hermiteGauss_interaction p q (weight_ker _), mul_assoc]
  --> ⊢ (-1) ^ (m 0 + m 1 + m 2) * (√(π / (xp x + xp y)) ^ 3 * ∫ (x_1 : Space), ker (xS x) (x_1 - zv (xP y)) * hermiteGauss (xp x * xp y / (xp x + xp y)) (l + m) (zv (xP x) - x_1)) = …
  simp only [ker, if_neg e, gsum, sum_mul, mul_assoc (uc _)]
  --> ⊢ (-1) ^ (m 0 + m 1 + m 2) * (√(π / (xp x + xp y)) ^ 3 * ∫ (x_1 : Space), ∑ x_2 ∈ range nu, uc x_2 * (rexp (-kg (xS x) x_2 * ‖x_1 - zv (xP y)‖ ^ 2) * …)) = …
  rw [this]; congr 1
  --> ⊢ √(π / (xp x + xp y)) ^ 3 * ∑ i ∈ range nu, uc i * (√(π / (xp x * xp y / (xp x + xp y) + kg (xS x) i)) ^ 3 * hermiteGauss (xp x * xp y / (xp x + xp y) * kg (xS x) i / (xp x * xp y / (xp x + xp y) + kg (xS x) i)) (l + m) (zv (xP x) - zv (xP y))) = AX (QF x y) (l + m) (xP x - xP y)
  simp only [zv_sub, hG_axis, AX_mul, AX_sum]
  --> ⊢ AX (fun n => √(π / (xp x + xp y)) ^ 3 * ∑ k ∈ range nu, uc k * (√(π / (xp x * xp y / (xp x + xp y) + kg (xS x) k)) ^ 3 * ((-2 * (xp x * xp y / (xp x + xp y) * kg (xS x) k / (xp x * xp y / (xp x + xp y) + kg (xS x) k))) ^ n * rexp (-(xp x * xp y / (xp x + xp y) * kg (xS x) k / (xp x * xp y / (xp x + xp y) + kg (xS x) k)) * (xP x - xP y) ^ 2)))) (l + m) (xP x - xP y) = AX (QF x y) (l + m) (xP x - xP y)
  congr 1; ext n; simp only [QF_eq, QF0, if_neg e, QW_eq, QW0, mul_sum]
  --> n : ℕ  ⊢ (long)
  refine scongr fun k _ => ?_
  --> k : ℕ;  x✝ : k < nu
  --> ⊢ √(π / (xp x + xp y)) ^ 3 * (uc k * …) = √(π / (xp x + xp y)) ^ 3 * (-2 * (xp x * xp y / (xp x + xp y))) ^ n * (uc k * √(π / (xp x * xp y / (xp x + xp y) + kg (xS x) k)) ^ 3 * rexp (-(xp x * xp y / (xp x + xp y) * kg (xS x) k / (xp x * xp y / (xp x + xp y) + kg (xS x) k)) * (xP x - xP y) ^ 2) * (kg (xS x) k / (xp x * xp y / (xp x + xp y) + kg (xS x) k)) ^ n)
  generalize xp x * xp y / (xp x + xp y) = μ
  --> μ : ℝ
  --> ⊢ √(π / (xp x + xp y)) ^ 3 * (uc k * (√(π / (μ + kg (xS x) k)) ^ 3 * ((-2 * (μ * kg (xS x) k / (μ + kg (xS x) k))) ^ n * rexp (-(μ * kg (xS x) k / (μ + kg (xS x) k)) * (xP x - xP y) ^ 2)))) = √(π / (xp x + xp y)) ^ 3 * (-2 * μ) ^ n * (uc k * √(π / (μ + kg (xS x) k)) ^ 3 * rexp (-(μ * kg (xS x) k / (μ + kg (xS x) k)) * (xP x - xP y) ^ 2) * (kg (xS x) k / (μ + kg (xS x) k)) ^ n)
  simp only [mul_div_assoc, mul_pow]; /-> ⊢ √(π / (xp x + xp y)) ^ 3 * (uc k * (√(π / (μ + kg (xS x) k)) ^ 3 * ((-2) ^ n * (μ ^ n * …) * rexp (-(μ * (kg (xS x) k / (μ + kg (xS x) k))) * (xP x - xP y) ^ 2)))) = √(π / (xp x + xp y)) ^ 3 * ((-2) ^ n * μ ^ n) * (uc k * √(π / (μ + kg (xS x) k)) ^ 3 * rexp (-(μ * (kg (xS x) k / (μ + kg (xS x) k))) * (xP x - xP y) ^ 2) * (kg (xS x) k / (μ + kg (xS x) k)) ^ n) -/ ring
def CH (T j v x : ℕ) : TF := ∑ a ∈ range (tm T + 2 * j + 1), (Pc T j a : ℝ) • hT x ![a, tm T + 2 * j - a, v]
theorem CH_f (T j v x : ℕ) (y : Space) : (CH T j v x).f y = CHp T j (xp x) y * exp (-xp x * rho y) * D v (xp x) (xP x - y 2) := by
  simp only [CH, TF.sum_f, CHp, sum_mul]; refine scongr fun a _ => ?_
  --> a : ℕ;  x✝ : a < tm T + 2 * j + 1
  --> ⊢ (↑(Pc T j a) • hT x ![a, tm T + 2 * j - a, v]).f y = ↑(Pc T j a) * (qm_gauss_derivative a (xp x) (-y.ofLp 0) * qm_gauss_derivative (tm T + 2 * j - a) (xp x) (-y.ofLp 1)) * rexp (-xp x * rho y) * D v (xp x) (xP x - y.ofLp 2)
  simp [hT, hermiteGauss_eq_prod, Fin.prod_univ_three, D, rho, mul_add, exp_add]; ring
theorem II_CH {T j U k : ℕ} (h : tm T + 2 * j ≤ 6) (g : tm U + 2 * k ≤ 6) (v w x y : ℕ) : II (xS x) (CH T j v x) (CH U k w y) =
    kd T U * ((-1) ^ (tm T + w) * twz (tm T) (j + k) * RR (QF x y) (v + w) (xP x - xP y) (tm T + j + k)) := by
  have := congrArg ((-1 : ℝ) ^ (tm U + w) * ·) (AX_orth h g (QF x y) v w (xP x - xP y))
  --> this : (-1) ^ (tm U + w) * ∑ a ∈ range (tm T + 2 * j + 1), ∑ b ∈ range (tm U + 2 * k + 1), ↑(Pc T j a) * ↑(Pc U k b) * AX (QF x y) (![a, tm T + 2 * j - a, v] + ![b, tm U + 2 * k - b, w]) (xP x - xP y) = (-1) ^ (tm U + w) * (kd T U * (↑(twz (tm T) (j + k)) * RR (QF x y) (v + w) (xP x - xP y) (tm T + j + k)))
  simp only [mul_sum] at this
  --> this : ∑ x_1 ∈ range (tm T + 2 * j + 1), ∑ i ∈ range (tm U + 2 * k + 1), (-1) ^ (tm U + w) * (↑(Pc T j x_1) * ↑(Pc U k i) * AX (QF x y) (![x_1, tm T + 2 * j - x_1, v] + ![i, tm U + 2 * k - i, w]) (xP x - xP y)) = …
  rw [CH, bl]; refine .trans (scongr fun a _ => ?_) (this.trans ?_)
  --> a : ℕ;  x✝ : a < tm T + 2 * j + 1
  --> ⊢ ↑(Pc T j a) * ((II (xS x)) (hT x ![a, tm T + 2 * j - a, v])) (CH U k w y) = ∑ i ∈ range (tm U + 2 * k + 1), (-1) ^ (tm U + w) * (↑(Pc T j a) * ↑(Pc U k i) * AX (QF x y) (![a, tm T + 2 * j - a, v] + ![i, tm U + 2 * k - i, w]) (xP x - xP y))
  · rw [CH, br, mul_sum]; refine scongr fun b hb => ?_
    --> b : ℕ;  hb : b < tm U + 2 * k + 1
    --> ⊢ ↑(Pc T j a) * (↑(Pc U k b) * … (hT y ![b, tm U + 2 * k - b, w])) = (-1) ^ (tm U + w) * (↑(Pc T j a) * ↑(Pc U k b) * AX (QF x y) (![a, tm T + 2 * j - a, v] + ![b, tm U + 2 * k - b, w]) (xP x - xP y))
    rw [II_hT]; show _ * (_ * (_ ^ (b + (tm U + 2 * k - b) + w) * _)) = _
    --> ⊢ ↑(Pc T j a) * (↑(Pc U k b) * ((-1) ^ (b + (tm U + 2 * k - b) + w) * …)) = (-1) ^ (tm U + w) * (↑(Pc T j a) * ↑(Pc U k b) * AX (QF x y) (![a, tm T + 2 * j - a, v] + ![b, tm U + 2 * k - b, w]) (xP x - xP y))
    rw [show b + (tm U + 2 * k - b) + w = tm U + w + 2 * k by omega, pow_add, pow_mul, neg_one_sq, one_pow]; /-> ⊢ ↑(Pc T j a) * (↑(Pc U k b) * ((-1) ^ (tm U + w) * 1 * …)) = … -/ ring
  --> ⊢ (-1) ^ (tm U + w) * (kd T U * (↑(twz (tm T) (j + k)) * …)) = kd T U * ((-1) ^ (tm T + w) * ↑(twz (tm T) (j + k)) * RR (QF x y) (v + w) (xP x - xP y) (tm T + j + k))
  · by_cases e : T = U
    --> e : T = U
    · subst e; /-> g : tm T + 2 * k ≤ 6;  this : ∑ x_1 ∈ range (tm T + 2 * j + 1), ∑ i ∈ range (tm T + 2 * k + 1), (-1) ^ (tm T + w) * (↑(Pc T j x_1) * ↑(Pc T k i) * AX (QF x y) (![x_1, tm T + 2 * j - x_1, v] + ![i, tm T + 2 * k - i, w]) (xP x - xP y)) = (-1) ^ (tm T + w) * (kd T T * …)  ⊢ (-1) ^ (tm T + w) * (kd T T * …) = kd T T * … -/ ring
    --> e : ¬T = U
    · simp [kd_ne e]
def dens (T a b : ℕ) : TF →ₗ[ℝ] TF →ₗ[ℝ] TF := pmul.compr₂ (mulT (fun x => Ph T x * rho x ^ ((a + b - tm T) / 2)) (by fun_prop))
theorem dens_f (T a b : ℕ) (f g : TF) (x : Space) : (dens T a b f g).f x = Ph T x * rho x ^ ((a + b - tm T) / 2) * (f.f x * g.f x) := rfl
theorem dens_P {T a b l n : ℕ} (h1 : l < 4) (h2 : n < 4) (h3 : a ≤ l) (h4 : b ≤ n) (h5 : tm T ≤ a + b) (x : ℕ) : dens T a b (redP a (xe x) l) (redP b (xf x) n) =
    ∑ j ∈ range ((a + b - tm T) / 2 + (l - a) / 2 + (n - b) / 2 + 1), ∑ v ∈ range (l - a + (n - b) + 1), hco (tm T) a (xe x) l b (xf x) n j v • CH T j v x := by
  ext y
  --> y : Space  ⊢ (((dens T a b) (redP a (xe x) l)) (redP b (xf x) n)).f y = (∑ j ∈ …, …).f y
  simp only [dens_f, redP, TF.mk_f, TF.sum_f, TF.smul_f, hco]
  simp only [mul_sum, sum_mul]
  rw [sum_comm, ← sum_product']; simp only [← sum_product' (range ((l - a) / 2 + 1))]; rw [← sum_product' _ (range (l - a + (n - b) + 1)), sum_comm]
  refine sum_congr rfl fun ⟨i, h⟩ m => ?_
  --> x✝ : ℕ × ℕ;  i h : ℕ;  m : (i, h) ∈ range ((l - a) / 2 + 1) ×ˢ range ((n - b) / 2 + 1)  ⊢ (long)
  simp only [mem_product, mem_range] at m
  --> m : i < (l - a) / 2 + 1 ∧ h < (n - b) / 2 + 1  ⊢ (long)
  have e1 := lagP (T := T) (N := (a + b - tm T) / 2 + i + h) (J := (a + b - tm T) / 2 + (l - a) / 2 + (n - b) / 2 + 1) (by omega) (by omega) (xp_pos x) y
  --> e1 : Ph T y * rho y ^ ((a + b - tm T) / 2 + i + h) = ∑ j ∈ range ((a + b - tm T) / 2 + (l - a) / 2 + (n - b) / 2 + 1), Numerics.Lp (tm T) ((a + b - tm T) / 2 + i + h) j (xp x) * CHp T j (xp x) y
  --> ⊢ (long)
  have e2 := Gaussian.line_mul (A := xz (xe x)) (B := xz (xf x)) (i := l - a - 2 * i) (j := n - b - 2 * h) (xp_pos x).ne' (y 2)
  --> e2 : Gaussian.line (xa (xe x)) (xz (xe x)) (l - a - 2 * i) (y.ofLp 2) * Gaussian.line (xa (xf x)) (xz (xf x)) (n - b - 2 * h) (y.ofLp 2) = ∑ t ∈ range (l - a - 2 * i + (n - b - 2 * h) + 1), qm_product (xa (xe x)) (xz (xe x)) (l - a - 2 * i) (xa (xf x)) (xz (xf x)) (n - b - 2 * h) t * D t (xa (xe x) + xa (xf x)) ((xa (xe x) * xz (xe x) + xa (xf x) * xz (xf x)) / (xa (xe x) + xa (xf x)) - y.ofLp 2)
  --> ⊢ (long)
  rw [← sext (k := l - a + (n - b) + 1) (by omega) (fun t h _ => by rw [qm_product_eq_zero (by omega), zero_mul]) |>.symm] at e2
  --> e2 : … = ∑ i_1 ∈ range (l - a + (n - b) + 1), qm_product (xa (xe x)) (xz (xe x)) (l - a - 2 * i) (xa (xf x)) (xz (xf x)) (n - b - 2 * h) i_1 * D i_1 (xa (xe x) + xa (xf x)) …
  --> ⊢ (long)
  have := congrArg (ynorm l a * ynorm n b * Lc a (l - a) i * Lc b (n - b) h * exp (-xp x * rho y) * ·) (congrArg₂ (· * ·) e1 e2)
  simp only [sum_mul_sum] at this; simp only [mul_sum] at this
  rw [sum_product]
  refine .trans ?_ (this.trans (scongr fun j _ => scongr fun v _ => ?_))
  · simp only [Gaussian.line, ga, nsq_zv, xp, neg_add, add_mul, mul_add, exp_add, pow_add]; ring
  --> j : ℕ;  x✝¹ : j < (a + b - tm T) / 2 + (l - a) / 2 + (n - b) / 2 + 1;  v : ℕ
  --> x✝ : v < l - a + (n - b) + 1  ⊢ (long)
  · simp only [CH_f, xp, xP]; ring
def den (T r : ℕ) : TF := if dlv r = 0 then CH T (dm1 r) (dm2 r) (di1 r) else dens T (dm1 r) (dm2 r) (red (dm1 r) (di1 r)) (red (dm2 r) (di2 r))
def Good (lv S T r : ℕ) : Prop := r < nden ∧ dlv r = lv ∧ dS r = S ∧ dM r = tm T
theorem of_one {p : Prop} [Decidable p] (h : (if p then 1 else 0) = 1) : p := by simpa using h
theorem dok_ok {r lv S T a i b j : ℕ} (l : lv ≠ 0) (h : dok r lv S (tm T) a i b j = 1) : Good lv S T r ∧ den T r = dens T a b (red a i) (red b j) := by
  obtain ⟨h1, h2, h3, h4, h⟩ := of_one h
  --> h1 : r < nden;  h2 : dlv r = lv;  h3 : dS r = S;  h4 : dM r = tm T
  --> h : dm1 r = a ∧ di1 r = i ∧ dm2 r = b ∧ di2 r = j ∨ dm1 r = b ∧ di1 r = j ∧ dm2 r = a ∧ di2 r = i
  refine ⟨⟨h1, h2, h3, h4⟩, ?_⟩
  --> ⊢ den T r = ((dens T a b) (red a i)) (red b j)
  rw [den, if_neg (by omega)]
  --> ⊢ ((dens T (dm1 r) (dm2 r)) (red (dm1 r) (di1 r))) (red (dm2 r) (di2 r)) = ((dens T a b) (red a i)) (red b j)
  rcases h with h | h <;> simp only [h]
  --> h : dm1 r = b ∧ di1 r = j ∧ dm2 r = a ∧ di2 r = i
  --> ⊢ ((dens T b a) (red b j)) (red a i) = ((dens T a b) (red a i)) (red b j)
  ext x; simp only [dens_f, add_comm b]; /-> x : Space  ⊢ Ph T x * rho x ^ ((a + b - tm T) / 2) * ((red b j).f x * (red a i).f x) = Ph T x * rho x ^ ((a + b - tm T) / 2) * ((red a i).f x * (red b j).f x) -/ ring
theorem den_exp (H : Eri.Facts) {lv S T r : ℕ} (h : Good (lv + 1) S T r) : den T r = ∑ k ∈ range (cn r), coT (coff r + k) • den T (ixT (coff r + k)) ∧
    ∀ k < cn r, Good lv S T (ixT (coff r + k)) ∨ coT (coff r + k) = 0 := by
  obtain ⟨h1, h2, h3, h4⟩ := h
  --> h1 : r < nden;  h2 : dlv r = lv + 1;  h3 : dS r = S;  h4 : dM r = tm T
  obtain ⟨-, f1, f2, f3, -⟩ := H
  --> f1 : ∀ r < nden, dlv r ≠ 1 ∨ di1 r < 1024 ∧ di2 r < 1024 ∧ dm1 r ≤ di1 r / 256 ∧ dm2 r ≤ di2 r / 256 ∧ dM r ≤ dm1 r + dm2 r ∧ xe (di1 (dh r)) = di1 r % 256 ∧ xf (di1 (dh r)) = di2 r % 256 ∧ ∀ k < cn r, hok r k (ixT (coff r + k)) = 1 ∨ coT (coff r + k) = 0
  --> f2 : ∀ r < nden, ∀ k < cn r, dlv r < 2 ∨ dok (ixT (coff r + k)) (dlv r - 1) (dS r) (dM r) (dm1 r) (fi (do1 r) (di1 r) (k / dn2 r)) (dm2 r) (fi (do2 r) (di2 r) (k % dn2 r)) = 1
  --> f3 : ∀ r < nden, ∀ k < cn r, crow (coff r + k) = r
  have co (k : ℕ) (hk : k < cn r) : coT (coff r + k) = co0 r k := by rw [coT, f3 r h1 k hk, Nat.add_sub_cancel_left]
  rw [den, if_neg (by omega)]
  --> ⊢ ((dens T (dm1 r) (dm2 r)) (red (dm1 r) (di1 r))) (red (dm2 r) (di2 r)) = … ∧ …
  by_cases e : dlv r = 1
  --> e : dlv r = 1
  · obtain ⟨a1, a2, a3, a4, a5, a6, a7, f⟩ := (f1 r h1).resolve_left (not_not.2 e)
    --> a1 : di1 r < 1024;  a2 : di2 r < 1024;  a3 : dm1 r ≤ di1 r / 256;  a4 : dm2 r ≤ di2 r / 256
    --> a5 : dM r ≤ dm1 r + dm2 r;  a6 : xe (di1 (dh r)) = di1 r % 256;  a7 : xf (di1 (dh r)) = di2 r % 256
    --> f : ∀ k < cn r, hok r k (ixT (coff r + k)) = 1 ∨ coT (coff r + k) = 0
    constructor
    --> ⊢ ((dens T (dm1 r) (dm2 r)) (red (dm1 r) (di1 r))) (red (dm2 r) (di2 r)) = ∑ k ∈ range (cn r), coT (coff r + k) • den T (ixT (coff r + k))
    · obtain ⟨x, x1, x2⟩ : ∃ x, xe x = di1 r % 256 ∧ xf x = di2 r % 256 := ⟨_, a6, a7⟩
      rw [red, red, if_pos a1, if_pos a2, ← x1, ← x2, dens_P (by omega) (by omega) a3 a4 (by omega), ← sum_range_div_mod]
      refine sum_congr (by simp [cn, e, dV, h4]) fun k hk => ?_
      --> k : ℕ;  hk : k ∈ range (cn r)
      --> ⊢ hco (tm T) (dm1 r) (xe x) (di1 r / 256) (dm2 r) (xf x) (di2 r / 256) (k / (di1 r / 256 - dm1 r + (di2 r / 256 - dm2 r) + 1)) (k % (di1 r / 256 - dm1 r + (di2 r / 256 - dm2 r) + 1)) • CH T (k / (di1 r / 256 - dm1 r + (di2 r / 256 - dm2 r) + 1)) (k % (di1 r / 256 - dm1 r + (di2 r / 256 - dm2 r) + 1)) x = …
      rw [mem_range] at hk
      --> hk : k < cn r
      have c := co k hk; rw [co0, if_pos e, h4, dV, ← x1, ← x2] at c
      --> c : coT (coff r + k) = hco (tm T) (dm1 r) (xe x) (di1 r / 256) (dm2 r) (xf x) (di2 r / 256) (k / (di1 r / 256 - dm1 r + (di2 r / 256 - dm2 r) + 1)) (k % (di1 r / 256 - dm1 r + (di2 r / 256 - dm2 r) + 1))
      rw [← c]
      --> ⊢ coT (coff r + k) • … = …
      rcases f k hk with f | f
      --> f : hok r k (ixT (coff r + k)) = 1
      · have f := of_one f
        --> f : ixT (coff r + k) < nden ∧ dlv (ixT (coff r + k)) = 0 ∧ dS (ixT (coff r + k)) = dS r ∧ dM (ixT (coff r + k)) = dM r ∧ dm1 (ixT (coff r + k)) = k / dV r ∧ dm2 (ixT (coff r + k)) = k % dV r ∧ xe (di1 (ixT (coff r + k))) = di1 r % 256 ∧ xf (di1 (ixT (coff r + k))) = di2 r % 256
        simp only [den, f, if_true, dV, CH, hT, xp, xP, x1, x2]
      --> f : coT (coff r + k) = 0
      · simp [f]
    --> ⊢ ∀ k < cn r, Good lv S T (ixT (coff r + k)) ∨ coT (coff r + k) = 0
    · exact fun k hk => (f k hk).imp_left fun f => by have := of_one f; unfold Good; omega
  --> e : ¬dlv r = 1
  have f (k : ℕ) (hk : k < cn r) := dok_ok (T := T) (by omega) (h4 ▸ (f2 r h1 k hk).resolve_left (by omega))
  --> f : ∀ k < cn r, Good (dlv r - 1) (dS r) T (ixT (coff r + k)) ∧ den T (ixT (coff r + k)) = ((dens T (dm1 r) (dm2 r)) (red (dm1 r) (fi (do1 r) (di1 r) (k / dn2 r)))) (red (dm2 r) (fi (do2 r) (di2 r) (k % dn2 r)))
  refine ⟨?_, fun k hk => .inl (by simpa [h2, h3] using (f k hk).1)⟩
  --> ⊢ ((dens T (dm1 r) (dm2 r)) (red (dm1 r) (di1 r))) (red (dm2 r) (di2 r)) = ∑ k ∈ range (cn r), coT (coff r + k) • den T (ixT (coff r + k))
  rw [red_exp (do1 r) (dm1 r), red_exp (do2 r) (dm2 r) (di2 r), LinearMap.map_sum₂]
  --> ⊢ ∑ i ∈ range (fn (do1 r) (dm1 r) (di1 r)), ((dens T (dm1 r) (dm2 r)) (fc (do1 r) (dm1 r) (di1 r) i • red (dm1 r) (fi (do1 r) (di1 r) i))) (∑ s ∈ range (fn (do2 r) (dm2 r) (di2 r)), fc (do2 r) (dm2 r) (di2 r) s • red (dm2 r) (fi (do2 r) (di2 r) s)) = …
  simp only [map_sum]; rw [← sum_range_div_mod]
  --> ⊢ ∑ p ∈ range (fn (do1 r) (dm1 r) (di1 r) * fn (do2 r) (dm2 r) (di2 r)), ((dens T (dm1 r) (dm2 r)) (fc (do1 r) (dm1 r) (di1 r) (p / fn (do2 r) (dm2 r) (di2 r)) • red (dm1 r) (fi (do1 r) (di1 r) (p / fn (do2 r) (dm2 r) (di2 r))))) (fc (do2 r) (dm2 r) (di2 r) (p % fn (do2 r) (dm2 r) (di2 r)) • red (dm2 r) (fi (do2 r) (di2 r) (p % fn (do2 r) (dm2 r) (di2 r)))) = …
  refine sum_congr (by rw [cn, if_neg (by omega), if_neg e, dn2]) fun k hk => ?_
  --> k : ℕ;  hk : k ∈ range (cn r)
  --> ⊢ ((dens T (dm1 r) (dm2 r)) (fc (do1 r) (dm1 r) (di1 r) (k / fn (do2 r) (dm2 r) (di2 r)) • red (dm1 r) (fi (do1 r) (di1 r) (k / fn (do2 r) (dm2 r) (di2 r))))) (fc (do2 r) (dm2 r) (di2 r) (k % fn (do2 r) (dm2 r) (di2 r)) • red (dm2 r) (fi (do2 r) (di2 r) (k % fn (do2 r) (dm2 r) (di2 r)))) = …
  rw [mem_range] at hk
  --> hk : k < cn r
  rw [(f k hk).2, co k hk, co0, if_neg e, LinearMap.map_smul₂, map_smul, smul_smul, dn2]
def Row (L : TF →ₗ[ℝ] ℝ) (U lv S : ℕ) (g : ℕ → ℝ) : Prop := ∀ T s, Good lv S T s → L (den T s) = kd U T * g s
theorem Row.next (H : Eri.Facts) {L : TF →ₗ[ℝ] ℝ} {U lv S : ℕ} {g : ℕ → ℝ} (h : Row L U lv S g) :
    Row L U (lv + 1) S fun s => ∑ k ∈ range (cn s), coT (coff s + k) * g (ixT (coff s + k)) := fun T s hs => by
  --> ⊢ L (den T s) = kd U T * (fun s => ∑ k ∈ range (cn s), coT (coff s + k) * g (ixT (coff s + k))) s
  obtain ⟨a, b⟩ := den_exp H hs
  --> a : den T s = ∑ k ∈ range (cn s), coT (coff s + k) • den T (ixT (coff s + k))
  --> b : ∀ k < cn s, Good lv S T (ixT (coff s + k)) ∨ coT (coff s + k) = 0
  rw [a, br, mul_sum]; refine scongr fun k hk => ?_
  --> k : ℕ;  hk : k < cn s
  --> ⊢ coT (coff s + k) * L (den T (ixT (coff s + k))) = kd U T * (coT (coff s + k) * g (ixT (coff s + k)))
  rcases b k hk with b | b
  --> b : Good lv S T (ixT (coff s + k))
  · rw [h _ _ b]; /-> ⊢ coT (coff s + k) * (kd U T * g (ixT (coff s + k))) = kd U T * (coT (coff s + k) * g (ixT (coff s + k))) -/ ring
  --> b : coT (coff s + k) = 0
  · simp [b]
def Tab (a b : ℕ) (G : ℕ → ℕ → ℝ) : Prop := ∀ S U r, Good a S U r → Row (II S (den U r)) U b S (G r)
theorem II_comm (S : ℕ) (f g : TF) : II S f g = II S g f := by
  rw [II_def, II_def, ← integral_prod_swap]; congr 1; ext z; rw [mul_comm (f.f _)]; congr 1
  --> z : Space × Space  ⊢ ker S (z.swap.1 - z.swap.2) = ker S (z.1 - z.2)
  unfold ker; split_ifs <;> simp [norm_sub_rev]
theorem Tab.symm {a b : ℕ} {G : ℕ → ℕ → ℝ} (h : Tab a b G) : Tab b a fun r s => G s r := fun S U r hr T s hs => by rw [II_comm, h S T s hs U r hr, kd_comm]
theorem Tab.sym {a : ℕ} {G : ℕ → ℕ → ℝ} (h : Tab a a G) : Tab a a fun r s => if s ≤ r then G r s else G s r := fun S U r hr T s hs => by
  --> ⊢ ((II S) (den U r)) (den T s) = kd U T * (fun r s => if s ≤ r then G r s else G s r) r s
  beta_reduce; split_ifs
  --> h✝ : s ≤ r  ⊢ ((II S) (den U r)) (den T s) = kd U T * G r s
  exacts [h S U r hr T s hs, h.symm S U r hr T s hs]
theorem Tab.next (H : Eri.Facts) {a b : ℕ} {G : ℕ → ℕ → ℝ} (h : Tab a b G) : Tab a (b + 1) fun r s => ∑ k ∈ range (cn s), coT (coff s + k) * G r (ixT (coff s + k)) :=
  fun S U r hr => (h S U r hr).next H
theorem Tab.memo {a b : ℕ} {G : ℕ → ℕ → ℝ} (h : Tab a b G) (t : ℕ) {T : ℕ → ℝ}
    (e : ∀ x, T x = if ro t (rr t (x / 64)) ≤ x ∧ x - ro t (rr t (x / 64)) < rend t (rr t (x / 64)) then G (rr t (x / 64)) (x - ro t (rr t (x / 64))) else 0) :
    Tab a b fun r s => if s < rend t r ∧ rr t ((ro t r + s) / 64) = r then T (ro t r + s) else G r s := by
  convert h using 3 with r s
  --> r s : ℕ  ⊢ (if s < rend t r ∧ rr t ((ro t r + s) / 64) = r then T (ro t r + s) else G r s) = G r s
  split_ifs with c
  --> c : s < rend t r ∧ rr t ((ro t r + s) / 64) = r  ⊢ T (ro t r + s) = G r s
  · simp [e, c]
  --> c : ¬(s < rend t r ∧ rr t ((ro t r + s) / 64) = r)  ⊢ G r s = G r s
  · rfl
theorem tab_GG (H : Eri.Facts) {lv : ℕ} (l2 : 2 ≤ lv) (l4 : lv ≤ 4) : Tab lv lv GG := by
  have h : Tab 0 0 Gh0 := fun S U r ⟨r1, r2, r3, r4⟩ T s ⟨s1, s2, s3, s4⟩ => by
    --> S U r : ℕ;  x✝¹ : Good 0 S U r;  T s : ℕ;  x✝ : Good 0 S T s;  r1 : r < nden;  r2 : dlv r = 0
    --> r3 : dS r = S;  r4 : dM r = tm U;  s1 : s < nden;  s2 : dlv s = 0;  s3 : dS s = S;  s4 : dM s = tm T
    --> ⊢ ((II S) (den U r)) (den T s) = kd U T * Gh0 r s
    have a := (H.1 r r1).resolve_left (by omega); have b := (H.1 s s1).resolve_left (by omega)
    --> a : dM r + 2 * dm1 r ≤ 6 ∧ xS (di1 r) = dS r;  b : dM s + 2 * dm1 s ≤ 6 ∧ xS (di1 s) = dS s
    rw [den, den, if_pos r2, if_pos s2, ← r3, ← a.2, II_CH (by omega) (by omega), RR_eq, ← r4]; /-> ⊢ kd U T * ((-1) ^ (dM r + dm2 s) * ↑(twz (dM r) (dm1 r + dm1 s)) * ∑ k ∈ range (dm2 r + dm2 s + 1), if 2 * k < dm2 r + dm2 s then 0 else gcf (dm2 r + dm2 s) k * (xP (di1 r) - xP (di1 s)) ^ (2 * k - (dm2 r + dm2 s)) * QF (di1 r) (di1 s) (dM r + dm1 r + dm1 s + k)) = kd U T * Gh0 r s -/ rfl
  have h : Tab 0 0 Gh := h.memo 0 fun _ => rfl
  have h : Tab 0 0 Ghh := h.sym
  have h : Tab 0 1 Ghp := (h.next H).memo 1 fun _ => rfl
  have h : Tab 0 2 Gha := (h.next H).memo 2 fun _ => rfl
  have h : Tab 2 1 Gap := (h.symm.next H).memo 3 fun _ => rfl
  have a : Tab 2 2 Gaa := (h.next H).memo 4 fun _ => rfl
  have h : Tab 2 2 Gas := a.sym
  have b : Tab 2 3 Gax := (h.next H).memo 5 fun _ => rfl
  have h : Tab 2 4 Gam := (b.next H).memo 6 fun _ => rfl
  have h : Tab 4 3 Gmx := (h.symm.next H).memo 7 fun _ => rfl
  have c : Tab 4 4 Gmm := (h.next H).memo 8 fun _ => rfl
  refine Tab.sym fun S U r hr T s hs => ?_
  --> S U r : ℕ;  hr : Good lv S U r;  T s : ℕ;  hs : Good lv S T s
  --> ⊢ ((II S) (den U r)) (den T s) = kd U T * Gany r s
  rw [Gany, hr.2.1]
  --> ⊢ ((II S) (den U r)) (den T s) = kd U T * if lv = 2 then Gaa r s else if lv = 3 then ∑ k ∈ range (cn s), coT (coff s + k) * Gax (ixT (coff s + k)) r else Gmm r s
  interval_cases lv
  --> l2 : 2 ≤ 2;  l4 : 2 ≤ 4;  hr : Good 2 S U r;  hs : Good 2 S T s
  --> ⊢ ((II S) (den U r)) (den T s) = kd U T * if 2 = 2 then Gaa r s else if 2 = 3 then … else Gmm r s
  exacts [a S U r hr T s hs, b.symm.next H S U r hr T s hs, c S U r hr T s hs]
theorem orb_mul {s u : ℕ} (hs : s < 7) (hu : u < 7) (i k : ℕ) : pmul (orb s i) (orb u k) = ∑ T ∈ range 13, cg s u T • dens T (tm s) (tm u) (red (tm s) i) (red (tm u) k) := by
  ext x; simp only [pmul_f, orb, up, mulT_f, TF.sum_f, TF.smul_f, dens_f]
  --> x : Space
  --> ⊢ Ph s x * (red (tm s) i).f x * (Ph u x * (red (tm u) k).f x) = ∑ i_1 ∈ range 13, cg s u i_1 * (Ph i_1 x * rho x ^ ((tm s + tm u - tm i_1) / 2) * ((red (tm s) i).f x * (red (tm u) k).f x))
  rw [mul_mul_mul_comm, Ph_mul hs u hu, sum_mul]; /-> ⊢ ∑ i_1 ∈ range 13, cg s u i_1 * (Ph i_1 x * …) * … = ∑ i_1 ∈ range 13, cg s u i_1 * (Ph i_1 x * rho x ^ ((tm s + tm u - tm i_1) / 2) * ((red (tm s) i).f x * (red (tm u) k).f x)) -/ simp only [mul_assoc]
theorem av_ok {lv S a i b j M : ℕ} (h : av lv S a i b j = 1) (m : adm M a b = 1) : dok (dpos S M a i b j) lv S M a i b j = 1 := by
  rcases of_one m with rfl | rfl
  --> m : adm (a + b) a b = 1  ⊢ dok (dpos S (a + b) a i b j) lv S (a + b) a i b j = 1
  exacts [(of_one h).1, (of_one h).2]
theorem eri_eq (H : Eri.Facts) {lv S s i u k t j v l : ℕ} (l2 : 2 ≤ lv) (l4 : lv ≤ 4) (hs : s < 7) (hu : u < 7) (ht : t < 7) (hv : v < 7)
    (a : av lv S (tm s) i (tm u) k = 1) (b : av lv S (tm t) j (tm v) l = 1) : II S (pmul (orb s i) (orb u k)) (pmul (orb t j) (orb v l)) = eri S s i u k t j v l := by
  rw [orb_mul hs hu, orb_mul ht hv, bl, eri]; simp only [an, sum_mul]
  --> ⊢ ∑ i_1 ∈ range 13, cg s u i_1 * ((II S) (((dens i_1 (tm s) (tm u)) (red (tm s) i)) (red (tm u) k))) (∑ T ∈ range 13, cg t v T • ((dens T (tm t) (tm v)) (red (tm t) j)) (red (tm v) l)) = ∑ M ∈ range 7, ∑ i_1 ∈ range 13, kd (tm i_1) M * (cg s u i_1 * cg t v i_1) * Gv S M (tm s) i (tm u) k (tm t) j (tm v) l
  rw [sum_comm]; refine scongr fun T hT => ?_
  --> T : ℕ;  hT : T < 13
  --> ⊢ cg s u T * ((II S) (((dens T (tm s) (tm u)) (red (tm s) i)) (red (tm u) k))) … = ∑ x ∈ range 7, kd (tm T) x * (cg s u T * cg t v T) * Gv S x (tm s) i (tm u) k (tm t) j (tm v) l
  simp only [mul_assoc]; rw [sum_kd (by unfold tm; /-> ⊢ (T + 1) / 2 < 7 -/ omega)]
  --> ⊢ … = cg s u T * (cg t v T * Gv S (tm T) (tm s) i (tm u) k (tm t) j (tm v) l)
  by_cases x : adm (tm T) (tm s) (tm u) = 1; swap
  --> x : ¬adm (tm T) (tm s) (tm u) = 1
  · simp [cg_zero x]
  --> x : adm (tm T) (tm s) (tm u) = 1
  obtain ⟨a1, a2⟩ := dok_ok (by omega) (av_ok a x)
  --> a1 : Good lv S T (dpos S (tm T) (tm s) i (tm u) k)
  --> a2 : den T (dpos S (tm T) (tm s) i (tm u) k) = ((dens T (tm s) (tm u)) (red (tm s) i)) (red (tm u) k)
  rw [br, ← sum_kd hT fun U => cg t v U * Gv S (tm T) (tm s) i (tm u) k (tm t) j (tm v) l]
  --> ⊢ cg s u T * ∑ i_1 ∈ range 13, cg t v i_1 * … (((dens i_1 (tm t) (tm v)) (red (tm t) j)) (red (tm v) l)) = cg s u T * ∑ j_1 ∈ range 13, kd T j_1 * (cg t v j_1 * …)
  refine congrArg _ (scongr fun U _ => ?_)
  --> U : ℕ;  x✝ : U < 13
  --> ⊢ cg t v U * … (((dens U (tm t) (tm v)) (red (tm t) j)) (red (tm v) l)) = kd T U * (cg t v U * …)
  by_cases y : adm (tm U) (tm t) (tm v) = 1; swap
  --> y : ¬adm (tm U) (tm t) (tm v) = 1
  · simp [cg_zero y]
  --> y : adm (tm U) (tm t) (tm v) = 1
  obtain ⟨b1, b2⟩ := dok_ok (by omega) (av_ok b y)
  --> b1 : Good lv S U (dpos S (tm U) (tm t) j (tm v) l)
  --> b2 : den U (dpos S (tm U) (tm t) j (tm v) l) = ((dens U (tm t) (tm v)) (red (tm t) j)) (red (tm v) l)
  rw [← a2, ← b2, tab_GG H l2 l4 _ _ _ a1 _ _ b1]
  --> ⊢ cg t v U * (kd T U * GG (dpos S (tm T) (tm s) i (tm u) k) (dpos S (tm U) (tm t) j (tm v) l)) = …
  by_cases e : T = U
  --> e : T = U
  · subst e; /-> y : adm (tm T) (tm t) (tm v) = 1;  b1 : Good lv S T (dpos S (tm T) (tm t) j (tm v) l);  b2 : den T (dpos S (tm T) (tm t) j (tm v) l) = ((dens T (tm t) (tm v)) (red (tm t) j)) (red (tm v) l)  ⊢ cg t v T * (kd T T * GG (dpos S (tm T) (tm s) i (tm u) k) (dpos S (tm T) (tm t) j (tm v) l)) = kd T T * (cg t v T * …) -/ simp [Gv, x, y]
  --> e : ¬T = U
  · simp [kd_ne e]
end BN
end
end

-- Module Rep
section
noncomputable section
namespace BN
open Real Finset QM Numerics
structure Rep (E : Type) [AddCommGroup E] [Module ℝ E] {ι : Type} (S : ι → Prop) (d : ι → ι → ℝ) where
  B : Bil E
  symm : ∀ x y, B x y = B y x
  pos : ∀ x, 0 ≤ B x x
  a : ℕ → ι → E →ₗ[ℝ] E
  c : ℕ → ι → E →ₗ[ℝ] E
  v : E
  one : B v v = 1
  adj : ∀ s p x y, B (c s p x) y = B x (a s p y)
  aa : ∀ p q s t x, a s p (a t q x) = -a t q (a s p x)
  ac : ∀ p q, S p → S q → ∀ s t x, a s p (c t q x) = (if s = t then d p q else 0) • x - c t q (a s p x)
structure RD where
  z : ℝ
  g : ℕ → ℕ → ℝ
  G : ℕ → ℕ → ℕ → ℕ → ℝ
theorem bil_cs {V : Type*} [AddCommGroup V] [Module ℝ V] (B : Bil V) (s : ∀ x y, B x y = B y x) (p : ∀ x, 0 ≤ B x x) (x y : V) : B x y ^ 2 ≤ B x x * B y y := by
  have := discrim_le_zero (a := B x x) (b := 2 * B x y) (c := B y y) fun t => by
    have := p (t • x + y); simp only [map_add, map_smul, LinearMap.add_apply, LinearMap.smul_apply, smul_eq_mul, s y x] at this; linarith
  unfold discrim at this; linarith
section
variable {E : Type} [AddCommGroup E] [Module ℝ E] {ι : Type} {S : ι → Prop} {d : ι → ι → ℝ} (R : Rep E S d)
def Rep.g (p q : ι) : ℝ := ∑ s ∈ range 2, R.B (R.a s p R.v) (R.a s q R.v)
def Rep.G (p q r u : ι) : ℝ := ∑ s ∈ range 2, ∑ t ∈ range 2, R.B (R.a t q (R.a s p R.v)) (R.a t u (R.a s r R.v))
theorem Rep.adj' (s : ℕ) (p : ι) (x y : E) : R.B x (R.c s p y) = R.B (R.a s p x) y := by rw [R.symm, R.adj, R.symm]
theorem sum_two {M : Type*} [AddCommMonoid M] (f : ℕ → M) : ∑ i ∈ range 2, f i = f 0 + f 1 := by simp [sum_range_succ]
theorem Rep.G_swap (p q r u : ι) : R.G p q r u = R.G q p u r := by
  simp only [Rep.G, sum_two, R.aa q p, R.aa u r, map_neg, LinearMap.neg_apply]; ring
theorem Rep.a_le {p : ι} (h : S p) (s : ℕ) (x : E) : R.B (R.a s p x) (R.a s p x) ≤ d p p * R.B x x := by
  have := R.pos (R.c s p x)
  --> this : 0 ≤ (R.B ((R.c s p) x)) ((R.c s p) x)
  rw [R.adj, R.ac p p h h] at this; /-> this : 0 ≤ (R.B x) ((if s = s then d p p else 0) • x - (R.c s p) ((R.a s p) x)) -/ simpa [R.adj'] using this
theorem Rep.a_cs {p q : ι} (h : S p) (k : S q) (hp : 0 ≤ d p p) (hq : 0 ≤ d q q) (s t : ℕ) (x y : E) : |R.B (R.a s p x) (R.a t q y)| ≤ (d p p * R.B y y + d q q * R.B x x) / 2 := by
  have a := R.pos x; have b := R.pos y
  --> a : 0 ≤ (R.B x) x;  b : 0 ≤ (R.B y) y
  refine abs_le_of_sq_le_sq ((bil_cs R.B R.symm R.pos _ _).trans ((mul_le_mul (R.a_le h s x) (R.a_le k t y) (R.pos _) (by positivity)).trans ?_)) (by positivity)
  --> ⊢ d p p * (R.B x) x * (d q q * (R.B y) y) ≤ ((d p p * (R.B y) y + d q q * (R.B x) x) / 2) ^ 2
  nlinarith [sq_nonneg (d p p * R.B y y - d q q * R.B x x)]
theorem Rep.G_le {p q : ι} (h : S p) (k : S q) (hp : 0 ≤ d p p) (hq : 0 ≤ d q q) (f g : ι) :
    R.G f p g q + R.G f p q g + R.G p f g q + R.G p f q g ≤ 2 * (d p p * R.g g g + R.g f f * d q q) := by
  have c (s t u w : ℕ) := abs_le.1 (R.a_cs h k hp hq s t (R.a u f R.v) (R.a w g R.v))
  --> c : ∀ (s t u w : ℕ), -((d p p * (R.B ((R.a w g) R.v)) ((R.a w g) R.v) + d q q * (R.B ((R.a u f) R.v)) ((R.a u f) R.v)) / 2) ≤ (R.B ((R.a s p) ((R.a u f) R.v))) ((R.a t q) ((R.a w g) R.v)) ∧ (R.B ((R.a s p) ((R.a u f) R.v))) ((R.a t q) ((R.a w g) R.v)) ≤ (d p p * (R.B ((R.a w g) R.v)) ((R.a w g) R.v) + d q q * (R.B ((R.a u f) R.v)) ((R.a u f) R.v)) / 2
  simp only [Rep.G, Rep.g, sum_two, R.aa f p, R.aa g q, map_neg, LinearMap.neg_apply]
  linarith [(c 0 0 1 1).2, (c 1 1 0 0).2, (c 0 1 1 0).1, (c 1 0 0 1).1]
def cxm (f g : E →ₗ[ℝ] E) : E × E →ₗ[ℝ] E × E := (f.coprod (-g)).prod (g.coprod f)
theorem cxm_apply (f g : E →ₗ[ℝ] E) (x : E × E) : cxm f g x = (f x.1 + -g x.2, g x.1 + f x.2) := rfl
def cxB (B : Bil E) : Bil (E × E) := B.compl₁₂ (.fst ℝ E E) (.fst ℝ E E) + B.compl₁₂ (.snd ℝ E E) (.snd ℝ E E)
theorem cxB_apply (B : Bil E) (x y : E × E) : cxB B x y = B x.1 y.1 + B x.2 y.2 := rfl
theorem Rep.cx (hS : ∀ p, S p) (φ χ : ℕ → ι) (h : ∀ p < 119, ∀ q < 119, d (φ p) (φ q) + d (χ p) (χ q) = kd p q ∧ d (χ p) (φ q) = d (φ p) (χ q)) :
    ∃ T : Rep (E × E) (· < 119) kd, (∀ p q, T.g p q = R.g (φ p) (φ q) + R.g (χ p) (χ q)) ∧ ∀ p q r s, T.G p q r s =
      R.G (φ p) (φ q) (φ r) (φ s) - R.G (φ p) (φ q) (χ r) (χ s) - R.G (χ p) (χ q) (φ r) (φ s) + R.G (χ p) (χ q) (χ r) (χ s) +
      R.G (φ p) (χ q) (φ r) (χ s) + R.G (φ p) (χ q) (χ r) (φ s) + R.G (χ p) (φ q) (φ r) (χ s) + R.G (χ p) (φ q) (χ r) (φ s) := by
  refine ⟨⟨cxB R.B, fun x y => ?_, fun x => add_nonneg (R.pos _) (R.pos _), fun s p => cxm (R.a s (φ p)) (R.a s (χ p)), fun s p => cxm (R.c s (φ p)) (-R.c s (χ p)), (R.v, 0), ?_, fun s p x y => ?_, fun p q s t x => ?_, fun p q hp hq s t x => ?_⟩, fun p q => ?_, fun p q r s => ?_⟩
  --> x y : E × E  ⊢ ((cxB R.B) x) y = ((cxB R.B) y) x
  · rw [cxB_apply, cxB_apply, R.symm x.1, R.symm x.2]
  --> ⊢ ((cxB R.B) (R.v, 0)) (R.v, 0) = 1
  · simp [cxB_apply, R.one]
  --> s p : ℕ;  x y : E × E
  --> ⊢ ((cxB R.B) ((cxm (R.c s (φ p)) (-R.c s (χ p))) x)) y = ((cxB R.B) x) ((cxm (R.a s (φ p)) (R.a s (χ p))) y)
  · simp [cxB_apply, cxm_apply, R.adj]; /-> ⊢ (R.B x.1) ((R.a s (φ p)) y.1) + (R.B x.2) ((R.a s (χ p)) y.1) + (-(R.B x.1) ((R.a s (χ p)) y.2) + (R.B x.2) ((R.a s (φ p)) y.2)) = (R.B x.1) ((R.a s (φ p)) y.1) + -(R.B x.1) ((R.a s (χ p)) y.2) + ((R.B x.2) ((R.a s (χ p)) y.1) + (R.B x.2) ((R.a s (φ p)) y.2)) -/ ring
  --> p q s t : ℕ;  x : E × E
  --> ⊢ (cxm (R.a s (φ p)) (R.a s (χ p))) ((cxm (R.a t (φ q)) (R.a t (χ q))) x) = -(cxm (R.a t (φ q)) (R.a t (χ q))) ((cxm (R.a s (φ p)) (R.a s (χ p))) x)
  · ext <;> simp only [cxm_apply, map_add, map_neg, Prod.fst_neg, Prod.snd_neg, R.aa (φ p), R.aa (χ p)] <;> abel
  --> p q : ℕ;  hp : p < 119;  hq : q < 119;  s t : ℕ;  x : E × E
  --> ⊢ (cxm (R.a s (φ p)) (R.a s (χ p))) ((cxm (R.c t (φ q)) (-R.c t (χ q))) x) = (if s = t then kd p q else 0) • x - (cxm (R.c t (φ q)) (-R.c t (χ q))) ((cxm (R.a s (φ p)) (R.a s (χ p))) x)
  · obtain ⟨a, b⟩ := h p hp q hq
    --> a : d (φ p) (φ q) + d (χ p) (χ q) = kd p q;  b : d (χ p) (φ q) = d (φ p) (χ q)
    ext <;> simp only [cxm_apply, map_add, map_neg, LinearMap.neg_apply, Prod.fst_sub, Prod.snd_sub, Prod.smul_fst, Prod.smul_snd, R.ac _ _ (hS _) (hS _), ← a, b] <;> split_ifs <;> module
  --> p q : ℕ
  --> ⊢ { B := cxB R.B, symm := ⋯, pos := ⋯, a := fun s p => cxm (R.a s (φ p)) (R.a s (χ p)), c := fun s p => cxm (R.c s (φ p)) (-R.c s (χ p)), v := (R.v, 0), one := ⋯, adj := ⋯, aa := ⋯, ac := ⋯ }.g p q = R.g (φ p) (φ q) + R.g (χ p) (χ q)
  · simp [Rep.g, cxB_apply, cxm_apply, sum_add_distrib]
  --> p q r s : ℕ
  --> ⊢ { B := cxB R.B, symm := ⋯, pos := ⋯, a := fun s p => cxm (R.a s (φ p)) (R.a s (χ p)), c := fun s p => cxm (R.c s (φ p)) (-R.c s (χ p)), v := (R.v, 0), one := ⋯, adj := ⋯, aa := ⋯, ac := ⋯ }.G p q r s = …
  · simp [Rep.G, cxB_apply, cxm_apply, sum_two]; ring
def shm (f : E →ₗ[ℝ] E) (m : ZMod 16) : (ZMod 16 → E) →ₗ[ℝ] ZMod 16 → E := LinearMap.pi fun k => f.comp (.proj (k + m))
theorem shm_apply (f : E →ₗ[ℝ] E) (m k : ZMod 16) (x : ZMod 16 → E) : shm f m x k = f (x (k + m)) := rfl
def shB (B : Bil E) : Bil (ZMod 16 → E) := ∑ k : ZMod 16, B.compl₁₂ (.proj k) (.proj k)
theorem shB_apply (B : Bil E) (x y : ZMod 16 → E) : shB B x y = ∑ k, B (x k) (y k) := by simp [shB]
theorem Rep.sh (m : ι → ℕ) (hd : ∀ p q, p ≠ q → d p q = 0) : ∃ T : Rep (ZMod 16 → E) S d, (∀ p q, T.g p q = kd (m p % 16) (m q % 16) * R.g p q) ∧
    ∀ p q r s, T.G p q r s = kd ((m p + m q) % 16) ((m r + m s) % 16) * R.G p q r s := by
  have key (i j : ℕ) (f g : E →ₗ[ℝ] E) : ∑ k : ZMod 16, R.B (f (if k + i = 0 then R.v else 0)) (g (if k + j = 0 then R.v else 0)) = kd (i % 16) (j % 16) * R.B (f R.v) (g R.v) := by
    rw [sum_eq_single (-i : ZMod 16) (fun k _ h => by simp [add_eq_zero_iff_eq_neg, h]) (by simp)]
    --> ⊢ (R.B (f (if -↑i + ↑i = 0 then R.v else 0))) (g (if -↑i + ↑j = 0 then R.v else 0)) = …
    simp only [neg_add_eq_zero, ZMod.natCast_eq_natCast_iff', kd_eq, if_true]; /-> ⊢ (R.B (f R.v)) (g (if i % 16 = j % 16 then R.v else 0)) = (if i % 16 = j % 16 then 1 else 0) * (R.B (f R.v)) (g R.v) -/ split_ifs <;> simp
  refine ⟨⟨shB R.B, fun x y => ?_, fun x => ?_, fun s p => shm (R.a s p) (m p), fun s p => shm (R.c s p) (-m p), fun k => if k = 0 then R.v else 0, ?_, fun s p x y => ?_, fun p q s t x => ?_, fun p q hp hq s t x => ?_⟩, fun p q => ?_, fun p q r s => ?_⟩
  --> x y : ZMod 16 → E  ⊢ ((shB R.B) x) y = ((shB R.B) y) x
  · simp only [shB_apply, R.symm (x _)]
  --> x : ZMod 16 → E  ⊢ 0 ≤ ((shB R.B) x) x
  · rw [shB_apply]; /-> ⊢ 0 ≤ ∑ k, (R.B (x k)) (x k) -/ exact sum_nonneg fun _ _ => R.pos _
  --> ⊢ (((shB R.B) fun k => if k = 0 then R.v else 0) fun k => if k = 0 then R.v else 0) = 1
  · simpa [shB_apply, R.one, kd_self] using key 0 0 .id .id
  --> s : ℕ;  p : ι;  x y : ZMod 16 → E
  --> ⊢ ((shB R.B) ((shm (R.c s p) (-↑(m p))) x)) y = ((shB R.B) x) ((shm (R.a s p) ↑(m p)) y)
  · simp only [shB_apply, shm_apply, R.adj]; rw [← Equiv.sum_comp (Equiv.addRight (m p : ZMod 16))]; /-> ⊢ ∑ i, (R.B (x ((Equiv.addRight ↑(m p)) i + -↑(m p)))) ((R.a s p) (y ((Equiv.addRight ↑(m p)) i))) = ∑ k, (R.B (x k)) ((R.a s p) (y (k + ↑(m p)))) -/ simp
  --> p q : ι;  s t : ℕ;  x : ZMod 16 → E
  --> ⊢ (shm (R.a s p) ↑(m p)) ((shm (R.a t q) ↑(m q)) x) = -(shm (R.a t q) ↑(m q)) ((shm (R.a s p) ↑(m p)) x)
  · ext k; simp only [shm_apply, Pi.neg_apply]; /-> k : ZMod 16  ⊢ (R.a s p) ((R.a t q) (x (k + ↑(m p) + ↑(m q)))) = -(R.a t q) ((R.a s p) (x (k + ↑(m q) + ↑(m p)))) -/ rw [R.aa, add_right_comm]
  --> p q : ι;  hp : S p;  hq : S q;  s t : ℕ;  x : ZMod 16 → E
  --> ⊢ (shm (R.a s p) ↑(m p)) ((shm (R.c t q) (-↑(m q))) x) = (if s = t then d p q else 0) • x - (shm (R.c t q) (-↑(m q))) ((shm (R.a s p) ↑(m p)) x)
  · ext k; simp only [shm_apply, Pi.sub_apply, Pi.smul_apply]; rw [R.ac p q hp hq]
    --> k : ZMod 16
    --> ⊢ (if s = t then d p q else 0) • x (k + ↑(m p) + -↑(m q)) - (R.c t q) ((R.a s p) (x (k + ↑(m p) + -↑(m q)))) = (if s = t then d p q else 0) • x k - (R.c t q) ((R.a s p) (x (k + -↑(m q) + ↑(m p))))
    by_cases e : p = q
    --> e : p = q
    · subst e; /-> hq : S p  ⊢ (if s = t then d p p else 0) • x (k + ↑(m p) + -↑(m p)) - (R.c t p) ((R.a s p) (x (k + ↑(m p) + -↑(m p)))) = (if s = t then d p p else 0) • x k - (R.c t p) ((R.a s p) (x (k + -↑(m p) + ↑(m p)))) -/ rw [add_neg_cancel_right, neg_add_cancel_right]
    --> e : ¬p = q
    · rw [hd p q e, add_right_comm]; /-> ⊢ (if s = t then 0 else 0) • x (k + -↑(m q) + ↑(m p)) - … = (if s = t then 0 else 0) • x k - (R.c t q) ((R.a s p) (x (k + -↑(m q) + ↑(m p)))) -/ simp
  --> p q : ι
  --> ⊢ { B := shB R.B, symm := ⋯, pos := ⋯, a := fun s p => shm (R.a s p) ↑(m p), c := fun s p => shm (R.c s p) (-↑(m p)), v := fun k => if k = 0 then R.v else 0, one := ⋯, adj := ⋯, aa := ⋯, ac := ⋯ }.g p q = kd (m p % 16) (m q % 16) * R.g p q
  · simp only [Rep.g, shB_apply, shm_apply, key, mul_sum]
  --> p q r s : ι
  --> ⊢ { B := shB R.B, symm := ⋯, pos := ⋯, a := fun s p => shm (R.a s p) ↑(m p), c := fun s p => shm (R.c s p) (-↑(m p)), v := fun k => if k = 0 then R.v else 0, one := ⋯, adj := ⋯, aa := ⋯, ac := ⋯ }.G p q r s = …
  · simp only [Rep.G, shB_apply, shm_apply, mul_sum]; refine scongr fun a _ => scongr fun b _ => ?_
    --> a : ℕ;  x✝¹ : a < 2;  b : ℕ;  x✝ : b < 2
    --> ⊢ ∑ k, (R.B ((R.a b q) ((R.a a p) (if k + ↑(m q) + ↑(m p) = 0 then R.v else 0)))) ((R.a b s) ((R.a a r) (if k + ↑(m s) + ↑(m r) = 0 then R.v else 0))) = … * (R.B ((R.a b q) ((R.a a p) R.v))) ((R.a b s) ((R.a a r) R.v))
    simpa only [LinearMap.comp_apply, Nat.cast_add, add_assoc, Nat.add_comm (m p), Nat.add_comm (m r)] using key (m q + m p) (m s + m r) ((R.a b q).comp (R.a a p)) ((R.a b s).comp (R.a a r))
def Rep.rd (R : Rep E (· < 119) kd) : RD := ⟨1, R.g, R.G⟩
def Pos (s : Finset ι) (K : ι → ι → ℝ) : Prop := ∀ c : ι → ℝ, 0 ≤ ∑ i ∈ s, ∑ j ∈ s, c i * c j * K i j
theorem Pos.congr {s : Finset ι} {K L : ι → ι → ℝ} (h : Pos s K) (e : ∀ i ∈ s, ∀ j ∈ s, L i j = K i j) : Pos s L := fun c =>
  (h c).trans_eq (sum_congr rfl fun i a => sum_congr rfl fun j b => by rw [e i a j b])
theorem Pos.add {s : Finset ι} {K L : ι → ι → ℝ} (h : Pos s K) (g : Pos s L) : Pos s fun i j => K i j + L i j := fun c => by
  simpa only [mul_add, sum_add_distrib] using add_nonneg (h c) (g c)
theorem Pos.sum {κ : Type} {s : Finset ι} {K : κ → ι → ι → ℝ} (t : Finset κ) (h : ∀ k, Pos s (K k)) : Pos s fun i j => ∑ k ∈ t, K k i j := by
  classical
  induction t using Finset.induction_on with
  --> ⊢ Pos s fun i j => ∑ k ∈ ∅, K k i j
  | empty => simp [Pos]
  --> a : κ;  n : a ∉ t;  ih : Pos s fun i j => ∑ k ∈ t, K k i j
  --> ⊢ Pos s fun i j => ∑ k ∈ insert a t, K k i j
  | insert a t n ih => simpa only [sum_insert n] using (h a).add ih
theorem Pos.scale {s : Finset ι} {K : ι → ι → ℝ} (h : Pos s K) (y : ι → ℝ) : Pos s fun i j => y i * y j * K i j := fun c =>
  (h fun i => c i * y i).trans_eq (sum_congr rfl fun i a => sum_congr rfl fun j b => by ring)
theorem Rep.P {κ : Type} (s : Finset κ) (w : ℝ) (h : 0 ≤ w) (x : κ → E) : Pos s fun i j => w * R.B (x i) (x j) := fun c => by
  --> ⊢ 0 ≤ ∑ i ∈ s, ∑ j ∈ s, c i * c j * (fun i j => w * (R.B (x i)) (x j)) i j
  refine (mul_nonneg h (R.pos (∑ i ∈ s, c i • x i))).trans_eq ?_
  --> ⊢ w * (R.B (∑ i ∈ s, c i • x i)) (∑ i ∈ s, c i • x i) = …
  rw [LinearMap.map_sum₂]; simp only [map_sum, mul_sum]; /-> ⊢ ∑ x_1 ∈ s, ∑ i ∈ s, w * (R.B (c x_1 • x x_1)) (c i • x i) = ∑ x_1 ∈ s, ∑ x_2 ∈ s, c x_1 * c x_2 * (w * (R.B (x x_1)) (x x_2)) -/ exact sum_congr rfl fun i a => sum_congr rfl fun j b => by simp; /-> i : κ;  a : i ∈ s;  j : κ;  b : j ∈ s  ⊢ w * (c j * (c i * (R.B (x i)) (x j))) = c i * c j * (w * (R.B (x i)) (x j)) -/ ring
theorem Rep.P' {κ : Type} (s : Finset κ) (w : ℝ) (h : 0 ≤ w) (x : κ → E) : Pos s fun i j => w * R.B (x j) (x i) :=
  (R.P s w h x).congr fun i _ j _ => by rw [R.symm]
theorem Pos.summin {s : Finset ι} {K : ι → ι → ℝ} {G : ℕ → ι → ι → ℝ} (r : ι → ℕ) (h : ∀ k, Pos s fun i j => G k i j * K i j) : Pos s fun i j => (∑ k ∈ range (min (r i) (r j)), G k i j) * K i j := by
  refine (Pos.sum (range (s.sup r)) fun k => (h k).scale fun i => if k < r i then 1 else 0).congr fun i a j b => ?_
  --> i : ι;  a : i ∈ s;  j : ι;  b : j ∈ s
  --> ⊢ … = ∑ k ∈ range (s.sup r), ((if k < r i then 1 else 0) * if k < r j then 1 else 0) * (G k i j * K i j)
  rw [sum_mul]; refine sum_subset_zero_on_sdiff (range_mono ((min_le_left _ _).trans (le_sup a))) (fun k hk => ?_) fun k hk => ?_
  --> k : ℕ;  hk : k ∈ range (s.sup r) \ range (min (r i) (r j))
  --> ⊢ ((if k < r i then 1 else 0) * if k < r j then 1 else 0) * (G k i j * K i j) = 0
  · simp only [mem_sdiff, mem_range] at hk; /-> hk : k < s.sup r ∧ ¬k < min (r i) (r j) -/ split_ifs <;> first | omega | simp
  --> k : ℕ;  hk : k ∈ range (min (r i) (r j))
  --> ⊢ G k i j * K i j = ((if k < r i then 1 else 0) * if k < r j then 1 else 0) * (G k i j * K i j)
  · simp only [mem_range, lt_min_iff] at hk; /-> hk : k < r i ∧ k < r j -/ simp [hk]
theorem Pos.cls {s : Finset ι} {K G : ι → ι → ℝ} (r : ι → ℕ) (h : Pos s fun i j => G i j * K i j) : Pos s fun i j => (if r i = r j then G i j else 0) * K i j := by
  refine (Pos.sum (s.image r) fun k => h.scale fun i => if r i = k then 1 else 0).congr fun i a j b => ?_
  --> i : ι;  a : i ∈ s;  j : ι;  b : j ∈ s
  --> ⊢ … = ∑ k ∈ image r s, ((if r i = k then 1 else 0) * if r j = k then 1 else 0) * (G i j * K i j)
  rw [sum_eq_single_of_mem (r j) (mem_image_of_mem r b) fun k _ h => by simp [h.symm]]; /-> ⊢ … = ((if r i = r j then 1 else 0) * if r j = r j then 1 else 0) * (G i j * K i j) -/ simp
end
def d0 : RD := ⟨1, fun _ _ => 0, fun _ _ _ _ => 0⟩
def d1 (p q : ℕ) : RD := ⟨0, fun a b => kd a p * kd b q, fun _ _ _ _ => 0⟩
def d2 (p q r s : ℕ) : RD := ⟨0, fun _ _ => 0, fun a b c d => kd a p * (kd b q * (kd c r * kd d s))⟩
def Lin (L : RD → ℝ) : Prop := ∀ D, L D = L d0 * D.z + ∑ p ∈ range 119, ∑ q ∈ range 119, L (d1 p q) * D.g p q +
  ∑ p ∈ range 119, ∑ q ∈ range 119, ∑ r ∈ range 119, ∑ s ∈ range 119, L (d2 p q r s) * D.G p q r s
theorem Lin.add {L M : RD → ℝ} (a : Lin L) (b : Lin M) : Lin fun D => L D + M D := fun D => by
  --> ⊢ (fun D => L D + M D) D = (fun D => L D + M D) d0 * D.z + ∑ p ∈ range 119, ∑ q ∈ range 119, (fun D => L D + M D) (d1 p q) * D.g p q + ∑ p ∈ range 119, ∑ q ∈ range 119, ∑ r ∈ range 119, ∑ s ∈ range 119, (fun D => L D + M D) (d2 p q r s) * D.G p q r s
  simp only [add_mul, sum_add_distrib]; rw [a D, b D]; ring
theorem Lin.mul {L : RD → ℝ} (c : ℝ) (a : Lin L) : Lin fun D => c * L D := fun D => by
  --> ⊢ (fun D => c * L D) D = (fun D => c * L D) d0 * D.z + ∑ p ∈ range 119, ∑ q ∈ range 119, (fun D => c * L D) (d1 p q) * D.g p q + ∑ p ∈ range 119, ∑ q ∈ range 119, ∑ r ∈ range 119, ∑ s ∈ range 119, (fun D => c * L D) (d2 p q r s) * D.G p q r s
  simp only [mul_assoc, ← mul_sum]; rw [a D]; /-> ⊢ c * (L d0 * D.z + ∑ p ∈ range 119, ∑ q ∈ range 119, L (d1 p q) * D.g p q + ∑ p ∈ range 119, ∑ q ∈ range 119, ∑ r ∈ range 119, ∑ s ∈ range 119, L (d2 p q r s) * D.G p q r s) = c * (L d0 * D.z) + c * ∑ i ∈ range 119, ∑ i_1 ∈ range 119, L (d1 i i_1) * D.g i i_1 + c * ∑ i ∈ range 119, ∑ i_1 ∈ range 119, ∑ i_2 ∈ range 119, ∑ i_3 ∈ range 119, L (d2 i i_1 i_2 i_3) * D.G i i_1 i_2 i_3 -/ ring
theorem Lin.zero : Lin fun _ => 0 := fun D => by simp
theorem Lin.sum {κ : Type} {L : κ → RD → ℝ} (t : Finset κ) (h : ∀ k ∈ t, Lin (L k)) : Lin fun D => ∑ k ∈ t, L k D := by
  simpa only [Finset.sum_fn] using Finset.sum_induction L Lin (fun _ _ => Lin.add) Lin.zero h
theorem Lin.z : Lin fun D => D.z := fun D => by simp [d0, d1, d2]
theorem Lin.g {p q : ℕ} (h : p < 119 ∧ q < 119) : Lin fun D => D.g p q := fun D => by
  --> ⊢ (fun D => D.g p q) D = (fun D => D.g p q) d0 * D.z + ∑ p_1 ∈ range 119, ∑ q_1 ∈ range 119, (fun D => D.g p q) (d1 p_1 q_1) * D.g p_1 q_1 + ∑ p_1 ∈ range 119, ∑ q_1 ∈ range 119, ∑ r ∈ range 119, ∑ s ∈ range 119, (fun D => D.g p q) (d2 p_1 q_1 r s) * D.G p_1 q_1 r s
  simp only [d0, d1, d2, zero_mul, sum_const_zero, mul_assoc, ← mul_sum, sum_kd h.1, sum_kd h.2, zero_add, add_zero]
theorem Lin.G {p q r s : ℕ} (h : p < 119 ∧ q < 119 ∧ r < 119 ∧ s < 119) : Lin fun D => D.G p q r s := fun D => by
  --> ⊢ (fun D => D.G p q r s) D = (fun D => D.G p q r s) d0 * D.z + ∑ p_1 ∈ range 119, ∑ q_1 ∈ range 119, (fun D => D.G p q r s) (d1 p_1 q_1) * D.g p_1 q_1 + ∑ p_1 ∈ range 119, ∑ q_1 ∈ range 119, ∑ r_1 ∈ range 119, ∑ s_1 ∈ range 119, (fun D => D.G p q r s) (d2 p_1 q_1 r_1 s_1) * D.G p_1 q_1 r_1 s_1
  simp only [d0, d1, d2, zero_mul, sum_const_zero, mul_assoc, ← mul_sum, sum_kd h.1, sum_kd h.2.1, sum_kd h.2.2.1, sum_kd h.2.2.2, zero_add, add_zero]
theorem sum_guard (n m : ℕ) (f : ℕ → ℝ) : ∑ x ∈ range n, (if x < m then f x else 0) = ∑ x ∈ range (min n m), f x := by
  rw [← sum_filter]; congr 1; ext; simp
end BN
end
end

-- Module Two
section
noncomputable section
namespace BN
open Real Finset QM Numerics
open MeasureTheory
def trialSub2 : Submodule ℝ (Config 2 → ℝ) where
  carrier := {f | Trial f}
  add_mem' a b := Trial.add a b
  zero_mem' := Trial.zero
  smul_mem' c f (h : Trial f) := show Trial fun x => c * f x by fun_prop
def T2 : Type := trialSub2
instance : AddCommGroup T2 := inferInstanceAs (AddCommGroup trialSub2)
instance : Module ℝ T2 := inferInstanceAs (Module ℝ trialSub2)
def T2.f (f : T2) : Config 2 → ℝ := Subtype.val f
def T2.mk (f : Config 2 → ℝ) (h : Trial f) : T2 := ⟨f, h⟩
@[fun_prop] theorem T2.t (f : T2) : Trial f.f := Subtype.prop f
@[simp] theorem T2.mk_f (f : Config 2 → ℝ) (h : Trial f) : (T2.mk f h).f = f := rfl
@[ext] theorem T2.ext {f g : T2} (h : ∀ x, f.f x = g.f x) : f = g := Subtype.ext (funext h)
@[simp] theorem T2.add_f (f g : T2) : (f + g).f = fun x => f.f x + g.f x := rfl
@[simp] theorem T2.sub_f (f g : T2) : (f - g).f = fun x => f.f x - g.f x := rfl
@[simp] theorem T2.zero_f : (0 : T2).f = fun _ => 0 := rfl
@[simp] theorem T2.smul_f (c : ℝ) (f : T2) : (c • f).f = fun x => c * f.f x := rfl
@[simp] theorem T2.sum_f {ι : Type*} (s : Finset ι) (f : ι → T2) : (∑ i ∈ s, f i).f = fun x => ∑ i ∈ s, (f i).f x := by
  induction s using Finset.cons_induction <;> simp [*]
theorem wsub {w : Space → ℝ} (h : Weight w) {N : ℕ} (i j : Fin N) : Weight fun y : Config N => w (y i - y j) := h.comp (Onto.pair i j)
theorem T2.int {w : Space → ℝ} (h : Weight w) (f g : T2) : Integrable fun y : Config 2 => w (y 0 - y 1) * (f.f y * g.f y) :=
  ((wsub h 0 1).mul_rapid (f.t.mul_tempered g.t.tempered).rapid).integrable
def WB (w : Space → ℝ) (h : Weight w) : Bil T2 := mkSym (fun f g => ∫ y : Config 2, w (y 0 - y 1) * (f.f y * g.f y)) (fun f g => by simp only [mul_comm (f.f _)])
  (fun f g k => by simp only [T2.add_f, add_mul, mul_add]; /-> ⊢ ∫ (y : Config 2), w (y 0 - y 1) * (f.f y * k.f y) + w (y 0 - y 1) * (g.f y * k.f y) = (∫ (y : Config 2), w (y 0 - y 1) * (f.f y * k.f y)) + ∫ (y : Config 2), w (y 0 - y 1) * (g.f y * k.f y) -/ exact integral_add (f.int h k) (g.int h k))
  (fun c f g => by simp only [T2.smul_f, mul_assoc, mul_left_comm _ c, integral_const_mul])
theorem WB_def {w : Space → ℝ} (h : Weight w) (f g : T2) : WB w h f g = ∫ y : Config 2, w (y 0 - y 1) * (f.f y * g.f y) := rfl
theorem WB_comm {w : Space → ℝ} (h : Weight w) (f g : T2) : WB w h f g = WB w h g f := by simp only [WB_def, mul_comm (f.f _)]
theorem weight_WK : Weight WK := (HermiteGaussian.weight_coulomb.add (.const _)).sub (by simpa using (tempered_gsum 2 lc lg0 0).weight)
def ip2 : Bil T2 := WB (fun _ => 1) (.const 1)
def UU : Bil T2 := WB (ker 0) (weight_ker 0)
def WW : Bil T2 := WB WK weight_WK
theorem ip2_comm (f g : T2) : ip2 f g = ip2 g f := WB_comm _ _ _
theorem UU_comm (f g : T2) : UU f g = UU g f := WB_comm _ _ _
theorem ip2_def (f g : T2) : ip2 f g = ∫ y, f.f y * g.f y := by simp only [ip2, WB_def, one_mul]
theorem ip2_nonneg (f : T2) : 0 ≤ ip2 f f := by rw [ip2_def]; /-> ⊢ 0 ≤ ∫ (y : Config 2), f.f y * f.f y -/ exact integral_nonneg fun _ => mul_self_nonneg _
theorem ker_zero (x : Space) : ker 0 x = gsum nu uc ug (‖x‖ ^ 2) := by simp [ker, gsum, kg]
theorem bazley (H : Point.Facts) (u f : T2) : 2 * ip2 f u ≤ WW u u + UU f f := by
  rw [ip2, WW, UU, WB_def, WB_def, WB_def, ← integral_const_mul, ← integral_add (u.int weight_WK u) (f.int (weight_ker 0) f)]
  --> ⊢ ∫ (a : Config 2), 2 * (1 * (f.f a * u.f a)) ≤ ∫ (a : Config 2), WK (a 0 - a 1) * (u.f a * u.f a) + ker 0 (a 0 - a 1) * (f.f a * f.f a)
  refine integral_mono_ae ((f.int (.const 1) u).const_mul 2) ((u.int weight_WK u).add (f.int (weight_ker 0) f)) ?_
  --> ⊢ (fun a => 2 * (1 * (f.f a * u.f a))) ≤ᵐ[volume] fun a => …
  filter_upwards [ae_distinct] with y hy
  --> y : Config 2;  hy : ∀ (i j : Fin 2), i ≠ j → y i ≠ y j
  --> ⊢ 2 * (1 * (f.f y * u.f y)) ≤ WK (y 0 - y 1) * (u.f y * u.f y) + ker 0 (y 0 - y 1) * (f.f y * f.f y)
  obtain ⟨a, b⟩ := u_ok H (norm_nonneg (y 0 - y 1))
  --> a : 0 < gsum nu uc ug (‖y 0 - y 1‖ ^ 2)
  --> b : 0 < ‖y 0 - y 1‖ → 1 ≤ gsum nu uc ug (‖y 0 - y 1‖ ^ 2) * (1 / ‖y 0 - y 1‖ + czero - gsum 2 lc lg (‖y 0 - y 1‖ ^ 2))
  have c : 1 ≤ _ * WK (y 0 - y 1) := b (norm_pos_iff.2 (sub_ne_zero.2 (hy 0 1 (by decide))))
  --> c : 1 ≤ gsum nu uc ug (‖y 0 - y 1‖ ^ 2) * WK (y 0 - y 1)
  rw [← ker_zero] at a c
  --> a : 0 < ker 0 (y 0 - y 1);  c : 1 ≤ ker 0 (y 0 - y 1) * WK (y 0 - y 1)
  refine le_of_mul_le_mul_left ?_ a
  --> ⊢ ker 0 (y 0 - y 1) * (2 * (1 * (f.f y * u.f y))) ≤ ker 0 (y 0 - y 1) * (WK (y 0 - y 1) * (u.f y * u.f y) + ker 0 (y 0 - y 1) * (f.f y * f.f y))
  linarith [sq_nonneg (ker 0 (y 0 - y 1) * f.f y - u.f y), mul_le_mul_of_nonneg_left c (sq_nonneg (u.f y))]
def ten : TF →ₗ[ℝ] TF →ₗ[ℝ] T2 := LinearMap.mk₂ ℝ (fun f g => .mk (fun y => f.f (y 0) * g.f (y 1)) (Trial.pair f.t g.t))
  (by intros; ext; simp [add_mul]) (by intros; ext; simp [mul_assoc]) (by intros; ext; simp [mul_add]) (by intros; ext; /-> c✝ : ℝ;  m✝ n✝ : TF;  x✝ : Config 2  ⊢ (T2.mk (fun y => m✝.f (y 0) * (c✝ • n✝).f (y 1)) ⋯).f x✝ = (c✝ • T2.mk (fun y => m✝.f (y 0) * n✝.f (y 1)) ⋯).f x✝ -/ simp [mul_left_comm])
theorem ten_f (f g : TF) (y : Config 2) : (ten f g).f y = f.f (y 0) * g.f (y 1) := rfl
inductive Lin2 {V : Type} : ((V → V → ℝ) → ℝ) → Prop
  | zero : Lin2 fun _ => 0
  | ev (f g : V) : Lin2 fun B => B f g
  | add {L M} : Lin2 L → Lin2 M → Lin2 fun B => L B + M B
  | mul (c : ℝ) {L} : Lin2 L → Lin2 fun B => c * L B
theorem Lin2.sum {V : Type} {L : ℕ → (V → V → ℝ) → ℝ} (t : Finset ℕ) (h : ∀ k, Lin2 (L k)) : Lin2 fun D => ∑ k ∈ t, L k D := by
  simpa only [Finset.sum_fn] using Finset.sum_induction (s := t) L Lin2 (fun _ _ => Lin2.add) Lin2.zero fun k _ => h k
theorem Lin2.map_add {V : Type} {L : (V → V → ℝ) → ℝ} (h : Lin2 L) (B C : V → V → ℝ) : L (fun f g => B f g + C f g) = L B + L C := by
  induction h with
  --> ⊢ ((fun x => 0) fun f g => B f g + C f g) = (fun x => 0) B + (fun x => 0) C
  | zero => simp
  --> f✝ g✝ : V
  --> ⊢ ((fun B => B f✝ g✝) fun f g => B f g + C f g) = (fun B => B f✝ g✝) B + (fun B => B f✝ g✝) C
  | ev => rfl
  --> a✝¹ : Lin2 L✝;  a✝ : Lin2 M✝;  a : (L✝ fun f g => B f g + C f g) = L✝ B + L✝ C
  --> b : (M✝ fun f g => B f g + C f g) = M✝ B + M✝ C
  --> ⊢ ((fun B => L✝ B + M✝ B) fun f g => B f g + C f g) = (fun B => L✝ B + M✝ B) B + (fun B => L✝ B + M✝ B) C
  | add _ _ a b => simp only [a, b]; /-> ⊢ L✝ B + L✝ C + (M✝ B + M✝ C) = L✝ B + M✝ B + (L✝ C + M✝ C) -/ ring
  --> c✝ : ℝ;  a✝ : Lin2 L✝;  a : (L✝ fun f g => B f g + C f g) = L✝ B + L✝ C
  --> ⊢ ((fun B => c✝ * L✝ B) fun f g => B f g + C f g) = (fun B => c✝ * L✝ B) B + (fun B => c✝ * L✝ B) C
  | mul _ _ a => simp only [a]; /-> ⊢ c✝ * (L✝ B + L✝ C) = c✝ * L✝ B + c✝ * L✝ C -/ ring
theorem Lin2.map_sum {V ι : Type} {L : (V → V → ℝ) → ℝ} (h : Lin2 L) (s : Finset ι) (B : ι → V → V → ℝ) : L (fun f g => ∑ i ∈ s, B i f g) = ∑ i ∈ s, L (B i) := by
  induction h with
  --> ⊢ ((fun x => 0) fun f g => ∑ i ∈ s, B i f g) = ∑ i ∈ s, (fun x => 0) (B i)
  | zero => simp
  --> f✝ g✝ : V  ⊢ ((fun B => B f✝ g✝) fun f g => ∑ i ∈ s, B i f g) = ∑ i ∈ s, (fun B => B f✝ g✝) (B i)
  | ev => rfl
  --> a✝¹ : Lin2 L✝;  a✝ : Lin2 M✝;  a : (L✝ fun f g => ∑ i ∈ s, B i f g) = ∑ i ∈ s, L✝ (B i)
  --> b : (M✝ fun f g => ∑ i ∈ s, B i f g) = ∑ i ∈ s, M✝ (B i)
  --> ⊢ ((fun B => L✝ B + M✝ B) fun f g => ∑ i ∈ s, B i f g) = ∑ i ∈ s, (fun B => L✝ B + M✝ B) (B i)
  | add _ _ a b => simp only [a, b, sum_add_distrib]
  --> c✝ : ℝ;  a✝ : Lin2 L✝;  a : (L✝ fun f g => ∑ i ∈ s, B i f g) = ∑ i ∈ s, L✝ (B i)
  --> ⊢ ((fun B => c✝ * L✝ B) fun f g => ∑ i ∈ s, B i f g) = ∑ i ∈ s, (fun B => c✝ * L✝ B) (B i)
  | mul _ _ a => simp only [a, mul_sum]
section
variable {ψ : Config 13 → ℝ}
def fock (t : Test ψ) (P : Pauli 7 ψ) (n : ∫ x, ψ x ^ 2 = 1) : Rep Fock (fun _ : TF => True) (fun f g => ip f g) where
  B := innerₗ Fock
  symm x y := real_inner_comm y x
  pos x := real_inner_self_nonneg (x := x)
  a s f := Fock.destroy s f.f
  c s f := Fock.create s f.f
  v := Fock.embed 7 ψ
  one := (Fock.inner_embed P t.rapid t.rapid).trans (by simpa only [sq] using n)
  adj s p x y := by apply Fock.inner_create
  aa p q s t x := by apply Fock.destroy_destroy
  ac p q _ _ s t x := Fock.destroy_create s t x p.t.rapid q.t.rapid
theorem lift_one (H : Point.Facts) (t : Test ψ) (P : Pauli 7 ψ) (n : ∫ x, ψ x ^ 2 = 1) {L : (TF → TF → ℝ) → ℝ} (l : Lin2 L)
    (h : ∀ u : TF, L (fun f g => ip u f * ip u g) ≤ Aform u.f) : L (fock t P n).g ≤ ∑ i, ((∫ x, gradSqOf i ψ x) / 2 + ∫ x, V1 (x i) * ψ x ^ 2) := by
  have e : (fock t P n).g = fun f g => ∑ i, rdm₁ ψ i f.f g.f := by
    ext f g; rw [sum_by_spin 7]; /-> f g : TF  ⊢ (fock t P n).g f g = ∑ s ∈ range 2, ∑ i with spin 7 i = s, rdm₁ ψ i f.f g.f -/ exact scongr fun s _ => Fock.inner_destroy₁ s P t.rapid f.t.rapid g.t.rapid
  rw [e, l.map_sum]; refine sum_le_sum fun i _ => ?_
  --> i : Fin 13;  x✝ : i ∈ univ  ⊢ (L fun f g => rdm₁ ψ i f.f g.f) ≤ … + …
  have k : (Slice.one i).Lifts ψ (fun u => L fun f g => (∫ y, f.f y * u y) * ∫ y, g.f y * u y) (L fun f g => rdm₁ ψ i f.f g.f) := by
    clear h; induction l with
    --> ⊢ (Slice.one i).Lifts ψ (fun u => (fun x => 0) …) ((fun x => 0) fun f g => rdm₁ ψ i f.f g.f)
    | zero => simpa using ((Slice.one i).lifts_sq t.rapid).const_mul 0
    --> f g : TF
    --> ⊢ (Slice.one i).Lifts ψ (fun u => (fun B => B f g) …) ((fun B => B f g) fun f g => rdm₁ ψ i f.f g.f)
    | ev f g => simpa using (Slice.one i).lifts_overlaps t.rapid f.t.tempered.weight g.t.tempered.weight
    --> a✝¹ : Lin2 L✝;  a✝ : Lin2 M✝
    --> a : (Slice.one i).Lifts ψ (fun u => L✝ fun f g => (∫ (y : Space), f.f y * u y) * ∫ (y : Space), g.f y * u y) (L✝ fun f g => rdm₁ ψ i f.f g.f)
    --> b : (Slice.one i).Lifts ψ (fun u => M✝ fun f g => (∫ (y : Space), f.f y * u y) * ∫ (y : Space), g.f y * u y) (M✝ fun f g => rdm₁ ψ i f.f g.f)
    --> ⊢ (Slice.one i).Lifts ψ (fun u => (fun B => L✝ B + M✝ B) …) ((fun B => L✝ B + M✝ B) fun f g => rdm₁ ψ i f.f g.f)
    | add _ _ a b => exact a.add b
    --> c : ℝ;  a✝ : Lin2 L✝
    --> a : (Slice.one i).Lifts ψ (fun u => L✝ fun f g => (∫ (y : Space), f.f y * u y) * ∫ (y : Space), g.f y * u y) (L✝ fun f g => rdm₁ ψ i f.f g.f)
    --> ⊢ (Slice.one i).Lifts ψ (fun u => (fun B => c * L✝ B) …) ((fun B => c * L✝ B) fun f g => rdm₁ ψ i f.f g.f)
    | mul c _ a => exact a.const_mul c
  simpa using k.le (((lifts_gradSq t i (.const 1)).div_const 2).add ((Slice.one i).lifts_mean t.rapid weight_V1)) fun x => by
    --> x : Config 13
    --> ⊢ (L fun f g => (∫ (y : Space), f.f y * (fun y => ψ ((Slice.one i).put x y)) y) * ∫ (y : Space), g.f y * (fun y => ψ ((Slice.one i).put x y)) y) ≤ (∫ (y : Space), 1 * gradSq (fun y => ψ ((Slice.one i).put x y)) y) / 2 + ∫ (y : Space), V1 y * (fun y => ψ ((Slice.one i).put x y)) y ^ 2
    have u := (Slice.one i).test t x
    --> u : Test fun y => ψ ((Slice.one i).put x y)
    have := (h (.mk _ u.trial)).trans (Aform_le H u)
    --> this : (L fun f g => (ip (TF.mk (fun y => ψ ((Slice.one i).put x y)) ⋯)) f * (ip (TF.mk (fun y => ψ ((Slice.one i).put x y)) ⋯)) g) ≤ kin (TF.mk (fun y => ψ ((Slice.one i).put x y)) ⋯).f + ∫ (x_1 : Space), V1 x_1 * (TF.mk (fun y => ψ ((Slice.one i).put x y)) ⋯).f x_1 ^ 2
    simp only [ip_comm (TF.mk _ _)] at this
    --> this : (L fun f g => (ip f) … * (ip g) …) ≤ …
    simpa only [ip_def, TF.mk_f, kin, one_mul] using this
def Gam2 (ψ : Config 13 → ℝ) (f g : T2) : ℝ := ∑ i, ∑ j ∈ Iio i, (rdm₂ ψ i j f.f g.f + rdm₂ ψ j i f.f g.f)
theorem lift_two (t : Test ψ) (n : ∫ x, ψ x ^ 2 = 1) {L : (T2 → T2 → ℝ) → ℝ} (l : Lin2 L) (a c : ℝ)
    (h : ∀ u : T2, L (fun f g => ip2 f u * ip2 g u) ≤ a * WW u u + c * ip2 u u) : L (Gam2 ψ) ≤ 2 * a * (∑ i, ∑ j ∈ Iio i, ∫ x, WK (x i - x j) * ψ x ^ 2) + 156 * c := by
  have key (i j : Fin 13) (e : i ≠ j) : (L fun f g => rdm₂ ψ i j f.f g.f) ≤ a * (∫ x, WK (x i - x j) * ψ x ^ 2) + c := by
    have e := Slice.injective_pair e
    --> e : Function.Injective ![i, j]
    have k : (Slice.several _ e).Lifts ψ (fun u => L fun f g => (∫ y, f.f y * u y) * ∫ y, g.f y * u y) (L fun f g => rdm₂ ψ i j f.f g.f) := by
      clear h; induction l with
      --> ⊢ (Slice.several ![i, j] e).Lifts ψ (fun u => (fun x => 0) …) ((fun x => 0) fun f g => rdm₂ ψ i j f.f g.f)
      | zero => simpa using ((Slice.several _ e).lifts_sq t.rapid).const_mul 0
      --> f g : T2
      --> ⊢ (Slice.several ![i, j] e).Lifts ψ (fun u => (fun B => B f g) …) ((fun B => B f g) fun f g => rdm₂ ψ i j f.f g.f)
      | ev f g => simpa using (Slice.several _ e).lifts_overlaps t.rapid f.t.tempered.weight g.t.tempered.weight
      --> a✝¹ : Lin2 L✝;  a✝ : Lin2 M✝
      --> a : (Slice.several ![i, j] e).Lifts ψ (fun u => L✝ fun f g => (∫ (y : Config 2), f.f y * u y) * ∫ (y : Config 2), g.f y * u y) (L✝ fun f g => rdm₂ ψ i j f.f g.f)
      --> b : (Slice.several ![i, j] e).Lifts ψ (fun u => M✝ fun f g => (∫ (y : Config 2), f.f y * u y) * ∫ (y : Config 2), g.f y * u y) (M✝ fun f g => rdm₂ ψ i j f.f g.f)
      --> ⊢ (Slice.several ![i, j] e).Lifts ψ (fun u => (fun B => L✝ B + M✝ B) …) ((fun B => L✝ B + M✝ B) fun f g => rdm₂ ψ i j f.f g.f)
      | add _ _ a b => exact a.add b
      --> a✝ : Lin2 L✝
      --> a : (Slice.several ![i, j] e).Lifts ψ (fun u => L✝ fun f g => (∫ (y : Config 2), f.f y * u y) * ∫ (y : Config 2), g.f y * u y) (L✝ fun f g => rdm₂ ψ i j f.f g.f)
      --> ⊢ (Slice.several ![i, j] e).Lifts ψ (fun u => (fun B => c * L✝ B) …) ((fun B => c * L✝ B) fun f g => rdm₂ ψ i j f.f g.f)
      | mul c _ a => exact a.const_mul c
    --> k : (Slice.several ![i, j] e).Lifts ψ (fun u => L fun f g => (∫ (y : Config 2), f.f y * u y) * ∫ (y : Config 2), g.f y * u y) (L fun f g => rdm₂ ψ i j f.f g.f)
    simpa [n] using k.le ((((Slice.several _ e).lifts_mean t.rapid (wsub weight_WK 0 1)).const_mul a).add (((Slice.several _ e).lifts_sq t.rapid).const_mul c)) fun x => by
      --> x : Config 13
      --> ⊢ (L fun f g => (∫ (y : Config 2), f.f y * (fun y => ψ ((Slice.several ![i, j] e).put x y)) y) * ∫ (y : Config 2), g.f y * (fun y => ψ ((Slice.several ![i, j] e).put x y)) y) ≤ (a * ∫ (y : Config (Nat.succ 0).succ), WK (y 0 - y 1) * (fun y => ψ ((Slice.several ![i, j] e).put x y)) y ^ 2) + c * ∫ (y : Config (Nat.succ 0).succ), (fun y => ψ ((Slice.several ![i, j] e).put x y)) y ^ 2
      simpa only [ip2_def, WW, WB_def, T2.mk_f, sq] using h (.mk _ ((Slice.several _ e).test t x).trial)
  unfold Gam2; simp only [l.map_sum, l.map_add]
  --> ⊢ ∑ x, ∑ x_1 < x, ((L fun f g => rdm₂ ψ x x_1 f.f g.f) + L fun f g => rdm₂ ψ x_1 x f.f g.f) ≤ …
  calc _ ≤ ∑ i : Fin 13, ∑ j ∈ Iio i, (2 * a * (∫ x, WK (x i - x j) * ψ x ^ 2) + 2 * c) := sum_le_sum fun i _ => sum_le_sum fun j e => by
        --> i : Fin 13;  x✝ : i ∈ univ;  j : Fin 13;  e : j ∈ Iio i
        --> ⊢ ((L fun f g => rdm₂ ψ i j f.f g.f) + L fun f g => rdm₂ ψ j i f.f g.f) ≤ (2 * a * …) + 2 * c
        have p := key i j (mem_Iio.1 e).ne'; have q := key j i (mem_Iio.1 e).ne
        --> p : (L fun f g => rdm₂ ψ i j f.f g.f) ≤ (a * ∫ (x : Config 13), WK (x i - x j) * ψ x ^ 2) + c
        --> q : (L fun f g => rdm₂ ψ j i f.f g.f) ≤ (a * ∫ (x : Config 13), WK (x j - x i) * ψ x ^ 2) + c
        have (x : Config 13) : WK (x j - x i) = WK (x i - x j) := by simp only [WK, norm_sub_rev]
        simp only [this] at q; /-> q : (L fun f g => rdm₂ ψ j i f.f g.f) ≤ (a * ∫ (x : Config 13), WK (x i - x j) * ψ x ^ 2) + c -/ linarith
    _ = _ := by
      simp only [sum_add_distrib, ← mul_sum]; congr 1
      --> ⊢ 2 * ∑ i, ∑ i < i, c = 156 * c
      simp only [sum_const, ← sum_smul, Fin.card_Iio]; rw [show ∑ i : Fin 13, i.val = 78 from rfl]; /-> ⊢ 2 * 78 • c = 156 * c -/ ring
theorem Gam2_bil (t : Test ψ) (n : ∫ x, ψ x ^ 2 = 1) : ∃ G : Bil T2, Gam2 ψ = fun f g => G f g := by
  have le {L M : (T2 → T2 → ℝ) → ℝ} (l : Lin2 L) (m : Lin2 M) (h : ∀ u, L (fun f g => ip2 f u * ip2 g u) = M (fun f g => ip2 f u * ip2 g u)) : L (Gam2 ψ) ≤ M (Gam2 ψ) := by
    linarith [lift_two t n (l.add (m.mul (-1))) 0 0 fun u => by simp [h]]
  have eq {L M : (T2 → T2 → ℝ) → ℝ} (l : Lin2 L) (m : Lin2 M) (h) := (le l m h).antisymm (le m l fun u => (h u).symm)
  --> eq : ∀ {L M : (T2 → T2 → ℝ) → ℝ}, Lin2 L → Lin2 M → (∀ (u : T2), (L fun f g => (ip2 f) u * (ip2 g) u) = M fun f g => (ip2 f) u * (ip2 g) u) → L (Gam2 ψ) = M (Gam2 ψ)
  exact ⟨mkSym (Gam2 ψ) (fun f g => eq (.ev f g) (.ev g f) fun u => mul_comm _ _) (fun f g h => eq (.ev (f + g) h) (.add (.ev f h) (.ev g h)) fun u => by simp [add_mul])
    fun c f g => eq (.ev (c • f) g) (.mul c (.ev f g)) fun u => by simp [mul_assoc], rfl⟩
theorem Gam2_ten (t : Test ψ) (P : Pauli 7 ψ) (n : ∫ x, ψ x ^ 2 = 1) (f g h k : TF) : Gam2 ψ (ten f g) (ten h k) = (fock t P n).G f g h k := by
  rw [Gam2, sum_pairs_by_spin 7 fun i j => rdm₂ ψ i j _ _]
  --> ⊢ ∑ s ∈ range 2, ∑ t ∈ range 2, ∑ i with spin 7 i = s, ∑ j with spin 7 j = t ∧ j ≠ i, rdm₂ ψ i j ((ten f) g).f ((ten h) k).f = (fock t P n).G f g h k
  exact scongr fun s _ => scongr fun r _ => (Fock.inner_destroy₂ s r P t.rapid f.t.rapid g.t.rapid h.t.rapid k.t.rapid).symm
theorem energy_ge (t : Test ψ) (n : ∫ x, ψ x ^ 2 = 1) : econst + ∑ i, ((∫ x, gradSqOf i ψ x) / 2 + ∫ x, V1 (x i) * ψ x ^ 2) +
    (∑ i, ∑ j ∈ Iio i, ∫ x, WK (x i - x j) * ψ x ^ 2) ≤ (molecule 13 7 nuclei).energy ψ := by
  have w := (regular_molecule 13 7 nuclei).weight
  --> w : Weight (molecule 13 7 nuclei).potential
  have I {v : Config 13 → ℝ} (h : Weight v) : Integrable fun x => v x * ψ x ^ 2 := by
    simpa only [sq] using (h.mul_rapid (t.trial.mul_tempered t.trial.tempered).rapid).integrable
  have a (i : Fin 13) : Integrable fun x : Config 13 => V1 (x i) * ψ x ^ 2 := I (weight_V1.comp (Onto.apply i))
  have b (i j : Fin 13) := I (wsub weight_WK i j)
  --> b : ∀ (i j : Fin 13), Integrable (fun x => WK (x i - x j) * ψ x ^ 2) volume
  have b' (i : Fin 13) := integrable_finsetSum (Iio i) fun j _ => b i j
  --> b' : ∀ (i : Fin 13), Integrable (fun a => ∑ i_1 < i, WK (a i - a i_1) * ψ a ^ 2) volume
  have A := integrable_finsetSum univ fun j _ => a j
  --> A : Integrable (fun a => ∑ i, V1 (a i) * ψ a ^ 2) volume
  have B := integrable_finsetSum univ fun j _ => b' j
  --> B : Integrable (fun a => ∑ i, ∑ i_1 < i, WK (a i - a i_1) * ψ a ^ 2) volume
  have C := I (.const econst)
  --> C : Integrable (fun x => econst * ψ x ^ 2) volume
  have := integral_mono ((C.add A).add B) (I w) fun x => by
    --> x : Config 13
    --> ⊢ (((fun x => econst * ψ x ^ 2) + fun a => ∑ i, V1 (a i) * ψ a ^ 2) + fun a => ∑ i, ∑ i_1 < i, WK (a i - a i_1) * ψ a ^ 2) x ≤ (molecule 13 7 nuclei).potential x * ψ x ^ 2
    simpa only [Pi.add_apply, add_mul, sum_mul] using mul_le_mul_of_nonneg_right (pot_lower x) (sq_nonneg (ψ x))
  --> this : ∫ (x : Config 13), (((fun x => econst * ψ x ^ 2) + fun a => ∑ i, V1 (a i) * ψ a ^ 2) + fun a => ∑ i, ∑ i_1 < i, WK (a i - a i_1) * ψ a ^ 2) x ≤ ∫ (x : Config 13), (molecule 13 7 nuclei).potential x * ψ x ^ 2
  rw [integral_add' (C.add A) B, integral_add' C A, integral_const_mul, n, integral_finsetSum _ fun j _ => a j, integral_finsetSum _ fun j _ => b' j] at this
  --> this : (econst * 1 + ∑ i, ∫ (a : Config 13), V1 (a i) * ψ a ^ 2) + ∑ i, ∫ (a : Config 13), … ≤ …
  simp only [fun i => integral_finsetSum (Iio i) fun j _ => b i j] at this
  --> this : … + ∑ x, ∑ i < x, ∫ (a : Config 13), WK (a x - a i) * ψ a ^ 2 ≤ …
  rw [energy_eq w t.trial, sum_add_distrib]; simp only [show ∀ i, (molecule 13 7 nuclei).mass i = 1 from fun _ => rfl, mul_one]; /-> ⊢ econst + (∑ x, (∫ (x_1 : Config 13), gradSqOf x ψ x_1) / 2 + ∑ x, ∫ (x_1 : Config 13), V1 (x_1 x) * ψ x_1 ^ 2) + … ≤ ∑ x, (∫ (x_1 : Config 13), gradSqOf x ψ x_1) / 2 + ∫ (x : Fin 13 → Space), (molecule 13 7 nuclei).potential x * ψ x ^ 2 -/ linarith
end
end BN
end
end

-- Module Mean
section
noncomputable section
namespace BN
open Real Finset QM Numerics
open MeasureTheory
theorem hom_tempered {H : Space → ℝ} {l : ℕ} (S : ContDiff ℝ (⊤ : ℕ∞) H) (h : ∀ (t : ℝ) x, H (t • x) = t ^ l * H x) : Tempered H := by
  have D := S.differentiable (by simp)
  --> D : Differentiable ℝ H
  obtain ⟨C, hC⟩ := (isCompact_closedBall (0 : Space) 1).exists_bound_of_continuousOn (f := fun x => ‖H x‖ + ‖fderiv ℝ H x‖) (S.continuous.norm.add (S.continuous_fderiv (by simp)).norm).continuousOn
  --> C : ℝ;  hC : ∀ x ∈ Metric.closedBall 0 1, ‖‖H x‖ + ‖fderiv ℝ H x‖‖ ≤ C
  refine .of_fderiv D C l fun x => ?_
  --> x : Space  ⊢ ‖H x‖ + ‖fderiv ℝ H x‖ ≤ C * (1 + ‖x‖) ^ l
  have t1 : 1 ≤ 1 + ‖x‖ := by simp
  have t2 : ‖x‖ ≤ 1 + ‖x‖ := by simp
  generalize 1 + ‖x‖ = t at *
  --> t : ℝ;  t1 : 1 ≤ t;  t2 : ‖x‖ ≤ t  ⊢ ‖H x‖ + ‖fderiv ℝ H x‖ ≤ C * t ^ l
  have t0 : 0 < t := by linarith
  obtain ⟨y, rfl⟩ : ∃ y, x = t • y := ⟨t⁻¹ • x, (smul_inv_smul₀ t0.ne' x).symm⟩
  --> ⊢ ‖H (t • y)‖ + ‖fderiv ℝ H (t • y)‖ ≤ C * t ^ l
  rw [norm_smul, norm_of_nonneg t0.le] at t2
  --> t2 : t * ‖y‖ ≤ t
  have c := (le_abs_self _).trans (hC y (by simpa [t0] using t2))
  --> c : ‖H y‖ + ‖fderiv ℝ H y‖ ≤ C
  have a := (D (t • y)).hasFDerivAt.comp y ((hasFDerivAt_id (𝕜 := ℝ) y).const_smul t)
  --> a : HasFDerivAt (H ∘ HSMul.hSMul t) (fderiv ℝ H (t • y) ∘SL (t • ContinuousLinearMap.id ℝ Space)) y
  simp only [Function.comp_def, Pi.smul_apply, id, h] at a
  --> a : HasFDerivAt (fun x => t ^ l * H x) (fderiv ℝ H (t • y) ∘SL (t • ContinuousLinearMap.id ℝ Space)) y
  have b : t • fderiv ℝ H (t • y) = t ^ l • fderiv ℝ H y := by
    ext v; /-> v : Space  ⊢ (t • fderiv ℝ H (t • y)) v = (t ^ l • fderiv ℝ H y) v -/ simpa using congrArg (· v) (a.unique ((D y).hasFDerivAt.const_mul (t ^ l)))
  replace b := congrArg norm b
  --> b : ‖t • fderiv ℝ H (t • y)‖ = ‖t ^ l • fderiv ℝ H y‖
  rw [norm_smul, norm_smul, norm_pow, norm_of_nonneg t0.le] at b
  --> b : t * ‖fderiv ℝ H (t • y)‖ = t ^ l * ‖fderiv ℝ H y‖
  rw [h, norm_mul, norm_pow, norm_of_nonneg t0.le]
  --> ⊢ t ^ l * ‖H y‖ + ‖fderiv ℝ H (t • y)‖ ≤ C * t ^ l
  nlinarith [pow_pos t0 l, norm_nonneg (fderiv ℝ H (t • y))]
theorem mean_value {p : ℝ} (hp : 0 < p) (c : Space) (l : ℕ) : ∀ H : Space → ℝ, ContDiff ℝ (⊤ : ℕ∞) H → (∀ (t : ℝ) x, H (t • x) = t ^ l * H x) → (∀ x, lap H x = 0) →
    ∫ y, H y * exp (-p * ‖y - c‖ ^ 2) = H c * √(π / p) ^ 3 := by
  have G : Trial fun y : Space => exp (-p * ‖y - c‖ ^ 2) := by fun_prop (disch := positivity)
  induction l with
  | zero =>
    --> ⊢ ∀ (H : Space → ℝ), ContDiff ℝ (↑⊤) H → (∀ (t : ℝ) (x : Space), H (t • x) = t ^ 0 * H x) → …
    intro H _ h _
    --> H : Space → ℝ;  a✝¹ : ContDiff ℝ (↑⊤) H;  h : ∀ (t : ℝ) (x : Space), H (t • x) = t ^ 0 * H x
    --> a✝ : ∀ (x : Space), lap H x = 0
    have e (x : Space) : H x = H 0 := by simpa using (h 0 x).symm
    have := (gg hp le_rfl c c).e
    --> this : ∫ (x : Space), rexp (-0 * ‖x - c‖ ^ 2) * rexp (-p * ‖x - c‖ ^ 2) = √(π / (p + 0)) ^ 3 * rexp (-(p * 0 / (p + 0)) * ‖c - c‖ ^ 2)
    simp only [neg_zero, zero_mul, exp_zero, one_mul, add_zero, mul_zero, zero_div, mul_one] at this
    --> this : ∫ (x : Space), rexp (-p * ‖x - c‖ ^ 2) = √(π / p) ^ 3
    rw [show H = fun _ => H 0 from funext e, integral_const_mul, this]
  | succ l ih =>
    --> ih : ∀ (H : Space → ℝ), ContDiff ℝ (↑⊤) H → (∀ (t : ℝ) (x : Space), H (t • x) = t ^ l * H x) → (∀ (x : Space), lap H x = 0) → ∫ (y : Space), H y * rexp (-p * ‖y - c‖ ^ 2) = H c * √(π / p) ^ 3
    --> ⊢ ∀ (H : Space → ℝ), ContDiff ℝ (↑⊤) H → (∀ (t : ℝ) (x : Space), H (t • x) = t ^ (l + 1) * H x) → …
    intro H S h L
    --> H : Space → ℝ;  S : ContDiff ℝ (↑⊤) H;  h : ∀ (t : ℝ) (x : Space), H (t • x) = t ^ (l + 1) * H x
    --> L : ∀ (x : Space), lap H x = 0
    have D := S.differentiable (by simp)
    --> D : Differentiable ℝ H
    have S1 := Calculus.contDiff_pd S
    --> S1 : ∀ (v : Space), ContDiff ℝ (↑⊤) (pd v H)
    have S2 (v w : Space) := Calculus.contDiff_pd (S1 v) w
    --> S2 : ∀ (v w : Space), ContDiff ℝ (↑⊤) (pd w (pd v H))
    have eu (x : Space) : (l + 1 : ℝ) * H x = ∑ k, x k * pd (unit k) H x := by
      have a := (D ((1 : ℝ) • x)).hasFDerivAt.comp_hasDerivAt (1 : ℝ) ((hasDerivAt_id' (1 : ℝ)).smul_const x)
      --> a : HasDerivAt (H ∘ fun y => y • x) ((fderiv ℝ H (1 • x)) (1 • x)) 1
      simp only [Function.comp_def, h, one_smul] at a
      --> a : HasDerivAt (fun x_1 => x_1 ^ (l + 1) * H x) ((fderiv ℝ H x) x) 1
      have b := a.unique ((hasDerivAt_pow (l + 1) (1 : ℝ)).mul_const (H x))
      --> b : (fderiv ℝ H x) x = ↑(l + 1) * 1 ^ (l + 1 - 1) * H x
      have e : ∑ k, x k • unit k = x := by ext i; /-> i : Fin 3  ⊢ (∑ k, x.ofLp k • unit k).ofLp i = x.ofLp i -/ simp [unit, Pi.single_apply]
      have := congrArg (fderiv ℝ H x) e
      --> this : (fderiv ℝ H x) (∑ k, x.ofLp k • unit k) = (fderiv ℝ H x) x
      simpa [pd, b] using this.symm
    have ho (v : Space) (t : ℝ) (x : Space) : pd v H (t • x) = t ^ l * pd v H x := by
      have C := (S1 v).continuous
      --> C : Continuous (pd v H)
      refine congrFun (Continuous.ext_on (dense_compl_singleton 0) (f := fun t : ℝ => pd v H (t • x)) (g := fun t => t ^ l * pd v H x) (C.comp (by fun_prop)) (by fun_prop) fun t ht => ?_) t
      --> ht : t ∈ {0}ᶜ  ⊢ (fun t => pd v H (t • x)) t = (fun t => t ^ l * pd v H x) t
      have a := (D (t • x)).hasFDerivAt.comp x ((hasFDerivAt_id (𝕜 := ℝ) x).const_smul t)
      --> a : HasFDerivAt (H ∘ HSMul.hSMul t) (fderiv ℝ H (t • x) ∘SL (t • ContinuousLinearMap.id ℝ Space)) x
      simp only [Function.comp_def, Pi.smul_apply, id, h] at a
      --> a : HasFDerivAt (fun x => t ^ (l + 1) * H x) (fderiv ℝ H (t • x) ∘SL (t • ContinuousLinearMap.id ℝ Space)) x
      have b := congrArg (· v) (a.unique ((D x).hasFDerivAt.const_mul (t ^ (l + 1))))
      --> b : (fderiv ℝ H (t • x) ∘SL (t • ContinuousLinearMap.id ℝ Space)) v = (t ^ (l + 1) • fderiv ℝ H x) v
      simp at b; apply mul_left_cancel₀ (show t ≠ 0 from ht); simp only [pd, b]; /-> b : t * (fderiv ℝ H (t • x)) v = t ^ (l + 1) * (fderiv ℝ H x) v  ⊢ t ^ (l + 1) * (fderiv ℝ H x) v = t * (t ^ l * (fderiv ℝ H x) v) -/ ring
    have ha (v x : Space) : lap (pd v H) x = 0 := by
      have cm {f : Space → ℝ} (t : ContDiff ℝ (⊤ : ℕ∞) f) (w : Space) : pd w (pd v f) = pd v (pd w f) := funext fun _ => pd_comm t _
      have : pd v (lap H) x = 0 := by rw [show lap H = fun _ => 0 from funext L]; /-> ⊢ pd v (fun x => 0) x = 0 -/ simp [pd]
      rw [← this]; unfold lap; simp only [cm S, fun w => cm (S1 w)]
      --> ⊢ ∑ x_1, pd v (pd (unit x_1) (pd (unit x_1) H)) x = pd v (fun x => ∑ k, pd (unit k) (pd (unit k) H) x) x
      rw [pd_sum _ fun k _ => (S2 _ _).differentiable (by simp) x]
    have T (v : Space) := hom_tempered (S1 v) (ho v)
    --> T : ∀ (v : Space), Tempered (pd v H)
    have I {f : Space → ℝ} (t : Tempered f) := (tmul t G).integrable
    --> I : ∀ {f : Space → ℝ}, Tempered f → Integrable (fun x => f x * rexp (-p * ‖x - c‖ ^ 2)) volume
    have X (k : Fin 3) : Tempered fun y : Space => y k * pd (unit k) H y := by have := T (unit k); /-> this : Tempered (pd (unit k) H) -/ fun_prop
    have k1 (k : Fin 3) : 2 * p * ∫ y, y k * pd (unit k) H y * exp (-p * ‖y - c‖ ^ 2) = 2 * p * (c k * pd (unit k) H c * √(π / p) ^ 3) + ∫ y, pd (unit k) (pd (unit k) H) y * exp (-p * ‖y - c‖ ^ 2) := by
      have b := by_parts (T (unit k)) G (unit k)
      --> b : ∫ (x : Space), pd (unit k) H x * pd (unit k) (fun y => rexp (-p * ‖y - c‖ ^ 2)) x = -∫ (x : Space), pd (unit k) (pd (unit k) H) x * rexp (-p * ‖x - c‖ ^ 2)
      have e (y : Space) : pd (unit k) H y * pd (unit k) (fun y => exp (-p * ‖y - c‖ ^ 2)) y = 2 * p * c k * (pd (unit k) H y * exp (-p * ‖y - c‖ ^ 2)) - 2 * p * (y k * pd (unit k) H y * exp (-p * ‖y - c‖ ^ 2)) := by
        rw [pd_comp (f := fun y : Space => ‖y - c‖ ^ 2) ((hasDerivAt_id' _).const_mul (-p)).exp (hasFDerivAt_sub_const c).norm_sq.differentiableAt, pd_norm_sq]; /-> ⊢ pd (unit k) H y * (rexp (-p * ‖y - c‖ ^ 2) * (-p * 1) * (2 * (y.ofLp k - c.ofLp k))) = … -/ ring
      simp only [e] at b
      --> b : ∫ (x : Space), 2 * p * c.ofLp k * (pd (unit k) H x * rexp (-p * ‖x - c‖ ^ 2)) - 2 * p * (x.ofLp k * pd (unit k) H x * rexp (-p * ‖x - c‖ ^ 2)) = …
      rw [integral_sub ((I (T _)).const_mul _) ((I (X k)).const_mul _), integral_const_mul, integral_const_mul, ih _ (S1 _) (ho _) (ha _)] at b; /-> b : 2 * p * c.ofLp k * (pd (unit k) H c * √(π / p) ^ 3) - 2 * p * ∫ (a : Space), a.ofLp k * pd (unit k) H a * rexp (-p * ‖a - c‖ ^ 2) = … -/ linarith
    have J (k : Fin 3) : Integrable fun y => pd (unit k) (pd (unit k) H) y * exp (-p * ‖y - c‖ ^ 2) := by
      have := Slow.pd (T (unit k)) (unit k)
      --> this : Slow (pd (unit k) (pd (unit k) H))
      first | exact (this.mul_rapid G.rapid).integrable | exact (G.rapid.slow_mul this).integrable | exact this.weight.integrable_mul G.rapid | fun_prop
    have := sum_congr (s₁ := univ) rfl fun k _ => k1 k
    --> this : ∑ k, 2 * p * ∫ (y : Space), y.ofLp k * pd (unit k) H y * rexp (-p * ‖y - c‖ ^ 2) = ∑ k, (2 * p * (c.ofLp k * pd (unit k) H c * √(π / p) ^ 3) + ∫ (y : Space), pd (unit k) (pd (unit k) H) y * rexp (-p * ‖y - c‖ ^ 2))
    rw [sum_add_distrib, ← mul_sum, ← mul_sum, ← integral_finsetSum _ fun k _ => I (X k), ← integral_finsetSum _ fun k _ => J k] at this
    --> this : 2 * p * ∫ (a : Space), ∑ i, a.ofLp i * pd (unit i) H a * rexp (-p * ‖a - c‖ ^ 2) = 2 * p * ∑ i, c.ofLp i * pd (unit i) H c * √(π / p) ^ 3 + ∫ (a : Space), ∑ i, pd (unit i) (pd (unit i) H) a * rexp (-p * ‖a - c‖ ^ 2)
    unfold lap at L
    --> L : ∀ (x : Space), ∑ k, pd (unit k) (pd (unit k) H) x = 0
    simp only [← sum_mul, ← eu, L, zero_mul, integral_zero, add_zero] at this
    --> this : 2 * p * ∫ (a : Space), (↑l + 1) * H a * rexp (-p * ‖a - c‖ ^ 2) = 2 * p * ((↑l + 1) * H c * √(π / p) ^ 3)
    simp only [mul_assoc (l + 1 : ℝ), integral_const_mul] at this
    --> this : 2 * p * ((↑l + 1) * ∫ (a : Space), H a * rexp (-p * ‖a - c‖ ^ 2)) = 2 * p * ((↑l + 1) * (H c * √(π / p) ^ 3))
    exact mul_left_cancel₀ (by positivity) (mul_left_cancel₀ (by positivity) this)
theorem conv_SH {t l : ℕ} (h : tm t ≤ l) {q g : ℝ} (hq : 0 < q + g) (z : ℝ) (x : Space) :
    ∫ y, exp (-g * ‖y - x‖ ^ 2) * (SH t l z y * ga q z y) = √(π / (q + g)) ^ 3 * (g / (q + g)) ^ l * (SH t l z x * ga (q * g / (q + g)) z x) := by
  have m := mean_value hq ((g / (q + g)) • (x - zv z)) l _ (contDiff_solidHarmonic l (tmz t)) (solidHarmonic_smul (tmz_mem h)) (lap_solidHarmonic _ _)
  --> m : ∫ (y : Space), solidHarmonic l (tmz t) y * rexp (-(q + g) * ‖y - (g / (q + g)) • (x - zv z)‖ ^ 2) = solidHarmonic l (tmz t) ((g / (q + g)) • (x - zv z)) * √(π / (q + g)) ^ 3
  have e (y : Space) : exp (-g * ‖y + zv z - x‖ ^ 2) * (SH t l z (y + zv z) * ga q z (y + zv z)) = ga (q * g / (q + g)) z x * (solidHarmonic l (tmz t) y * exp (-(q + g) * ‖y - (g / (q + g)) • (x - zv z)‖ ^ 2)) := by
    simp only [SH, ga, add_sub_cancel_right, mul_left_comm (exp _) (solidHarmonic _ _ _), ← exp_add]; congr 2
    --> ⊢ -g * ‖y + zv z - x‖ ^ 2 + -q * ‖y‖ ^ 2 = -(q * g / (q + g)) * ‖x - zv z‖ ^ 2 + -(q + g) * …
    simp only [nsq3, PiLp.sub_apply, PiLp.add_apply, PiLp.smul_apply, smul_eq_mul]; field_simp; ring
  rw [← integral_add_right_eq_self _ (zv z)]; simp only [e]
  --> ⊢ ∫ (x_1 : Space), ga (q * g / (q + g)) z x * (solidHarmonic l (tmz t) x_1 * rexp (-(q + g) * ‖x_1 - (g / (q + g)) • (x - zv z)‖ ^ 2)) ∂volume = …
  rw [integral_const_mul, m, solidHarmonic_smul (tmz_mem h), SH]; /-> ⊢ ga (q * g / (q + g)) z x * ((g / (q + g)) ^ l * solidHarmonic l (tmz t) (x - zv z) * √(π / (q + g)) ^ 3) = … * (solidHarmonic l (tmz t) (x - zv z) * ga (q * g / (q + g)) z x) -/ ring
end BN
end
end

-- Module Cusp
def Cusp.Facts : Prop :=
  (∀ «A» : ℕ, «A» < (3 : ℕ) → (∀ «i» : ℕ, «i» < ((Numerics.«cnn» «A») + (Numerics.«cgn» «A»)) → (∀ «o» : ℕ, «o» < (2 : ℕ) → ((Numerics.«tok» «A» (Numerics.«cuS» «A» «i») (Numerics.«cul» «A» «i») (Numerics.«cid» «A» «i» «o»)) = (1 : ℕ))))) ∧
  (∀ «A» : ℕ, «A» < (3 : ℕ) → … (the rest restates the numerics in Lean)
section
noncomputable section
namespace BN
open Real Finset QM Numerics
open MeasureTheory
theorem pwp_eq (S a b l e f : ℕ) : pwp S a b l e f = pwp0 S a b l e f := by unfold pwp; split_ifs with h; simp only [pwpT, h, if_true]; /-> h : ¬(pwpC S a b l e f = 1 ∧ pwS (pwi S a) = S ∧ pwa (pwi S a) = a ∧ pwb (pwi S a) = b ∧ ppl (pwi S a / 120) (ppj l e f) = l ∧ ppe (pwi S a / 120) (ppj l e f) = e ∧ ppf (pwi S a / 120) (ppj l e f) = f)  ⊢ pwp0 S a b l e f = pwp0 S a b l e f -/ rfl
theorem pwm_eq0 (S a b k e : ℕ) : pwm S a b k e = pwm0 S a b k e := by unfold pwm; split_ifs with h; simp only [pwmT, h, if_true]; /-> h : ¬(pwmC S a b k e = 1 ∧ pwS (pwi S a) = S ∧ pwa (pwi S a) = a ∧ pwb (pwi S a) = b ∧ pwk (pwi S a / 120) (pwj k e) = k ∧ pwe (pwi S a / 120) (pwj k e) = e)  ⊢ pwm0 S a b k e = pwm0 S a b k e -/ rfl
theorem pwm_eq (S a b k e : ℕ) : pwm S a b k e = pw2 k (gam S) (xa a) (xa b + xa e) := by simp only [pwm_eq0, pwm0, pwp_eq, pwp0, pw2, pw1]
theorem gam0 (S : ℕ) : 0 ≤ gam S := by unfold gam; /-> ⊢ 0 ≤ if S < 2 then 0 else |taug (S - 2)| -/ split_ifs <;> simp
theorem wga {g : ℝ} (h : 0 ≤ g) : Weight fun x : Space => exp (-g * ‖x‖ ^ 2) := (Tempered.gaussian (by fun_prop) h).weight
def mg (S : ℕ) (f : T2) : T2 := .mk (fun y => exp (-gam S * ‖y 0 - y 1‖ ^ 2) * f.f y) (f.t.tempered_mul (Tempered.gaussian (by fun_prop) (gam0 S)))
theorem mg_zero (f : T2) : mg 0 f = f := by ext; /-> x✝ : Config 2  ⊢ (mg 0 f).f x✝ = f.f x✝ -/ simp [mg, gam]
def JG (g : ℝ) (f k : TF) : ℝ := ∫ x, f.f x * ∫ y, exp (-g * ‖y - x‖ ^ 2) * k.f y
theorem int_two (F : Space × Space → ℝ) : ∫ y : Config 2, F (y 0, y 1) = ∫ z, F z ∂volume.prod volume := (volume_preserving_finTwoArrow Space).integral_comp' F
theorem WB_mg {g : ℝ} (h : 0 ≤ g) (S T : ℕ) (a b c d : TF) : WB _ (wga h) (mg S (ten a b)) (mg T (ten c d)) = JG (g + (gam S + gam T)) (pmul a c) (pmul b d) := by
  have := integral_prod _ (HermiteGaussian.integrable_pair (wga (add_nonneg h (add_nonneg (gam0 S) (gam0 T)))) (pmul a c).t.rapid (pmul b d).t.rapid)
  --> this : ∫ (z : Space × Space), rexp (-(g + (gam S + gam T)) * ‖z.1 - z.2‖ ^ 2) * (((pmul a) c).f z.1 * ((pmul b) d).f z.2) ∂volume.prod volume = ∫ (x : Space) (y : Space), rexp (-(g + (gam S + gam T)) * ‖(x, y).1 - (x, y).2‖ ^ 2) * (((pmul a) c).f (x, y).1 * ((pmul b) d).f (x, y).2)
  rw [← int_two] at this
  --> this : ∫ (y : Config 2), rexp (-(g + (gam S + gam T)) * ‖(y 0, y 1).1 - (y 0, y 1).2‖ ^ 2) * (((pmul a) c).f (y 0, y 1).1 * ((pmul b) d).f (y 0, y 1).2) = …
  refine Eq.trans ?_ (this.trans ?_)
  --> ⊢ … = ∫ (y : Config 2), rexp (-(g + (gam S + gam T)) * ‖(y 0, y 1).1 - (y 0, y 1).2‖ ^ 2) * (((pmul a) c).f (y 0, y 1).1 * ((pmul b) d).f (y 0, y 1).2)
  · rw [WB_def]; congr 1; ext y; simp only [mg, T2.mk_f, ten_f, pmul_f, neg_add, add_mul, exp_add]; /-> y : Config 2  ⊢ rexp (-g * ‖y 0 - y 1‖ ^ 2) * (rexp (-gam S * ‖y 0 - y 1‖ ^ 2) * (a.f (y 0) * b.f (y 1)) * (rexp (-gam T * ‖y 0 - y 1‖ ^ 2) * (c.f (y 0) * d.f (y 1)))) = rexp (-g * ‖y 0 - y 1‖ ^ 2) * (rexp (-gam S * ‖y 0 - y 1‖ ^ 2) * rexp (-gam T * ‖y 0 - y 1‖ ^ 2)) * (a.f (y 0) * c.f (y 0) * (b.f (y 1) * d.f (y 1))) -/ ring
  --> ⊢ ∫ (x : Space) (y : Space), rexp (-(g + (gam S + gam T)) * ‖(x, y).1 - (x, y).2‖ ^ 2) * (((pmul a) c).f (x, y).1 * ((pmul b) d).f (x, y).2) = …
  · unfold JG; congr 1; ext x; rw [← integral_const_mul]; congr 1; ext y; rw [norm_sub_rev]; /-> x y : Space  ⊢ rexp (-(g + (gam S + gam T)) * ‖(x, y).2 - (x, y).1‖ ^ 2) * … = ((pmul a) c).f x * (rexp (-(g + (gam S + gam T)) * ‖y - x‖ ^ 2) * ((pmul b) d).f y) -/ ring
theorem ip2_mg (S T : ℕ) (a b c d : TF) : ip2 (mg S (ten a b)) (mg T (ten c d)) = JG (gam S + gam T) (pmul a c) (pmul b d) := by
  simpa [WB_def, ip2_def] using WB_mg le_rfl S T a b c d
theorem UU_mg (S T : ℕ) (a b c d : TF) : UU (mg S (ten a b)) (mg T (ten c d)) = ∑ k ∈ range nu, uc k * JG (ug k + (gam S + gam T)) (pmul a c) (pmul b d) := by
  have u (k : ℕ) : 0 ≤ ug k := abs_nonneg _
  simp only [← WB_mg (u _), UU, WB_def, ker_zero, gsum, sum_mul, mul_assoc, ← integral_const_mul]
  --> ⊢ ∫ (y : Config 2), ∑ x ∈ range nu, uc x * (rexp (-ug x * ‖y 0 - y 1‖ ^ 2) * ((mg S ((ten a) b)).f y * (mg T ((ten c) d)).f y)) = ∑ x ∈ range nu, ∫ (a_1 : Config 2), uc x * (rexp (-ug x * ‖a_1 0 - a_1 1‖ ^ 2) * ((mg S ((ten a) b)).f a_1 * (mg T ((ten c) d)).f a_1))
  exact integral_finsetSum _ fun k _ => (T2.int (wga (u k)) _ _).const_mul _
theorem UU_II {S : ℕ} (h : S ≠ 1) (a b c d : TF) : UU (mg S (ten a b)) (ten c d) = II S (pmul a c) (pmul b d) := by
  have (x : Space) : ker S x = ker 0 x * exp (-gam S * ‖x‖ ^ 2) := by
    rw [ker_zero, ker, if_neg h]; simp only [gsum, sum_mul, mul_assoc, ← exp_add, ← add_mul, ← neg_add]; /-> ⊢ ∑ k ∈ range nu, uc k * rexp (-kg S k * ‖x‖ ^ 2) = ∑ x_1 ∈ range nu, uc x_1 * rexp (-(ug x_1 + gam S) * ‖x‖ ^ 2) -/ rfl
  rw [II_def, ← int_two, UU, WB_def]; congr 1; ext y; simp only [this, mg, T2.mk_f, ten_f, pmul_f]; /-> y : Config 2  ⊢ ker 0 (y 0 - y 1) * (rexp (-gam S * ‖y 0 - y 1‖ ^ 2) * (a.f (y 0) * b.f (y 1)) * (c.f (y 0) * d.f (y 1))) = ker 0 (y 0 - y 1) * rexp (-gam S * ‖y 0 - y 1‖ ^ 2) * (a.f (y 0) * c.f (y 0) * (b.f (y 1) * d.f (y 1))) -/ ring
theorem prim00 (e : ℕ) (x : Space) : (prim 0 e 0).f x = ynorm 0 0 * ga (xa e) (xz e) x := by
  rw [prim_f, SH_eq]; /-> ⊢ ynorm 0 (tm 0) * Ph 0 x * legendreFactor (tm 0) (x.ofLp 2 - xz e) (rho x + (x.ofLp 2 - xz e) ^ 2) (0 - tm 0) * ga (xa e) (xz e) x = ynorm 0 0 * ga (xa e) (xz e) x -/ simp [leg_eq, tm, Ph, Lc, Lr, kd, Harmonic.planar, Harmonic.phase, tmz]
theorem JG_ee {g : ℝ} (h : 0 ≤ g) (a b c d : ℕ) : JG g (pmul (prim 0 a 0) (prim 0 c 0)) (pmul (prim 0 b 0) (prim 0 d 0)) = Gee g a b c d := by
  have P (a c : ℕ) := add_pos (xa_pos a) (xa_pos c)
  --> P : ∀ (a c : ℕ), 0 < xa a + xa c
  have e (a c : ℕ) (x : Space) : (pmul (prim 0 a 0) (prim 0 c 0)).f x = Gk a c * ga (xa a + xa c) (Gc a c) x := by
    simp only [pmul_f]; rw [prim00, prim00, mul_mul_mul_comm, ga_mul (P a c), Gk, Gc]; /-> ⊢ ynorm 0 0 * ynorm 0 0 * (rexp (-(xa a * xa c / (xa a + xa c)) * (xz a - xz c) ^ 2) * ga (xa a + xa c) ((xa a * xz a + xa c * xz c) / (xa a + xa c)) x) = ynorm 0 0 ^ 2 * rexp (-(xa a * xa c / (xa a + xa c)) * (xz a - xz c) ^ 2) * ga (xa a + xa c) ((xa a * xz a + xa c * xz c) / (xa a + xa c)) x -/ ring_nf
  have Q := P b d
  --> Q : 0 < xa b + xa d
  refine (((gg (P a c) (q := (xa b + xa d) * g / (xa b + xa d + g)) (by positivity) (zv (Gc a c)) (zv (Gc b d))).mul (Gk a c * Gk b d * √(π / (xa b + xa d + g)) ^ 3)).congr (fun x => ?_) ?_).e
  --> x : Space
  --> ⊢ Gk a c * Gk b d * √(π / (xa b + xa d + g)) ^ 3 * (rexp (-((xa b + xa d) * g / (xa b + xa d + g)) * ‖x - zv (Gc b d)‖ ^ 2) * rexp (-(xa a + xa c) * ‖x - zv (Gc a c)‖ ^ 2)) = ((pmul (prim 0 a 0)) (prim 0 c 0)).f x * ∫ (y : Space), rexp (-g * ‖y - x‖ ^ 2) * ((pmul (prim 0 b 0)) (prim 0 d 0)).f y
  · simp only [e, mul_left_comm _ (Gk b d), integral_const_mul, ga, (gg Q h _ _).e, norm_sub_rev (zv _) x]; /-> ⊢ … = Gk b d * (Gk a c * rexp (-(xa a + xa c) * ‖x - zv (Gc a c)‖ ^ 2) * (√(π / (xa b + xa d + g)) ^ 3 * rexp (-((xa b + xa d) * g / (xa b + xa d + g)) * ‖x - zv (Gc b d)‖ ^ 2))) -/ ring
  --> ⊢ Gk a c * Gk b d * √(π / (xa b + xa d + g)) ^ 3 * (√(π / (xa a + xa c + (xa b + xa d) * g / (xa b + xa d + g))) ^ 3 * rexp (-((xa a + xa c) * ((xa b + xa d) * g / (xa b + xa d + g)) / (xa a + xa c + (xa b + xa d) * g / (xa b + xa d + g))) * ‖zv (Gc a c) - zv (Gc b d)‖ ^ 2)) = Gee g a b c d
  · rw [dist_zv, sq_abs, Gee, G6, G3]; /-> ⊢ … * (… * rexp (… * (Gc a c - Gc b d) ^ 2)) = Gk a c * Gk b d * (√(π / (xa b + xa d + g)) ^ 3 * (√(π / (xa a + xa c + (xa b + xa d) * g / (xa b + xa d + g))) ^ 3 * rexp (-((xa a + xa c) * ((xa b + xa d) * g / (xa b + xa d + g)) / (xa a + xa c + (xa b + xa d) * g / (xa b + xa d + g))) * (Gc a c - Gc b d) ^ 2))) -/ ring
section
variable (B : Base.Facts)
include B
theorem radF_f {k : ℕ} (hk : k < nrad) (t : ℕ) (x : Space) : (radF t k).f x = ∑ i ∈ range (rcnt k), rcf k i * (SH t (rl k) (zc (rat k)) x * ga (xa (rex k i)) (zc (rat k)) x) := by
  simp only [radF, TF.sum_f, TF.smul_f, prim_f]; /-> ⊢ ∑ i ∈ range (rcnt k), rcf k i * (SH t (rl k) (xz (rex k i)) x * ga (xa (rex k i)) (xz (rex k i)) x) = … -/ exact scongr fun i hi => by rw [xz, B.1 k hk i hi]
theorem pw1_eq {k s t l : ℕ} (hk : k < nrad) (hs : tm s ≤ rl k) (ht : tm t ≤ l) {p : ℝ} (hp : 0 < p) :
    HasInt (fun x => (radF s k).f x * (SH t l (zc (rat k)) x * ga p (zc (rat k)) x)) (kd s t * kd (rl k) l * pw1 k p) := by
  refine (HasInt.lin (rcnt k) (rcf k) fun i => radialG hs ht (zc (rat k)) (add_pos (xa_pos (rex k i)) hp)).congr (fun x => ?_) ?_
  --> x : Space
  --> ⊢ ∑ i ∈ range (rcnt k), rcf k i * (SH s (rl k) (zc (rat k)) x * ga (xa (rex k i)) (zc (rat k)) x * …) = (radF s k).f x * (SH t l (zc (rat k)) x * ga p (zc (rat k)) x)
  · rw [radF_f B hk, sum_mul]; /-> ⊢ … = ∑ i ∈ range (rcnt k), rcf k i * (SH s (rl k) (zc (rat k)) x * ga (xa (rex k i)) (zc (rat k)) x) * … -/ exact scongr fun _ _ => by ring
  --> ⊢ ∑ i ∈ range (rcnt k), rcf k i * (kd s t * kd (rl k) l * radS (rl k) (xa (rex k i) + p)) = kd s t * kd (rl k) l * pw1 k p
  · rw [pw1, mul_sum]; /-> ⊢ … = ∑ i ∈ range (rcnt k), kd s t * kd (rl k) l * (rcf k i * radS (rl k) (xa (rex k i) + p)) -/ exact scongr fun _ _ => by ring
theorem Sone_eq {k h s t : ℕ} (hk : k < nrad) (hh : h < nrad) (hs : tm s ≤ rl k) (ht : tm t ≤ rl h) (e : rat k = rat h) : ip (radF s k) (radF t h) = kd s t * Sone k h := by
  refine ((HasInt.lin (rcnt h) (rcf h) fun i => pw1_eq B hk hs ht (xa_pos (rex h i))).congr (fun x => ?_) ?_).e
  --> x : Space
  --> ⊢ ∑ i ∈ range (rcnt h), rcf h i * ((radF s k).f x * (SH t (rl h) (zc (rat k)) x * ga (xa (rex h i)) (zc (rat k)) x)) = (radF s k).f x * (radF t h).f x
  · rw [radF_f B hh, mul_sum, e]; /-> ⊢ ∑ i ∈ range (rcnt h), rcf h i * ((radF s k).f x * (SH t (rl h) (zc (rat h)) x * ga (xa (rex h i)) (zc (rat h)) x)) = ∑ i ∈ range (rcnt h), (radF s k).f x * (rcf h i * (SH t (rl h) (zc (rat h)) x * ga (xa (rex h i)) (zc (rat h)) x)) -/ exact scongr fun _ _ => by ring
  --> ⊢ ∑ i ∈ range (rcnt h), rcf h i * (kd s t * kd (rl k) (rl h) * pw1 k (xa (rex h i))) = kd s t * Sone k h
  · by_cases l : rl k = rl h
    --> l : rl k = rl h
    · rw [Sone, if_pos ⟨l, e⟩, l, kd_self, mul_sum]; /-> ⊢ ∑ i ∈ range (rcnt h), rcf h i * (kd s t * 1 * pw1 k (xa (rex h i))) = ∑ i ∈ range (rcnt h), kd s t * (rcf h i * pw1 k (xa (rex h i))) -/ exact scongr fun _ _ => by ring
    --> l : ¬rl k = rl h
    · simp [Sone, l, kd_ne l]
theorem JG_er {k h t a b : ℕ} (hk : k < nrad) (hh : h < nrad) (ht : tm t ≤ rl k) (l : rl h = rl k) (e : rat h = rat k) (ea : xat a = rat k) (eb : xat b = rat k) {g : ℝ} (hg : 0 ≤ g) :
    JG g (pmul (prim 0 a 0) (radF t k)) (pmul (prim 0 b 0) (radF t h)) = ∑ j ∈ range (rcnt h), rcf h j * pw2 k g (xa a) (xa b + xa (rex h j)) := by
  obtain ⟨q, hq⟩ : ∃ q : ℕ → ℝ, ∀ j, xa b + xa (rex h j) = q j := ⟨_, fun _ => rfl⟩
  have Q (j : ℕ) : 0 < q j := hq j ▸ add_pos (xa_pos _) (xa_pos _)
  have c (x : Space) := ((HasInt.lin (rcnt h) (fun j => ynorm 0 0 * rcf h j) fun j => ⟨(tmul (Tempered.gaussian (by fun_prop) hg) (tmul (tempered_SH _ _ _) (trial_ga (Q j) _))).integrable, conv_SH ht (add_pos_of_pos_of_nonneg (Q j) hg) (zc (rat k)) x⟩).congr
    (g := fun y => exp (-g * ‖y - x‖ ^ 2) * (pmul (prim 0 b 0) (radF t h)).f y) (fun y => by
      --> x y : Space
      --> ⊢ ∑ i ∈ range (rcnt h), ynorm 0 0 * rcf h i * (rexp (-g * ‖y - x‖ ^ 2) * (SH t (rl k) (zc (rat k)) y * ga (q i) (zc (rat k)) y)) = rexp (-g * ‖y - x‖ ^ 2) * ((pmul (prim 0 b 0)) (radF t h)).f y
      simp only [pmul_f, prim00, radF_f B hh, mul_sum, l, e, xz, eb, ← hq, ga, neg_add, add_mul, exp_add]; exact scongr fun _ _ => by ring) rfl).e
  --> c : ∀ (x : Space), ∫ (x_1 : Space), rexp (-g * ‖x_1 - x‖ ^ 2) * ((pmul (prim 0 b 0)) (radF t h)).f x_1 = ∑ i ∈ range (rcnt h), ynorm 0 0 * rcf h i * (√(π / (q i + g)) ^ 3 * (g / (q i + g)) ^ rl k * (SH t (rl k) (zc (rat k)) x * ga (q i * g / (q i + g)) (zc (rat k)) x))
  simp only [JG, c, hq]
  --> ⊢ ∫ (x : Space), ((pmul (prim 0 a 0)) (radF t k)).f x * ∑ i ∈ range (rcnt h), ynorm 0 0 * rcf h i * (√(π / (q i + g)) ^ 3 * (g / (q i + g)) ^ rl k * (SH t (rl k) (zc (rat k)) x * ga (q i * g / (q i + g)) (zc (rat k)) x)) = ∑ x ∈ range (rcnt h), rcf h x * pw2 k g (xa a) (q x)
  refine ((HasInt.lin (rcnt h) (rcf h) fun j => (pw1_eq B hk ht ht (p := xa a + q j * g / (q j + g)) (by have := Q j; have := xa_pos a; positivity)).mul (ynorm 0 0 ^ 2 * √(π / (q j + g)) ^ 3 * (g / (q j + g)) ^ rl k)).congr (fun x => ?_) ?_).e
  --> x : Space
  --> ⊢ ∑ i ∈ range (rcnt h), rcf h i * (ynorm 0 0 ^ 2 * √(π / (q i + g)) ^ 3 * (g / (q i + g)) ^ rl k * ((radF t k).f x * (SH t (rl k) (zc (rat k)) x * ga (xa a + q i * g / (q i + g)) (zc (rat k)) x))) = …
  · simp only [pmul_f, prim00, mul_sum, xz, ea, ga, neg_add, add_mul, exp_add]; exact scongr fun _ _ => by ring
  --> ⊢ ∑ i ∈ range (rcnt h), rcf h i * (ynorm 0 0 ^ 2 * √(π / (q i + g)) ^ 3 * (g / (q i + g)) ^ rl k * (kd t t * kd (rl k) (rl k) * pw1 k (xa a + q i * g / (q i + g)))) = …
  · simp only [kd_self, one_mul, pw2]
end
def TM (S l f g : ℕ) : T2 := ∑ t ∈ range (2 * l + 1), mg S (ten (orb t (tcd S f)) (orb t (tcd S g)))
theorem tokE {A S l f : ℕ} (h : tok A S l f = 1) (s : 2 ≤ S) : l = 0 ∧ xat f = A ∧ orb 0 (tcd S f) = prim 0 f 0 := by
  have := of_one h; /-> this : 2 ≤ S ∧ l = 0 ∧ f < 256 ∧ xat f = A ∨ S = 0 ∧ f < 1024 ∧ f < nrad ∧ rl f = l ∧ rat f = A -/ exact ⟨by omega, by omega, by rw [tcd, if_pos s, orb_P (by omega)]⟩
theorem tokR {A S l f : ℕ} (h : tok A S l f = 1) (s : ¬2 ≤ S) : S = 0 ∧ f < nrad ∧ rl f = l ∧ rat f = A ∧ ∀ t, orb t (tcd S f) = radF t f := by
  have := of_one h; exact ⟨by omega, by omega, by omega, by omega, fun t => by rw [tcd, if_neg s, orb_R (by omega)]⟩
theorem TM_E {A S l f g : ℕ} (h : tok A S l f = 1) (k : tok A S l g = 1) (s : 2 ≤ S) : TM S l f g = mg S (ten (prim 0 f 0) (prim 0 g 0)) := by
  simp [TM, tokE h s, (tokE k s).2]
theorem TM_R {A S l f g : ℕ} (h : tok A S l f = 1) (k : tok A S l g = 1) (s : ¬2 ≤ S) : TM S l f g = ∑ t ∈ range (2 * l + 1), mg 0 (ten (radF t f) (radF t g)) := by
  simp only [TM, (tokR h s).2, (tokR k s).2]; /-> ⊢ ∑ x ∈ range (2 * l + 1), mg S ((ten (radF x f)) (radF x g)) = … -/ rw [(tokR h s).1]
theorem tm_le {t l : ℕ} (h : t < 2 * l + 1) : tm t ≤ l := by unfold tm; /-> ⊢ (t + 1) / 2 ≤ l -/ omega
theorem bil_sum {V W : Type*} [AddCommGroup V] [Module ℝ V] [AddCommGroup W] [Module ℝ W] (B : V →ₗ[ℝ] V →ₗ[ℝ] W) (s t : Finset ℕ) (f g : ℕ → V) : B (∑ i ∈ s, f i) (∑ j ∈ t, g j) = ∑ i ∈ s, ∑ j ∈ t, B (f i) (g j) := by
  rw [LinearMap.map_sum₂]; /-> ⊢ ∑ i ∈ s, (B (f i)) (∑ j ∈ t, g j) = ∑ i ∈ s, ∑ j ∈ t, (B (f i)) (g j) -/ simp only [map_sum]
theorem bil_lin {V : Type*} [AddCommGroup V] [Module ℝ V] (B : Bil V) (s t : Finset ℕ) (a b : ℕ → ℝ) (f g : ℕ → V) : B (∑ i ∈ s, a i • f i) (∑ j ∈ t, b j • g j) = ∑ i ∈ s, a i * ∑ j ∈ t, b j * B (f i) (g j) := by
  rw [bil_sum]; /-> ⊢ ∑ i ∈ s, ∑ j ∈ t, (B (a i • f i)) (b j • g j) = ∑ i ∈ s, a i * ∑ j ∈ t, b j * (B (f i)) (g j) -/ simp [mul_sum, mul_left_comm]
theorem Ott_eq (B : Base.Facts) {A S l a b T n c d : ℕ} (ha : tok A S l a = 1) (hb : tok A S l b = 1) (hc : tok A T n c = 1) (hd : tok A T n d = 1) :
    ip2 (TM S l a b) (TM T n c d) = Ott S l a b T n c d := by
  have g0 : gam 0 = 0 := by simp [gam]
  have er {S l a b T n c d : ℕ} (ha : tok A S l a = 1) (hb : tok A S l b = 1) (hc : tok A T n c = 1) (hd : tok A T n d = 1) (s : 2 ≤ S) (t : ¬2 ≤ T) : ip2 (TM S l a b) (TM T n c d) = Oer S a b n c d := by
    obtain ⟨-, _, -⟩ := tokE ha s; obtain ⟨-, _, -⟩ := tokE hb s; obtain ⟨-, c1, _, _, -⟩ := tokR hc t; obtain ⟨-, d1, _, _, -⟩ := tokR hd t
    --> left✝⁵ : xat a = A;  left✝⁴ : xat b = A;  c1 : c < nrad;  left✝³ : rl c = n;  left✝² : rat c = A
    --> d1 : d < nrad;  left✝¹ : rl d = n;  left✝ : rat d = A
    rw [TM_E ha hb s, TM_R hc hd t, map_sum]; simp only [ip2_mg, g0, add_zero]
    --> ⊢ ∑ x ∈ range (2 * n + 1), JG (gam S) ((pmul (prim 0 a 0)) (radF x c)) ((pmul (prim 0 b 0)) (radF x d)) = Oer S a b n c d
    rw [scongr fun t ht => JG_er (a := a) (b := b) (t := t) B c1 d1 (tm_le (by omega)) (by omega) (by omega) (by omega) (by omega) (gam0 S)]; /-> ⊢ ∑ i ∈ range (2 * n + 1), ∑ j ∈ range (rcnt d), rcf d j * pw2 c (gam S) (xa a) (xa b + xa (rex d j)) = Oer S a b n c d -/ simp [Oer, pwm_eq]
  unfold Ott; by_cases s : 2 ≤ S <;> by_cases t : 2 ≤ T <;> simp only [s, t, if_true, if_false]
  --> s : 2 ≤ S;  t : 2 ≤ T  ⊢ (ip2 (TM S l a b)) (TM T n c d) = Gee (gam S + gam T) a b c d
  · rw [TM_E ha hb s, TM_E hc hd t, ip2_mg, JG_ee (add_nonneg (gam0 _) (gam0 _))]
  --> s : 2 ≤ S;  t : ¬2 ≤ T  ⊢ (ip2 (TM S l a b)) (TM T n c d) = Oer S a b n c d
  · exact er ha hb hc hd s t
  --> s : ¬2 ≤ S;  t : 2 ≤ T  ⊢ (ip2 (TM S l a b)) (TM T n c d) = Oer T c d l a b
  · rw [ip2_comm, er hc hd ha hb t s]
  --> s : ¬2 ≤ S;  t : ¬2 ≤ T
  --> ⊢ (ip2 (TM S l a b)) (TM T n c d) = if l = n then (2 * ↑l + 1) * (Sone a c * Sone b d) else 0
  obtain ⟨-, a1, a2, _, -⟩ := tokR ha s; obtain ⟨-, b1, _, _, -⟩ := tokR hb s; obtain ⟨-, c1, c2, _, -⟩ := tokR hc t; obtain ⟨-, d1, _, _, -⟩ := tokR hd t
  --> a1 : a < nrad;  a2 : rl a = l;  left✝⁵ : rat a = A;  b1 : b < nrad;  left✝⁴ : rl b = l
  --> left✝³ : rat b = A;  c1 : c < nrad;  c2 : rl c = n;  left✝² : rat c = A;  d1 : d < nrad
  --> left✝¹ : rl d = n;  left✝ : rat d = A
  have j (a b c d : TF) : JG 0 (pmul a c) (pmul b d) = ip a c * ip b d := by simp [JG, ip_def, pmul_f, integral_mul_const]
  rw [TM_R ha hb s, TM_R hc hd t, bil_sum]; simp only [ip2_mg, g0, add_zero, j]
  --> ⊢ ∑ x ∈ range (2 * l + 1), ∑ x_1 ∈ range (2 * n + 1), (ip (radF x a)) (radF x_1 c) * (ip (radF x b)) (radF x_1 d) = …
  trans ∑ s ∈ range (2 * l + 1), ∑ t ∈ range (2 * n + 1), kd s t * (Sone a c * Sone b d)
  --> ⊢ … = ∑ s ∈ range (2 * l + 1), ∑ t ∈ range (2 * n + 1), kd s t * (Sone a c * Sone b d)
  · refine scongr fun s _ => scongr fun t _ => ?_
    --> s : ℕ;  x✝¹ : s < 2 * l + 1;  t : ℕ;  x✝ : t < 2 * n + 1
    --> ⊢ (ip (radF s a)) (radF t c) * (ip (radF s b)) (radF t d) = kd s t * (Sone a c * Sone b d)
    rw [Sone_eq B a1 c1 (tm_le (by omega)) (tm_le (by omega)) (by omega), Sone_eq B b1 d1 (tm_le (by omega)) (tm_le (by omega)) (by omega), kd_eq]; /-> ⊢ (if s = t then 1 else 0) * Sone a c * ((if s = t then 1 else 0) * Sone b d) = (if s = t then 1 else 0) * (Sone a c * Sone b d) -/ split_ifs <;> simp
  --> ⊢ ∑ s ∈ range (2 * l + 1), ∑ t ∈ range (2 * n + 1), kd s t * (Sone a c * Sone b d) = …
  split_ifs with e
  --> e : l = n
  --> ⊢ ∑ s ∈ range (2 * l + 1), ∑ t ∈ range (2 * n + 1), kd s t * (Sone a c * Sone b d) = (2 * ↑l + 1) * (Sone a c * Sone b d)
  · rw [← e, scongr fun s hs => sum_kd hs _]; /-> ⊢ ∑ i ∈ range (2 * l + 1), Sone a c * Sone b d = (2 * ↑l + 1) * (Sone a c * Sone b d) -/ simp
  --> e : ¬l = n  ⊢ ∑ s ∈ range (2 * l + 1), ∑ t ∈ range (2 * n + 1), kd s t * (Sone a c * Sone b d) = 0
  · simp [show Sone a c = 0 by simp [Sone, a2, c2, e]]
def TS (A i : ℕ) : T2 := ∑ o ∈ range 2, TM (cuS A i) (cul A i) (cid A i o) (cid A i (1 - o))
def EE (A : ℕ) : T2 := ∑ i ∈ range (cnn A), cwt A i • TS A i
def XX (A : ℕ) : T2 := ∑ k ∈ range (cgn A), TS A (cnn A + k)
theorem cusp_le (B : Base.Facts) (C : Cusp.Facts) {A : ℕ} (hA : A < 3) (u : T2) (z : ℝ) : -(2 * z * ip2 (EE A) u) ≤ kap A * z ^ 2 + (2 * ctt A)⁻¹ * (ip2 (XX A) u * ip2 (XX A) u) + ccs A * ip2 u u := by
  have T := C.1 A hA; obtain ⟨a, b, c⟩ := C.2.1 A hA
  --> T : ∀ i < cnn A + cgn A, ∀ o < 2, tok A (cuS A i) (cul A i) (cid A i o) = 1;  a : 0 < ctt A
  --> b : 0 < ccs A;  c : 2 * ctt A + cres A / ccs A < kap A
  have e : EE A - XX A = ∑ i ∈ range (cnn A + cgn A), cwr A i • TS A i := by
    rw [sum_range_add, sub_eq_add_neg]; congr 1
    --> ⊢ EE A = ∑ x ∈ range (cnn A), cwr A x • TS A x
    · exact scongr fun i h => by rw [cwr, if_pos h]
    --> ⊢ -XX A = ∑ x ∈ range (cgn A), cwr A (cnn A + x) • TS A (cnn A + x)
    · simp [XX, cwr]
  have o {i j : ℕ} (h : j ≤ i) (g : i < cnn A + cgn A) : ip2 (TS A i) (TS A j) = OTT A i j := by
    rw [OTT, if_pos ⟨h, g⟩, TS, TS, bil_sum]
    --> ⊢ ∑ i_1 ∈ range 2, ∑ j_1 ∈ range 2, (ip2 (TM (cuS A i) (cul A i) (cid A i i_1) (cid A i (1 - i_1)))) (TM (cuS A j) (cul A j) (cid A j j_1) (cid A j (1 - j_1))) = ∑ o ∈ range 2, ∑ u ∈ range 2, Ott (cuS A i) (cul A i) (cid A i o) (cid A i (1 - o)) (cuS A j) (cul A j) (cid A j u) (cid A j (1 - u))
    exact scongr fun o x => scongr fun u y => Ott_eq B (T i g o x) (T i g _ (by omega)) (T j (by omega) u y) (T j (by omega) _ (by omega))
  have r : ip2 (EE A - XX A) (EE A - XX A) = cres A := by
    rw [e, bil_lin]; refine scongr fun i x => congrArg _ (scongr fun j y => congrArg _ ?_)
    --> i : ℕ;  x : i < cnn A + cgn A;  j : ℕ;  y : j < cnn A + cgn A
    --> ⊢ (ip2 (TS A i)) (TS A j) = OTT A (max i j) (min i j)
    rcases le_total j i with h | h
    --> h : j ≤ i
    · simp [h, o h x]
    --> h : i ≤ j
    · rw [ip2_comm]; /-> ⊢ (ip2 (TS A j)) (TS A i) = OTT A (max i j) (min i j) -/ simp [h, o h y]
  have p := div_nonneg (ip2_nonneg (z • (EE A - XX A) + ccs A • u)) b.le
  --> p : 0 ≤ (ip2 (z • (EE A - XX A) + ccs A • u)) (z • (EE A - XX A) + ccs A • u) / ccs A
  have q : 0 ≤ (2 * ctt A * z + ip2 (XX A) u) ^ 2 / (2 * ctt A) := by positivity
  simp only [map_add, map_smul, LinearMap.add_apply, LinearMap.smul_apply, r, smul_eq_mul, ip2_comm u (_ - _)] at p
  --> p : 0 ≤ (z * (z * cres A + ccs A * (ip2 (EE A - XX A)) u) + ccs A * (z * (ip2 (EE A - XX A)) u + ccs A * (ip2 u) u)) / ccs A
  rw [map_sub, LinearMap.sub_apply] at p
  --> p : 0 ≤ (z * (z * cres A + ccs A * ((ip2 (EE A)) u - (ip2 (XX A)) u)) + ccs A * (z * ((ip2 (EE A)) u - (ip2 (XX A)) u) + ccs A * (ip2 u) u)) / ccs A
  refine sub_nonneg.1 ((add_nonneg (add_nonneg p q) (mul_nonneg (sub_nonneg.2 c.le) (sq_nonneg z))).trans_eq ?_); field_simp; /-> ⊢ (z * (z * cres A + ccs A * ((ip2 (EE A)) u - (ip2 (XX A)) u)) + ccs A * (z * ((ip2 (EE A)) u - (ip2 (XX A)) u) + ccs A * (ip2 u) u)) * 2 * ctt A + ccs A * (z * 2 * ctt A + (ip2 (XX A)) u) ^ 2 + z ^ 2 * 2 * ctt A * (ccs A * kap A - (ccs A * 2 * ctt A + cres A)) = ccs A * (z ^ 2 * 2 * ctt A * kap A + (ip2 (XX A)) u ^ 2 + ccs A * (ip2 u) u * 2 * ctt A - -(z * (ip2 (EE A)) u * 2 ^ 2 * ctt A)) -/ ring
theorem Uv_eq (E : Eri.Facts) (C : Cusp.Facts) {S l f g s t i j : ℕ} (hS : S ≠ 1) (hl : l < 4) (hs : s < 7) (ht : t < 7) (a : ∀ n < l + 1, av 2 S n (tcd S f) (tm s) i = 1) (b : ∀ n < l + 1, av 2 S n (tcd S g) (tm t) j = 1) :
    UU (TM S l f g) (ten (orb s i) (orb t j)) = kd s t * Uv S l f g (tm s) i j := by
  have k (X : ℕ → ℕ → ℝ) (l : ℕ) : ∑ u ∈ range (2 * l + 1), ∑ M ∈ range 7, an u s u t M * X (tm u) M = ∑ n ∈ range (l + 1), ∑ M ∈ range 7, anq n s t M * X n M := by
    induction l with
    --> hl : l < 4;  a : ∀ n < l + 1, av 2 S n (tcd S f) (tm s) i = 1
    --> b : ∀ n < l + 1, av 2 S n (tcd S g) (tm t) j = 1
    --> ⊢ ∑ u ∈ range (2 * 0 + 1), … = ∑ n ∈ range (0 + 1), ∑ M ∈ range 7, anq n s t M * X n M
    | zero => simp [anq, tm]
    | succ l ih =>
      --> ih : ∑ u ∈ range (2 * l + 1), ∑ M ∈ range 7, an u s u t M * X (tm u) M = ∑ n ∈ range (l + 1), ∑ M ∈ range 7, anq n s t M * X n M
      --> ⊢ ∑ u ∈ range (2 * (l + 1) + 1), … = ∑ n ∈ range (l + 1 + 1), ∑ M ∈ range 7, anq n s t M * X n M
      rw [sum_range_succ _ (l + 1), ← ih, show 2 * (l + 1) + 1 = 2 * l + 1 + 1 + 1 from rfl, sum_range_succ, sum_range_succ, add_assoc, ← sum_add_distrib, show tm (2 * l + 1) = l + 1 by unfold tm; omega, show tm (2 * l + 1 + 1) = l + 1 by unfold tm; /-> ⊢ (2 * l + 1 + 1 + 1) / 2 = l + 1 -/ omega]
      --> ⊢ ∑ x ∈ range (2 * l + 1), ∑ M ∈ range 7, an x s x t M * X (tm x) M + ∑ x ∈ range 7, (an (2 * l + 1) s (2 * l + 1) t x * X (l + 1) x + an (2 * l + 2) s (2 * l + 2) t x * X (l + 1) x) = ∑ u ∈ range (2 * l + 1), … + ∑ M ∈ range 7, anq (l + 1) s t M * X (l + 1) M
      simp only [← add_mul]; /-> ⊢ … + ∑ x ∈ range 7, (an (2 * l + 1) s (2 * l + 1) t x + an (2 * l + 2) s (2 * l + 2) t x) * X (l + 1) x = ∑ x ∈ range (2 * l + 1), ∑ M ∈ range 7, an x s x t M * X (tm x) M + … -/ rfl
  rw [TM, LinearMap.map_sum₂]; simp only [UU_II hS]
  --> ⊢ ∑ x ∈ range (2 * l + 1), ((II S) ((pmul (orb x (tcd S f))) (orb s i))) ((pmul (orb x (tcd S g))) (orb t j)) = kd s t * Uv S l f g (tm s) i j
  rw [scongr fun u hu => eri_eq E le_rfl (by omega) (by omega) hs (by omega) ht (a _ (Nat.lt_succ_of_le (tm_le hu))) (b _ (Nat.lt_succ_of_le (tm_le hu)))]
  --> ⊢ ∑ i_1 ∈ range (2 * l + 1), eri S i_1 (tcd S f) s i i_1 (tcd S g) t j = kd s t * Uv S l f g (tm s) i j
  refine (k (fun n M => Gv S M n (tcd S f) (tm s) i n (tcd S g) (tm t) j) l).trans ?_
  --> ⊢ ∑ n ∈ range (l + 1), ∑ M ∈ range 7, anq n s t M * Gv S M n (tcd S f) (tm s) i n (tcd S g) (tm t) j = kd s t * Uv S l f g (tm s) i j
  simp only [Uv, mul_sum]; refine scongr fun n x => scongr fun M y => ?_
  --> n : ℕ;  x : n < l + 1;  M : ℕ;  y : M < 7
  --> ⊢ … = kd s t * (anq n (2 * tm s) (2 * tm s) M * Gv S M n (tcd S f) (tm s) i n (tcd S g) (tm s) j)
  rw [C.2.2.1 n (by omega) s hs t ht M y, kd_eq]; /-> ⊢ (if s = t then 1 else 0) * anq n (2 * tm s) (2 * tm s) M * … = (if s = t then 1 else 0) * … -/ split_ifs with e <;> simp [e]
theorem Uee_eq (E : Eri.Facts) (C : Cusp.Facts) {A B : ℕ} (hA : A < 3) (hB : B < 3) : UU (EE A) (EE B) = Uee A B := by
  have ⟨T, _, _, L, V, _⟩ := C
  --> T : ∀ A < 3, ∀ i < cnn A + cgn A, ∀ o < 2, tok A (cuS A i) (cul A i) (cid A i o) = 1
  --> left✝¹ : ∀ A < 3, 0 < ctt A ∧ 0 < ccs A ∧ 2 * ctt A + cres A / ccs A < kap A
  --> left✝ : ∀ n < 4, ∀ s < 7, ∀ t < 7, ∀ M < 7, anq n s t M = kd s t * anq n (2 * tm s) (2 * tm s) M
  --> L : ∀ A < 3, ∀ i < cnn A, cul A i < 4 ∧ ∀ o < 2, ∀ m < 4, ∀ a < sn 0 m, ∀ n < cul A i + 1, av 2 (cuS A i) n (tcd (cuS A i) (cid A i o)) m (1024 + sr 0 a) = 1
  --> V : ∀ A < 3, ∀ B < 3, ∀ i < cnn A, ∀ j < cnn B, ∀ o < 2, ∀ u < 2, 2 ≤ cuS B j ∨ ∀ m < cul B j + 1, ∀ n < cul A i + 1, av 2 (cuS A i) n (tcd (cuS A i) (cid A i o)) m (tcd (cuS B j) (cid B j u)) = 1
  --> right✝ : (∀ A < 3, ∀ k < cgn A, cuS A (cnn A + k) < 2) ∧ True
  have tr {A B i j o u : ℕ} (hA : A < 3) (hB : B < 3) (hi : i < cnn A) (hj : j < cnn B) (x : o < 2) (y : u < 2) (t : ¬2 ≤ cuS B j) :
      UU (TM (cuS A i) (cul A i) (cid A i o) (cid A i (1 - o))) (TM (cuS B j) (cul B j) (cid B j u) (cid B j (1 - u))) = Utr (cuS A i) (cul A i) (cid A i o) (cid A i (1 - o)) (cuS B j) (cul B j) (cid B j u) (cid B j (1 - u)) := by
    rw [TM.eq_1 (cuS B j), map_sum]; refine scongr fun s hs => ?_
    --> s : ℕ;  hs : s < 2 * cul B j + 1
    --> ⊢ … (mg (cuS B j) ((ten (orb s (tcd (cuS B j) (cid B j u)))) (orb s (tcd (cuS B j) (cid B j (1 - u)))))) = Uv (cuS A i) (cul A i) (cid A i o) (cid A i (1 - o)) (tm s) (tcd (cuS B j) (cid B j u)) (tcd (cuS B j) (cid B j (1 - u)))
    have := (L B hB j hj).1; have := of_one (T A hA i (by omega) o x)
    --> this✝ : cul B j < 4
    --> this : 2 ≤ cuS A i ∧ cul A i = 0 ∧ cid A i o < 256 ∧ xat (cid A i o) = A ∨ cuS A i = 0 ∧ cid A i o < 1024 ∧ cid A i o < nrad ∧ rl (cid A i o) = cul A i ∧ rat (cid A i o) = A
    have v (o x u y) := (V A hA B hB i hi j hj o x u y).resolve_left t _ (Nat.lt_succ_of_le (tm_le hs))
    --> v : ∀ o < 2, ∀ u < 2, ∀ n < cul A i + 1, av 2 (cuS A i) n (tcd (cuS A i) (cid A i o)) (tm s) (tcd (cuS B j) (cid B j u)) = 1
    rw [show mg (cuS B j) = mg 0 by rw [(tokR (T B hB j (by omega) u y) t).1], mg_zero, Uv_eq E C (by omega) (L A hA i hi).1 (by omega) (by omega) (v o x u y) (v _ (by omega) _ (by omega)), kd_self, one_mul]
  rw [EE, EE, bil_lin]; refine scongr fun i hi => congrArg _ ?_
  --> i : ℕ;  hi : i < cnn A  ⊢ ∑ j ∈ range (cnn B), cwt B j * (UU (TS A i)) (TS B j) = Uei A B i
  rw [Uei, if_pos hi]; refine scongr fun j hj => congrArg _ ?_
  --> j : ℕ;  hj : j < cnn B
  --> ⊢ (UU (TS A i)) (TS B j) = ∑ o ∈ range 2, ∑ u ∈ range 2, Utt (cuS A i) (cul A i) (cid A i o) (cid A i (1 - o)) (cuS B j) (cul B j) (cid B j u) (cid B j (1 - u))
  rw [TS, TS, bil_sum]; refine scongr fun o x => scongr fun u y => ?_
  --> o : ℕ;  x : o < 2;  u : ℕ;  y : u < 2
  --> ⊢ (UU (TM (cuS A i) (cul A i) (cid A i o) (cid A i (1 - o)))) (TM (cuS B j) (cul B j) (cid B j u) (cid B j (1 - u))) = …
  unfold Utt; split_ifs with t s
  --> t : 2 ≤ cuS B j;  s : 2 ≤ cuS A i
  --> ⊢ … = ∑ k ∈ range nu, uc k * Gee (ug k + (gam (cuS A i) + gam (cuS B j))) (cid A i o) (cid A i (1 - o)) (cid B j u) (cid B j (1 - u))
  · rw [TM_E (T A hA i (by omega) o x) (T A hA i (by omega) _ (by omega)) s, TM_E (T B hB j (by omega) u y) (T B hB j (by omega) _ (by omega)) t, UU_mg]
    --> ⊢ ∑ k ∈ range nu, uc k * JG … ((pmul (prim 0 (cid A i o) 0)) (prim 0 (cid B j u) 0)) ((pmul (prim 0 (cid A i (1 - o)) 0)) (prim 0 (cid B j (1 - u)) 0)) = ∑ k ∈ range nu, uc k * Gee (ug k + (gam (cuS A i) + gam (cuS B j))) (cid A i o) (cid A i (1 - o)) (cid B j u) (cid B j (1 - u))
    exact scongr fun k _ => congrArg _ (JG_ee (add_nonneg (abs_nonneg _) (add_nonneg (gam0 _) (gam0 _))) _ _ _ _)
  --> t : 2 ≤ cuS B j;  s : ¬2 ≤ cuS A i
  --> ⊢ … = Utr (cuS B j) (cul B j) (cid B j u) (cid B j (1 - u)) (cuS A i) (cul A i) (cid A i o) (cid A i (1 - o))
  · rw [UU_comm, tr hB hA hj hi y x s]
  --> t : ¬2 ≤ cuS B j
  --> ⊢ … = Utr (cuS A i) (cul A i) (cid A i o) (cid A i (1 - o)) (cuS B j) (cul B j) (cid B j u) (cid B j (1 - u))
  · exact tr hA hB hi hj x y t
theorem UeM_eq (E : Eri.Facts) (C : Cusp.Facts) {A s t : ℕ} (hA : A < 3) (hs : s < 7) (ht : t < 7) (i j : ℕ) : UU (EE A) (ten (mo 0 s i) (mo 0 t j)) = kd s t * UeM A (tm s) i j := by
  have ⟨T, _, _, L, _⟩ := C
  --> T : ∀ A < 3, ∀ i < cnn A + cgn A, ∀ o < 2, tok A (cuS A i) (cul A i) (cid A i o) = 1
  --> left✝¹ : ∀ A < 3, 0 < ctt A ∧ 0 < ccs A ∧ 2 * ctt A + cres A / ccs A < kap A
  --> left✝ : ∀ n < 4, ∀ s < 7, ∀ t < 7, ∀ M < 7, anq n s t M = kd s t * anq n (2 * tm s) (2 * tm s) M
  --> L : ∀ A < 3, ∀ i < cnn A, cul A i < 4 ∧ ∀ o < 2, ∀ m < 4, ∀ a < sn 0 m, ∀ n < cul A i + 1, av 2 (cuS A i) n (tcd (cuS A i) (cid A i o)) m (1024 + sr 0 a) = 1
  --> right✝ : (∀ A < 3, ∀ B < 3, ∀ i < cnn A, ∀ j < cnn B, ∀ o < 2, ∀ u < 2, 2 ≤ cuS B j ∨ ∀ m < cul B j + 1, ∀ n < cul A i + 1, av 2 (cuS A i) n (tcd (cuS A i) (cid A i o)) m (tcd (cuS B j) (cid B j u)) = 1) ∧ (∀ A < 3, ∀ k < cgn A, cuS A (cnn A + k) < 2) ∧ True
  have k {a c : ℕ} (x : a < sn 0 (tm s)) (y : c < sn 0 (tm t)) : UU (EE A) (ten (radF s (sr 0 a)) (radF t (sr 0 c))) = kd s t * UeA A (tm s) a c := by
    have r (a : ℕ) : sr 0 a < 1024 := Nat.mod_lt _ (by omega)
    rw [← orb_R (r a), ← orb_R (r c)]
    --> ⊢ (UU (EE A)) ((ten (orb s (1024 + sr 0 a))) (orb t (1024 + sr 0 c))) = kd s t * UeA A (tm s) a c
    trans kd s t * ∑ i ∈ range (cnn A), cwt A i * ∑ o ∈ range 2, Uv (cuS A i) (cul A i) (cid A i o) (cid A i (1 - o)) (tm s) (1024 + sr 0 a) (1024 + sr 0 c)
    --> ⊢ … = kd s t * ∑ i ∈ range (cnn A), cwt A i * ∑ o ∈ range 2, Uv (cuS A i) (cul A i) (cid A i o) (cid A i (1 - o)) (tm s) (1024 + sr 0 a) (1024 + sr 0 c)
    · simp only [EE, TS, LinearMap.map_sum₂, LinearMap.map_smul₂, smul_eq_mul, mul_sum]; refine scongr fun i hi => scongr fun o ho => ?_
      --> hi : i < cnn A;  o : ℕ;  ho : o < 2
      --> ⊢ cwt A i * (UU (TM (cuS A i) (cul A i) (cid A i o) (cid A i (1 - o)))) … = kd s t * (cwt A i * …)
      obtain ⟨l, v⟩ := L A hA i hi; have := of_one (T A hA i (by omega) o ho)
      --> l : cul A i < 4
      --> v : ∀ o < 2, ∀ m < 4, ∀ a < sn 0 m, ∀ n < cul A i + 1, av 2 (cuS A i) n (tcd (cuS A i) (cid A i o)) m (1024 + sr 0 a) = 1
      --> this : 2 ≤ cuS A i ∧ cul A i = 0 ∧ cid A i o < 256 ∧ xat (cid A i o) = A ∨ cuS A i = 0 ∧ cid A i o < 1024 ∧ cid A i o < nrad ∧ rl (cid A i o) = cul A i ∧ rat (cid A i o) = A
      rw [Uv_eq E C (by omega) l hs ht (v o ho _ (tm4 hs) a x) (v _ (by omega) _ (tm4 ht) c y), mul_left_comm]
    --> ⊢ kd s t * ∑ i ∈ range (cnn A), cwt A i * ∑ o ∈ range 2, Uv (cuS A i) (cul A i) (cid A i o) (cid A i (1 - o)) (tm s) (1024 + sr 0 a) (1024 + sr 0 c) = kd s t * UeA A (tm s) a c
    by_cases e : s = t
    --> e : s = t
    · rw [UeA, if_pos ⟨x, e ▸ y⟩]
    --> e : ¬s = t
    · simp [kd_ne e]
  refine (bil_lin (ten.compr₂ (UU (EE A))) _ _ _ _ _ _).trans ((scongr fun a x => congrArg _ (scongr fun c y => congrArg _ (k x y))).trans ?_)
  --> ⊢ ∑ i_1 ∈ range (sn 0 (tm s)), Cf 0 (tm s) i i_1 * ∑ i ∈ range (sn 0 (tm t)), Cf 0 (tm t) j i * (kd s t * UeA A (tm s) i_1 i) = kd s t * UeM A (tm s) i j
  by_cases e : s = t
  --> e : s = t
  · simp [e, kd_self, UeM]
  --> e : ¬s = t
  · simp [kd_ne e]
theorem XX_le (B : Base.Facts) (C : Cusp.Facts) {A : ℕ} (hA : A < 3) {E : Type} [AddCommGroup E] [Module ℝ E] (R : Rep E (fun _ : TF => True) (fun f g => ip f g)) (G : Bil T2) (h : ∀ a b c d, G (ten a b) (ten c d) = R.G a b c d) :
    (2 * ctt A)⁻¹ * G (XX A) (XX A) ≤ 2 * ∑ k ∈ range (cgn A), ∑ t ∈ range (2 * cul A (cnn A + k) + 1), R.g (radF t (cid A (cnn A + k) 0)) (radF t (cid A (cnn A + k) 0)) := by
  have ⟨T, P, _, _, _, S, _⟩ := C
  --> T : ∀ A < 3, ∀ i < cnn A + cgn A, ∀ o < 2, tok A (cuS A i) (cul A i) (cid A i o) = 1
  --> P : ∀ A < 3, 0 < ctt A ∧ 0 < ccs A ∧ 2 * ctt A + cres A / ccs A < kap A
  --> left✝² : ∀ n < 4, ∀ s < 7, ∀ t < 7, ∀ M < 7, anq n s t M = kd s t * anq n (2 * tm s) (2 * tm s) M
  --> left✝¹ : ∀ A < 3, ∀ i < cnn A, cul A i < 4 ∧ ∀ o < 2, ∀ m < 4, ∀ a < sn 0 m, ∀ n < cul A i + 1, av 2 (cuS A i) n (tcd (cuS A i) (cid A i o)) m (1024 + sr 0 a) = 1
  --> left✝ : ∀ A < 3, ∀ B < 3, ∀ i < cnn A, ∀ j < cnn B, ∀ o < 2, ∀ u < 2, 2 ≤ cuS B j ∨ ∀ m < cul B j + 1, ∀ n < cul A i + 1, av 2 (cuS A i) n (tcd (cuS A i) (cid A i o)) m (tcd (cuS B j) (cid B j u)) = 1
  --> S : ∀ A < 3, ∀ k < cgn A, cuS A (cnn A + k) < 2;  right✝ : True
  let s := (range (cgn A)).sigma fun k => range (2 * cul A (cnn A + k) + 1)
  let f (o : ℕ) (x : Σ _ : ℕ, ℕ) := radF x.2 (cid A (cnn A + x.1) o)
  have e : XX A = ∑ x ∈ s, (ten (f 0 x) (f 1 x) + ten (f 1 x) (f 0 x)) := by
    rw [sum_sigma]; refine scongr fun k hk => ?_
    --> k : ℕ;  hk : k < cgn A
    --> ⊢ TS A (cnn A + k) = ∑ s ∈ range (2 * cul A (cnn A + k) + 1), ((ten (f 0 ⟨k, s⟩)) (f 1 ⟨k, s⟩) + (ten (f 1 ⟨k, s⟩)) (f 0 ⟨k, s⟩))
    have a := T A hA (cnn A + k) (by omega) 0 (by omega); have b := T A hA (cnn A + k) (by omega) 1 (by omega); have c := (S A hA k hk).not_ge
    --> a : tok A (cuS A (cnn A + k)) (cul A (cnn A + k)) (cid A (cnn A + k) 0) = 1
    --> b : tok A (cuS A (cnn A + k)) (cul A (cnn A + k)) (cid A (cnn A + k) 1) = 1
    --> c : ¬2 ≤ cuS A (cnn A + k)
    rw [TS, sum_two, Nat.sub_zero, Nat.sub_self, TM_R a b c, TM_R b a c]; /-> ⊢ ∑ t ∈ range (2 * cul A (cnn A + k) + 1), mg 0 ((ten (radF t (cid A (cnn A + k) 0))) (radF t (cid A (cnn A + k) 1))) + ∑ t ∈ range (2 * cul A (cnn A + k) + 1), mg 0 ((ten (radF t (cid A (cnn A + k) 1))) (radF t (cid A (cnn A + k) 0))) = … -/ simp only [mg_zero, sum_add_distrib, f]
  have t : ctt A = ∑ x ∈ s, ip (f 1 x) (f 1 x) := by
    rw [sum_sigma]; refine scongr fun k hk => scongr fun t ht => ?_
    --> k : ℕ;  hk : k < cgn A;  t : ℕ;  ht : t < 2 * cul A (cnn A + k) + 1
    --> ⊢ Sone (cid A (cnn A + k) 1) (cid A (cnn A + k) 1) = (ip (f 1 ⟨k, t⟩)) (f 1 ⟨k, t⟩)
    obtain ⟨-, a, b, -⟩ := tokR (T A hA (cnn A + k) (by omega) 1 (by omega)) (S A hA k hk).not_ge
    --> a : cid A (cnn A + k) 1 < nrad;  b : rl (cid A (cnn A + k) 1) = cul A (cnn A + k)
    have c := (tm_le ht).trans b.ge
    --> c : tm t ≤ rl (cid A (cnn A + k) 1)
    exact ((Sone_eq B a a c c rfl).trans (by rw [kd_self, one_mul])).symm
  rw [inv_mul_le_iff₀ (by linarith [(P A hA).1]), ← sum_sigma _ _ fun x => R.g (f 0 x) (f 0 x)]
  --> ⊢ (G (XX A)) (XX A) ≤ 2 * ctt A * (2 * ∑ x ∈ (range (cgn A)).sigma fun k => range (2 * cul A (cnn A + k) + 1), R.g (f 0 x) (f 0 x))
  calc _ ≤ ∑ x ∈ s, ∑ y ∈ s, 2 * (ip (f 1 x) (f 1 x) * R.g (f 0 y) (f 0 y) + R.g (f 0 x) (f 0 x) * ip (f 1 y) (f 1 y)) := by
        rw [e, LinearMap.map_sum₂]; simp only [map_sum]; refine sum_le_sum fun x _ => sum_le_sum fun y _ => ?_
        --> x : (_ : ℕ) × ℕ;  x✝¹ : x ∈ s;  y : (_ : ℕ) × ℕ;  x✝ : y ∈ s
        --> ⊢ (G ((ten (f 0 x)) (f 1 x) + (ten (f 1 x)) (f 0 x))) ((ten (f 0 y)) (f 1 y) + (ten (f 1 y)) (f 0 y)) ≤ …
        simp only [map_add, LinearMap.add_apply, h]; /-> ⊢ R.G (f 0 x) (f 1 x) (f 0 y) (f 1 y) + R.G (f 1 x) (f 0 x) (f 0 y) (f 1 y) + (R.G (f 0 x) (f 1 x) (f 1 y) (f 0 y) + R.G (f 1 x) (f 0 x) (f 1 y) (f 0 y)) ≤ … -/ linarith [R.G_le (p := f 1 x) (q := f 1 y) trivial trivial (ip_nonneg _) (ip_nonneg _) (f 0 x) (f 0 y)]
    _ = _ := by simp only [← mul_sum, sum_add_distrib, ← sum_mul, ← t]; /-> ⊢ 2 * (ctt A * ∑ i ∈ s, R.g (f 0 i) (f 0 i) + (∑ i ∈ s, R.g (f 0 i) (f 0 i)) * ctt A) = 2 * ctt A * (2 * ∑ i ∈ …, R.g (f 0 i) (f 0 i)) -/ ring
end BN
end
end

-- Module Count
def Count.Facts : Prop :=
  (((0 : ℝ) < (Numerics.«hca»)) ∧ (((0 : ℝ) < (Numerics.«delta»)) ∧ ((∑ «A» ∈ Finset.range (3 : ℕ), (Numerics.«hth» «A»)) ≤ Numerics.«theta»))) ∧
  (∀ «A» : ℕ, «A» < (3 : ℕ) → (((0 : ℝ) < (Numerics.«hth» «A»)) ∧ (((0 : ℝ) < (Numerics.«hz» «A»)) ∧ ((Numerics.«hmin» «A») ≤ … (the rest restates the numerics in Lean)
section
noncomputable section
namespace BN
open Real Finset QM Numerics QM.Harmonic

theorem slat_eq {c b : ℝ} (hc : 0 ≤ c) (hb : 0 < b) (k : ℕ) : slat k c b = JJ k c b := by
  have z : slat 0 c b = JJ 0 c b := by
    obtain ⟨s, hs, rfl⟩ : ∃ s : ℝ, 0 < s ∧ b = s ^ 2 := ⟨√b, sqrt_pos.2 hb, (sq_sqrt hb.le).symm⟩
    --> ⊢ slat 0 c (s ^ 2) = JJ 0 c (s ^ 2)
    have C : Continuous fun t : ℝ => exp (-t ^ 2) := by fun_prop
    have d (r : ℝ) : HasDerivAt (fun r => exp (c ^ 2 / (4 * s ^ 2)) / s * ∫ t in (0:ℝ)..(s * r + c / (2 * s)), exp (-t ^ 2)) (r ^ 0 * exp (-c * r - s ^ 2 * r ^ 2)) r := by
      refine (((C.integral_hasStrictDerivAt 0 _).hasDerivAt.comp r (((hasDerivAt_id' r).const_mul s).add_const (c / (2 * s)))).const_mul (exp (c ^ 2 / (4 * s ^ 2)) / s)).congr_deriv ?_
      --> ⊢ rexp (c ^ 2 / (4 * s ^ 2)) / s * (rexp (-(s * r + c / (2 * s)) ^ 2) * (s * 1)) = r ^ 0 * rexp (-c * r - s ^ 2 * r ^ 2)
      rw [show -c * r - s ^ 2 * r ^ 2 = c ^ 2 / (4 * s ^ 2) + -(s * r + c / (2 * s)) ^ 2 by field_simp; ring, exp_add]
      --> ⊢ … = r ^ 0 * (rexp (c ^ 2 / (4 * s ^ 2)) * rexp (-(s * r + c / (2 * s)) ^ 2))
      generalize exp (c ^ 2 / _) = u
      --> u : ℝ
      --> ⊢ u / s * (rexp (-(s * r + c / (2 * s)) ^ 2) * (s * 1)) = r ^ 0 * (u * rexp (-(s * r + c / (2 * s)) ^ 2))
      generalize exp _ = v
      --> v : ℝ  ⊢ u / s * (v * (s * 1)) = r ^ 0 * (u * v)
      field_simp
    have T := (intervalIntegral_tendsto_integral_Ioi (μ := volume) (f := fun t : ℝ => exp (-t ^ 2)) 0 (by simpa using (integrable_exp_neg_mul_sq one_pos).integrableOn)
      (Filter.tendsto_atTop_add_const_right _ (c / (2 * s)) (Filter.tendsto_id.const_mul_atTop hs))).const_mul (exp (c ^ 2 / (4 * s ^ 2)) / s)
    --> T : Filter.Tendsto (fun x => rexp (c ^ 2 / (4 * s ^ 2)) / s * ∫ (x : ℝ) in 0..s * id x + c / (2 * s), rexp (-x ^ 2)) Filter.atTop (nhds (rexp (c ^ 2 / (4 * s ^ 2)) / s * ∫ (x : ℝ) in Set.Ioi 0, rexp (-x ^ 2) ∂volume))
    have G : ∫ t in Set.Ioi (0:ℝ), exp (-t ^ 2) = √π / 2 := by simpa using integral_gaussian_Ioi 1
    rw [JJ, integral_Ioi_of_hasDerivAt_of_tendsto' (fun r _ => d r) (JJ_int hc hb 0) T, G, slat, if_pos rfl, Numerics.erf,
      sqrt_div pi_pos.le, sqrt_sq hs.le, mul_zero, zero_add]
    generalize (∫ t in (0:ℝ)..c / (2 * s), exp (-t ^ 2)) = u
    --> u : ℝ  ⊢ … * (1 - 2 / √π * u) = … - rexp (c ^ 2 / (4 * s ^ 2)) / s * u
    have := sqrt_pos.2 pi_pos
    --> this : 0 < √π
    field_simp
  induction k using Nat.twoStepInduction with
  --> ⊢ slat 0 c b = JJ 0 c b
  | zero => exact z
  --> ⊢ slat 1 c b = JJ 1 c b
  | one => rw [slat, JJ_rec hc hb]; /-> ⊢ (if 1 = 0 then √(π / b) / 2 * rexp (c ^ 2 / (4 * b)) * (1 - erf (c / (2 * √b))) else ((if 1 = 1 then 1 else (↑1 - 1) * slat (1 - 2) c b) - c * slat (1 - 1) c b) / (2 * b)) = (0 ^ 0 + ↑0 * JJ (0 - 1) c b - c * JJ 0 c b) / (2 * b) -/ simp [z]
  --> x : slat k c b = JJ k c b;  y : slat (k + 1) c b = JJ (k + 1) c b
  --> ⊢ slat (k + 2) c b = JJ (k + 2) c b
  | more k x y => rw [slat, JJ_rec hc hb, if_neg (by omega), if_neg (by omega), show k + 2 - 1 = k + 1 from rfl, Nat.add_sub_cancel, Nat.add_sub_cancel, x, y]; push_cast; /-> ⊢ ((↑k + 2 - 1) * JJ k c b - c * JJ (k + 1) c b) / (2 * b) = (0 ^ (k + 1) + (↑k + 1) * JJ k c b - c * JJ (k + 1) c b) / (2 * b) -/ ring
def chi (H : Count.Facts) (A : ℕ) : TF →ₗ[ℝ] TF := mulT (ga hca (zc A)) (tempered_ga H.1.1.le _)
theorem ga_le {p : ℝ} (h : 0 ≤ p) (z : ℝ) (x : Space) : ga p z x ^ 2 * (1 + 2 * p * ‖x - zv z‖ ^ 2) ≤ 1 := by
  calc _ ≤ ga p z x ^ 2 * exp (2 * p * ‖x - zv z‖ ^ 2) := by gcongr; /-> ⊢ 1 + 2 * p * ‖x - zv z‖ ^ 2 ≤ rexp (2 * p * ‖x - zv z‖ ^ 2) -/ linarith [add_one_le_exp (2 * p * ‖x - zv z‖ ^ 2)]
    _ = 1 := by rw [sq, ga, ← exp_add, ← exp_add, exp_eq_one_iff]; /-> ⊢ -p * ‖x - zv z‖ ^ 2 + -p * ‖x - zv z‖ ^ 2 + 2 * p * ‖x - zv z‖ ^ 2 = 0 -/ ring
theorem chi_le (H : Count.Facts) (A : ℕ) (f : TF) : ip (chi H A f) (chi H A f) ≤ ip f f := by
  refine integral_mono (TF.int _ _) (TF.int _ _) fun x => ?_
  --> x : Space  ⊢ ((chi H A) f).f x * ((chi H A) f).f x ≤ f.f x * f.f x
  have p := H.1.1
  --> p : 0 < hca
  have a := mul_le_mul_of_nonneg_left (ga_le p.le (zc A) x) (sq_nonneg (f.f x))
  --> a : f.f x ^ 2 * (ga hca (zc A) x ^ 2 * (1 + 2 * hca * ‖x - zv (zc A)‖ ^ 2)) ≤ f.f x ^ 2 * 1
  have b : 0 ≤ f.f x ^ 2 * ga hca (zc A) x ^ 2 * hca * ‖x - zv (zc A)‖ ^ 2 := by positivity
  simp only [chi, mulT_f]; /-> ⊢ ga hca (zc A) x * f.f x * (ga hca (zc A) x * f.f x) ≤ f.f x * f.f x -/ linarith
theorem ip_sq (f : TF) : ip f f = ∫ x, f.f x ^ 2 := by simp [ip_def, sq]
theorem chi_kin (H : Count.Facts) (A : ℕ) (f : TF) : kin (chi H A f).f ≤ kin f.f + hca * ip f f := by
  have p := H.1.1
  --> p : 0 < hca
  suffices ∫ x, gradSq (chi H A f).f x ≤ (∫ x, gradSq f.f x) + 2 * hca * ip f f by unfold kin; /-> this : ∫ (x : Space), gradSq ((chi H A) f).f x ≤ (∫ (x : Space), gradSq f.f x) + 2 * hca * (ip f) f  ⊢ (∫ (x : Space), gradSq ((chi H A) f).f x) / 2 ≤ (∫ (x : Space), gradSq f.f x) / 2 + hca * (ip f) f -/ linarith
  have t1 := f.t
  --> t1 : Trial f.f
  have t2 := (chi H A f).t
  --> t2 : Trial ((chi H A) f).f
  rw [ip_sq, ← integral_const_mul, ← integral_add (by fun_prop) (by fun_prop)]
  --> ⊢ ∫ (x : Space), gradSq ((chi H A) f).f x ≤ ∫ (a : Space), gradSq f.f a + 2 * hca * f.f a ^ 2
  refine integral_mono_ae (by fun_prop) (by fun_prop) ?_
  --> ⊢ gradSq ((chi H A) f).f ≤ᵐ[volume] fun a => gradSq f.f a + 2 * hca * f.f a ^ 2
  filter_upwards [f.t.ae_differentiableAt] with x hx
  --> x : Space;  hx : DifferentiableAt ℝ f.f x
  --> ⊢ gradSq ((chi H A) f).f x ≤ gradSq f.f x + 2 * hca * f.f x ^ 2
  have e (k : Fin 3) : pd (unit k) (chi H A f).f x = ga hca (zc A) x * (pd (unit k) f.f x - 2 * hca * (x - zv (zc A)) k * f.f x) := by
    have : pd (unit k) (ga hca (zc A)) x = _ := pd_translate (f := fun x : Space => exp (-hca * ‖x‖ ^ 2)) (zv (zc A))
    --> this : pd (unit k) (ga hca (zc A)) x = pd (unit k) (fun x => rexp (-hca * ‖x‖ ^ 2)) (x - zv (zc A))
    have D : DifferentiableAt ℝ (ga hca (zc A)) x := ((smooth_gauss hca).comp (contDiff_id.sub contDiff_const)).differentiable (by simp) x
    rw [chi, mulT_f, pd_mul D hx, this, pd_gauss, ga]; /-> ⊢ (fun x => -2 * hca * (x.ofLp k * rexp (-hca * ‖x‖ ^ 2))) (x - zv (zc A)) * f.f x + rexp (-hca * ‖x - zv (zc A)‖ ^ 2) * pd (unit k) f.f x = rexp (-hca * ‖x - zv (zc A)‖ ^ 2) * … -/ ring
  have a := mul_le_mul_of_nonneg_left (ga_le p.le (zc A) x) (show 0 ≤ gradSq f.f x + 2 * hca * f.f x ^ 2 by unfold gradSq; /-> ⊢ 0 ≤ ∑ k, pd (unit k) f.f x ^ 2 + 2 * hca * f.f x ^ 2 -/ positivity)
  --> a : (gradSq f.f x + 2 * hca * f.f x ^ 2) * (ga hca (zc A) x ^ 2 * (1 + 2 * hca * ‖x - zv (zc A)‖ ^ 2)) ≤ (gradSq f.f x + 2 * hca * f.f x ^ 2) * 1
  simp only [gradSq, e, Fin.sum_univ_three, nsq3] at a ⊢
  --> a : (pd (unit 0) f.f x ^ 2 + pd (unit 1) f.f x ^ 2 + pd (unit 2) f.f x ^ 2 + 2 * hca * f.f x ^ 2) * (ga hca (zc A) x ^ 2 * (1 + 2 * hca * ((x - zv (zc A)).ofLp 0 ^ 2 + (x - zv (zc A)).ofLp 1 ^ 2 + (x - zv (zc A)).ofLp 2 ^ 2))) ≤ (pd (unit 0) f.f x ^ 2 + pd (unit 1) f.f x ^ 2 + pd (unit 2) f.f x ^ 2 + 2 * hca * f.f x ^ 2) * 1
  --> ⊢ (ga hca (zc A) x * (pd (unit 0) f.f x - 2 * hca * (x - zv (zc A)).ofLp 0 * f.f x)) ^ 2 + (ga hca (zc A) x * (pd (unit 1) f.f x - 2 * hca * (x - zv (zc A)).ofLp 1 * f.f x)) ^ 2 + (ga hca (zc A) x * (pd (unit 2) f.f x - 2 * hca * (x - zv (zc A)).ofLp 2 * f.f x)) ^ 2 ≤ pd (unit 0) f.f x ^ 2 + pd (unit 1) f.f x ^ 2 + pd (unit 2) f.f x ^ 2 + 2 * hca * f.f x ^ 2
  generalize x - zv (zc A) = y at *
  --> y : Space
  --> e : ∀ (k : Fin 3), pd (unit k) ((chi H A) f).f x = ga hca (zc A) x * (pd (unit k) f.f x - 2 * hca * y.ofLp k * f.f x)
  --> a : … * (ga hca (zc A) x ^ 2 * (1 + 2 * hca * (y.ofLp 0 ^ 2 + y.ofLp 1 ^ 2 + y.ofLp 2 ^ 2))) ≤ …
  --> ⊢ (ga hca (zc A) x * (pd (unit 0) f.f x - 2 * hca * y.ofLp 0 * f.f x)) ^ 2 + (ga hca (zc A) x * (pd (unit 1) f.f x - 2 * hca * y.ofLp 1 * f.f x)) ^ 2 + (ga hca (zc A) x * (pd (unit 2) f.f x - 2 * hca * y.ofLp 2 * f.f x)) ^ 2 ≤ …
  generalize pd (unit 0) f.f x = u at *
  --> u : ℝ
  --> a : (u ^ 2 + pd (unit 1) f.f x ^ 2 + pd (unit 2) f.f x ^ 2 + 2 * hca * f.f x ^ 2) * … ≤ (u ^ 2 + pd (unit 1) f.f x ^ 2 + pd (unit 2) f.f x ^ 2 + 2 * hca * f.f x ^ 2) * 1
  --> ⊢ (ga hca (zc A) x * (u - 2 * hca * y.ofLp 0 * f.f x)) ^ 2 + … + … ≤ u ^ 2 + pd (unit 1) f.f x ^ 2 + pd (unit 2) f.f x ^ 2 + 2 * hca * f.f x ^ 2
  generalize pd (unit 1) f.f x = v at *
  --> v : ℝ
  --> a : (u ^ 2 + v ^ 2 + pd (unit 2) f.f x ^ 2 + 2 * hca * f.f x ^ 2) * … ≤ (u ^ 2 + v ^ 2 + pd (unit 2) f.f x ^ 2 + 2 * hca * f.f x ^ 2) * 1
  --> ⊢ … + (ga hca (zc A) x * (v - 2 * hca * y.ofLp 1 * f.f x)) ^ 2 + … ≤ u ^ 2 + v ^ 2 + pd (unit 2) f.f x ^ 2 + 2 * hca * f.f x ^ 2
  generalize pd (unit 2) f.f x = w at *
  --> w : ℝ
  --> a : (u ^ 2 + v ^ 2 + w ^ 2 + 2 * hca * f.f x ^ 2) * … ≤ (u ^ 2 + v ^ 2 + w ^ 2 + 2 * hca * f.f x ^ 2) * 1
  --> ⊢ … + (ga hca (zc A) x * (w - 2 * hca * y.ofLp 2 * f.f x)) ^ 2 ≤ u ^ 2 + v ^ 2 + w ^ 2 + 2 * hca * f.f x ^ 2
  have b : 0 ≤ ga hca (zc A) x ^ 2 * hca * ((y 0 * u + y 1 * v + y 2 * w + f.f x) ^ 2 + (y 0 * v - y 1 * u) ^ 2 + (y 0 * w - y 2 * u) ^ 2 + (y 1 * w - y 2 * v) ^ 2) := by positivity
  linarith
theorem herr_ok (B : Base.Facts) (H : Count.Facts) {A l j t : ℕ} (hA : A < 3) (hl : l < hn A) (hj : j < hn A - l) (ht : tm t ≤ l) (f : TF) :
    (∫ x, hydrogenState (hz A) (l, tmz t, j) (x - zv (zc A)) * (chi H A f).f x) ^ 2 ≤ 2 * ip (radF t (hk A l j)) f ^ 2 + 2 * herr A l j * ip f f := by
  obtain ⟨k1, k2, k3, -, k4⟩ := H.2.2.2.1 A hA l hl j hj
  --> k1 : hk A l j < nrad;  k2 : rl (hk A l j) = l;  k3 : rat (hk A l j) = A
  --> k4 : ∀ i < rcnt (hk A l j), hca < xa (rex (hk A l j) i)
  have Z := (H.2.1 A hA).2.1
  --> Z : 0 < hz A
  have mem : (l, tmz t, j) ∈ hydrogenShells (hn A) := by
    have := tmz_abs t
    --> this : (tmz t).natAbs = tm t
    simp only [hydrogenShells, mem_filter, mem_product, mem_range, mem_Icc]; /-> ⊢ (l < hn A ∧ (-↑(hn A) ≤ tmz t ∧ tmz t ≤ ↑(hn A)) ∧ j < hn A) ∧ (tmz t).natAbs ≤ l ∧ j + l < hn A -/ omega
  let φ : TF := .mk (fun x => hydrogenState (hz A) (l, tmz t, j) (x - zv (zc A))) (by have := trial_hydrogenState Z mem; /-> this : Trial (hydrogenState (hz A) (l, tmz t, j))  ⊢ Trial fun x => hydrogenState (hz A) (l, tmz t, j) (x - zv (zc A)) -/ fun_prop)
  let G : TF := .mk (fun x => ∑ i ∈ range (rcnt (hk A l j)), rcf (hk A l j) i * (SH t l (zc A) x * ga (xa (rex (hk A l j) i) - hca) (zc A) x))
    (Trial.sum _ fun i hi => tmul (by fun_prop) (tmul (by fun_prop) (trial_ga (sub_pos.2 (k4 i (mem_range.1 hi))) _)))
  have e1 : ip G (chi H A f) = ip (radF t (hk A l j)) f := by
    simp only [ip_def]; congr 1; ext x
    --> x : Space  ⊢ G.f x * ((chi H A) f).f x = (radF t (hk A l j)).f x * f.f x
    simp only [G, TF.mk_f, chi, mulT_f, radF, TF.sum_f, TF.smul_f, sum_mul, prim_f, k2]
    --> ⊢ ∑ i ∈ range (rcnt (hk A l j)), rcf (hk A l j) i * (SH t l (zc A) x * ga (xa (rex (hk A l j) i) - hca) (zc A) x) * (ga hca (zc A) x * f.f x) = ∑ i ∈ range (rcnt (hk A l j)), rcf (hk A l j) i * (SH t l (xz (rex (hk A l j) i)) x * ga (xa (rex (hk A l j) i)) (xz (rex (hk A l j) i)) x) * f.f x
    refine scongr fun i hi => ?_
    --> i : ℕ;  hi : i < rcnt (hk A l j)
    --> ⊢ rcf (hk A l j) i * (SH t l (zc A) x * ga (xa (rex (hk A l j) i) - hca) (zc A) x) * (ga hca (zc A) x * f.f x) = rcf (hk A l j) i * (SH t l (xz (rex (hk A l j) i)) x * ga (xa (rex (hk A l j) i)) (xz (rex (hk A l j) i)) x) * f.f x
    have : ga (xa (rex (hk A l j) i)) (zc A) x = ga (xa (rex (hk A l j) i) - hca) (zc A) x * ga hca (zc A) x := by
      simp only [ga, ← exp_add]; congr 1; /-> ⊢ -xa (rex (hk A l j) i) * ‖x - zv (zc A)‖ ^ 2 = -(xa (rex (hk A l j) i) - hca) * ‖x - zv (zc A)‖ ^ 2 + -hca * ‖x - zv (zc A)‖ ^ 2 -/ ring
    rw [xz, B.1 _ k1 i hi, k3, this]; /-> ⊢ … = rcf (hk A l j) i * (SH t l (zc A) x * (ga (xa (rex (hk A l j) i) - hca) (zc A) x * ga hca (zc A) x)) * f.f x -/ ring
  have e2 : ip φ φ = 1 := by
    have := hydrogenState_orthonormal Z mem mem
    --> this : ∫ (x : Space), hydrogenState (hz A) (l, tmz t, j) x * hydrogenState (hz A) (l, tmz t, j) x = if (l, tmz t, j) = (l, tmz t, j) then 1 else 0
    rwa [if_pos rfl, ← integral_sub_right_eq_self _ (zv (zc A))] at this
  have e3 : ip G G = ∑ i ∈ range (rcnt (hk A l j)), rcf (hk A l j) i * ∑ s ∈ range (rcnt (hk A l j)), rcf (hk A l j) s *
      radS l (xa (rex (hk A l j) i) - hca + (xa (rex (hk A l j) s) - hca)) := by
    refine ((HasInt.sum fun i hi => HasInt.mul (rcf (hk A l j) i) <| HasInt.sum fun s hs => HasInt.mul (rcf (hk A l j) s) <|
      radialG ht ht (zc A) (add_pos (sub_pos.2 (k4 i hi)) (sub_pos.2 (k4 s hs)))).congr (fun x => ?_) (by simp)).e
    --> x : Space
    --> ⊢ ∑ i ∈ range (rcnt (hk A l j)), rcf (hk A l j) i * ∑ i_1 ∈ range (rcnt (hk A l j)), rcf (hk A l j) i_1 * (SH t l (zc A) x * ga (xa (rex (hk A l j) i) - hca) (zc A) x * (SH t l (zc A) x * ga (xa (rex (hk A l j) i_1) - hca) (zc A) x)) = G.f x * G.f x
    simp only [G, TF.mk_f]; rw [sum_mul_sum]; simp only [mul_sum]
    exact scongr fun _ _ => scongr fun _ _ => by ring
  have e4 : ip (φ - G) (φ - G) = herr A l j := by
    simp only [map_sub, LinearMap.sub_apply, e2, herr, ← e3, ip_comm G φ]
    have c0 : 0 < hz A / (j + l + 1) := by positivity
    have φe (x : Space) : φ.f x = φ.f x := rfl
    conv at φe => enter [x, 2]; simp only [φ, TF.mk_f, hydrogenState, sturmian_eq (tmz_mem ht), laguerre]
    --> φe : ∀ (x : Space), φ.f x = √(hz A) / (↑j + ↑l + 1) * (((2 * (hz A / (↑j + ↑l + 1))) ^ (l + 1) * √(↑j.factorial / ↑(j + 2 * l + 1).factorial) * ∑ i ∈ range (j + 1), (-1) ^ i * ↑((j + (2 * l + 1)).choose (i + (2 * l + 1))) / ↑i.factorial * (2 * (hz A / (↑j + ↑l + 1)) * ‖x - zv (zc A)‖) ^ i) * solidHarmonic l (tmz t) (x - zv (zc A)) * rexp (-(hz A / (↑j + ↑l + 1)) * ‖x - zv (zc A)‖))
    --> ⊢ (long)
    generalize hz A / (j + l + 1) = c at *
    --> c : ℝ;  c0 : 0 < c
    --> φe : ∀ (x : Space), φ.f x = √(hz A) / (↑j + ↑l + 1) * (((2 * c) ^ (l + 1) * … * ∑ i ∈ range (j + 1), … * (2 * c * ‖x - zv (zc A)‖) ^ i) * … * rexp (-c * ‖x - zv (zc A)‖))
    --> ⊢ 1 - (ip φ) G - ((ip φ) G - (ip G) G) = 1 - 2 * ∑ s ∈ range (j + 1), √(hz A) / (↑j + ↑l + 1) * (2 * c) ^ (l + 1) * √(↑j.factorial / ↑(j + 2 * l + 1).factorial) * ((-1) ^ s * ↑((j + (2 * l + 1)).choose (s + (2 * l + 1))) / ↑s.factorial * (2 * c) ^ s) * ∑ i ∈ range (rcnt (hk A l j)), rcf (hk A l j) i * slat (2 * l + 2 + s) c (xa (rex (hk A l j) i) - hca) + (ip G) G
    have R (s i : ℕ) (hi : i < rcnt (hk A l j)) := radial ht ht (zc A) (fun r => r ^ s * exp (-c * r) * exp (-(xa (rex (hk A l j) i) - hca) * r ^ 2))
      (tmul (by fun_prop (disch := positivity)) (trial_ga (sub_pos.2 (k4 i hi)) _))
    --> R : ∀ (s i : ℕ), i < rcnt (hk A l j) → HasInt (fun x => SH t l (zc A) x * SH t l (zc A) x * (‖x - zv (zc A)‖ ^ s * rexp (-c * ‖x - zv (zc A)‖) * rexp (-(xa (rex (hk A l j) i) - hca) * ‖x - zv (zc A)‖ ^ 2))) (kd t t * kd l l * ∫ (r : ℝ) in Set.Ioi 0, r ^ (2 * l + 2) * (r ^ s * rexp (-c * r) * rexp (-(xa (rex (hk A l j) i) - hca) * r ^ 2)))
    have K {a b c : ℝ} (h : a = c) : 1 - a - (a - b) = 1 - 2 * c + b := by linarith
    refine K ((HasInt.lin (j + 1) (fun s => √(hz A) / (j + l + 1) * (2 * c) ^ (l + 1) * √(j.factorial / (j + 2 * l + 1).factorial) *
      ((-1) ^ s * (j + (2 * l + 1)).choose (s + (2 * l + 1)) / s.factorial * (2 * c) ^ s)) fun s =>
      HasInt.sum fun i hi => (R s i hi).mul (rcf (hk A l j) i)).congr (fun x => ?_) ?_).e
    --> x : Space
    --> ⊢ ∑ i ∈ range (j + 1), … * ((-1) ^ i * ↑((j + (2 * l + 1)).choose (i + (2 * l + 1))) / ↑i.factorial * (2 * c) ^ i) * ∑ i_1 ∈ range (rcnt (hk A l j)), rcf (hk A l j) i_1 * (SH t l (zc A) x * SH t l (zc A) x * (‖x - zv (zc A)‖ ^ i * rexp (-c * ‖x - zv (zc A)‖) * rexp (-(xa (rex (hk A l j) i_1) - hca) * ‖x - zv (zc A)‖ ^ 2))) = φ.f x * G.f x
    · rw [φe, mul_comm _ (G.f x)]
      --> ⊢ … = G.f x * (√(hz A) / (↑j + ↑l + 1) * (((2 * c) ^ (l + 1) * √(↑j.factorial / ↑(j + 2 * l + 1).factorial) * ∑ i ∈ range (j + 1), (-1) ^ i * ↑((j + (2 * l + 1)).choose (i + (2 * l + 1))) / ↑i.factorial * (2 * c * ‖x - zv (zc A)‖) ^ i) * solidHarmonic l (tmz t) (x - zv (zc A)) * rexp (-c * ‖x - zv (zc A)‖)))
      simp only [G, TF.mk_f, mul_sum, sum_mul, SH, ga]
      exact scongr fun _ _ => scongr fun _ _ => by rw [mul_pow (2 * c)]; /-> x✝² : x✝³ < j + 1;  x✝ : x✝¹ < rcnt (hk A l j)  ⊢ (long) -/ ring
    · refine scongr fun s _ => congrArg _ (scongr fun i hi => congrArg _ ?_)
      --> s : ℕ;  x✝ : s < j + 1;  i : ℕ;  hi : i < rcnt (hk A l j)
      --> ⊢ kd t t * kd l l * ∫ (r : ℝ) in Set.Ioi 0, r ^ (2 * l + 2) * (r ^ s * rexp (-c * r) * rexp (-(xa (rex (hk A l j) i) - hca) * r ^ 2)) = …
      rw [slat_eq c0.le (sub_pos.2 (k4 i hi)), kd_self, kd_self, one_mul, one_mul, JJ]
      --> ⊢ … = ∫ (r : ℝ) in Set.Ioi 0, r ^ (2 * l + 2 + s) * rexp (-c * r - (xa (rex (hk A l j) i) - hca) * r ^ 2)
      congr 1; ext r; rw [sub_eq_add_neg (-c * r), exp_add, neg_mul_eq_neg_mul]; /-> r : ℝ  ⊢ … = r ^ (2 * l + 2 + s) * (rexp (-c * r) * rexp (-(xa (rex (hk A l j) i) - hca) * r ^ 2)) -/ ring
  change ip φ (chi H A f) ^ 2 ≤ _
  --> ⊢ (ip φ) ((chi H A) f) ^ 2 ≤ 2 * (ip (radF t (hk A l j))) f ^ 2 + 2 * herr A l j * (ip f) f
  have := (ip_cs (φ - G) (chi H A f)).trans (mul_le_mul_of_nonneg_left (chi_le H A f) (ip_nonneg _))
  --> this : (ip (φ - G)) ((chi H A) f) ^ 2 ≤ (ip (φ - G)) (φ - G) * (ip f) f
  rw [e4, map_sub, LinearMap.sub_apply, e1] at this
  --> this : ((ip φ) ((chi H A) f) - (ip (radF t (hk A l j))) f) ^ 2 ≤ herr A l j * (ip f) f
  linarith [sq_nonneg (ip φ (chi H A f) - 2 * ip (radF t (hk A l j)) f)]
theorem sum_tmz (l : ℕ) (F : ℤ → ℝ) : ∑ k ∈ range (2 * l + 1), F (k - l) = ∑ t ∈ range (2 * l + 1), F (tmz t) := by
  refine sum_nbij' (fun k => if l < k then 2 * (k - l) - 1 else 2 * (l - k)) (fun t => (tmz t + l).toNat) ?_ ?_ ?_ ?_ (fun k hk => congrArg F ?_)
  --> ⊢ ∀ a ∈ range (2 * l + 1), (if l < a then 2 * (a - l) - 1 else 2 * (l - a)) ∈ range (2 * l + 1)
  all_goals intros; simp only [mem_range, tmz, tm] at *; split_ifs <;> omega
theorem c_ok (H : Count.Facts) {A : ℕ} (hA : A < 3) {r : ℝ} (hr : 0 < r) :
    hmin A ≤ gsum nV (Vc A) (Vg A) (r ^ 2) + hth A * hlev A (hn A) * exp (-(2 * hca) * r ^ 2) + hth A * hz A * exp (-(2 * hca) * r ^ 2) / r := by
  obtain ⟨T, Z, h⟩ := H.2.1 A hA
  --> T : 0 < hth A;  Z : 0 < hz A
  --> h : hmin A ≤ ∑ k ∈ range nV, low0 (Vc A k) (Vg A k) (grid 2 (ngrid 2) ^ 2) + low0 (hth A * hlev A (hn A)) (2 * hca) (grid 2 (ngrid 2) ^ 2)
  have p := H.1.1
  --> p : 0 < hca
  obtain ⟨-, a⟩ | ⟨t, ht, -, b, a2, b2⟩ := grid_cases 2 hr.le
  --> a : grid 2 (ngrid 2) ^ 2 ≤ r ^ 2
  · exact h.trans (le_add_of_le_of_nonneg (add_le_add (smono fun k _ => low0_le _ (Vg0 _ _) a) (low0_le _ (by positivity) a)) (by positivity))
  --> t : ℕ;  ht : t < ngrid 2;  b : r ≤ grid 2 (t + 1);  a2 : grid 2 t ^ 2 ≤ r ^ 2
  --> b2 : r ^ 2 ≤ grid 2 (t + 1) ^ 2
  · refine (H.2.2.1 A hA t ht).trans (add_le_add (add_le_add (smono fun k _ => low1_le _ (Vg0 _ _) a2 b2) (low1_le _ (by positivity) a2 b2)) ?_)
    --> ⊢ hth A * hz A * rexp (-(2 * hca) * grid 2 (t + 1) ^ 2) / grid 2 (t + 1) ≤ …
    exact div_le_div₀ (by positivity) (mul_le_mul_of_nonneg_left (exp_le_exp.2 (by nlinarith)) (by positivity)) hr b
theorem countA (B : Base.Facts) (H : Count.Facts) {A : ℕ} (hA : A < 3) (f : TF) :
    (hmin A - hth A * hca - ∑ l ∈ range (hn A), ∑ j ∈ range (hn A - l), (2 * l + 1) * (2 * hwt A (j + l) * herr A l j)) * ip f f ≤
    hth A * kin f.f + (∫ x, VA A x * f.f x ^ 2) + ∑ l ∈ range (hn A), ∑ j ∈ range (hn A - l), ∑ t ∈ range (2 * l + 1), 2 * hwt A (j + l) * ip (radF t (hk A l j)) f ^ 2 := by
  obtain ⟨T, Z, -⟩ := H.2.1 A hA
  --> T : 0 < hth A;  Z : 0 < hz A
  have t1 := f.t
  --> t1 : Trial f.f
  have t2 := (chi H A f).t
  --> t2 : Trial ((chi H A) f).f
  have h1 := t2.le_form₁ (by fun_prop) (fun q hq => Trial.weight (by have := trial_hydrogenState Z hq; fun_prop)) fun g hg => hydrogen_shells Z (zv (zc A)) (hn A) hg
  --> h1 : (bohrLevel (hz A) (hn A) * ∫ (x : Space), ((chi H A) f).f x ^ 2) - ∑ a ∈ hydrogenShells (hn A), (bohrLevel (hz A) (hn A) - bohrLevel (hz A) (a.2.2 + a.1)) * (∫ (x : Space), hydrogenState (hz A) a (x - zv (zc A)) * ((chi H A) f).f x) ^ 2 ≤ form₁ (fun x => -hz A / ‖x - zv (zc A)‖) ((chi H A) f).f ((chi H A) f).f
  rw [form₁_self (by fun_prop) t2, sum_hydrogenShells] at h1
  --> h1 : … - ∑ l ∈ range (hn A), ∑ k ∈ range (2 * l + 1), ∑ j ∈ range (hn A - l), (bohrLevel (hz A) (hn A) - bohrLevel (hz A) ((l, ↑k - ↑l, j).2.2 + (l, ↑k - ↑l, j).1)) * (∫ (x : Space), hydrogenState (hz A) (l, ↑k - ↑l, j) (x - zv (zc A)) * ((chi H A) f).f x) ^ 2 ≤ (∫ (x : Space), gradSq ((chi H A) f).f x) / 2 + ∫ (x : Space), -hz A / ‖x - zv (zc A)‖ * ((chi H A) f).f x ^ 2
  have h2 : hmin A * ip f f ≤ (∫ x, VA A x * f.f x ^ 2) + hth A * hlev A (hn A) * (∫ x, (chi H A f).f x ^ 2) -
      hth A * ∫ x, -hz A / ‖x - zv (zc A)‖ * (chi H A f).f x ^ 2 := by
    simp only [ip_sq, ← integral_const_mul]
    --> ⊢ ∫ (a : Space), hmin A * f.f a ^ 2 ≤ ((∫ (x : Space), VA A x * f.f x ^ 2) + ∫ (a : Space), hth A * hlev A (hn A) * ((chi H A) f).f a ^ 2) - ∫ (a : Space), hth A * (-hz A / ‖a - zv (zc A)‖ * ((chi H A) f).f a ^ 2)
    rw [← integral_add (by fun_prop) (by fun_prop), ← integral_sub (by fun_prop) (by fun_prop)]
    --> ⊢ ∫ (a : Space), hmin A * f.f a ^ 2 ≤ ∫ (a : Space), VA A a * f.f a ^ 2 + … - …
    refine integral_mono_ae (by fun_prop) (by fun_prop) ?_
    --> ⊢ (fun a => hmin A * f.f a ^ 2) ≤ᵐ[volume] fun a => …
    filter_upwards [volume.ae_ne (zv (zc A))] with x hx
    --> x : Space;  hx : x ≠ zv (zc A)
    --> ⊢ hmin A * f.f x ^ 2 ≤ VA A x * f.f x ^ 2 + hth A * hlev A (hn A) * ((chi H A) f).f x ^ 2 - hth A * (-hz A / ‖x - zv (zc A)‖ * ((chi H A) f).f x ^ 2)
    refine (mul_le_mul_of_nonneg_right (c_ok H hA (norm_pos_iff.2 (sub_ne_zero.2 hx))) (sq_nonneg (f.f x))).trans (le_of_eq ?_)
    --> ⊢ (gsum nV (Vc A) (Vg A) (‖x - zv (zc A)‖ ^ 2) + hth A * hlev A (hn A) * rexp (-(2 * hca) * ‖x - zv (zc A)‖ ^ 2) + hth A * hz A * rexp (-(2 * hca) * ‖x - zv (zc A)‖ ^ 2) / ‖x - zv (zc A)‖) * f.f x ^ 2 = …
    rw [show exp (-(2 * hca) * ‖x - zv (zc A)‖ ^ 2) = ga hca (zc A) x * ga hca (zc A) x by rw [ga, ← exp_add]; congr 1; /-> ⊢ -(2 * hca) * ‖x - zv (zc A)‖ ^ 2 = -hca * ‖x - zv (zc A)‖ ^ 2 + -hca * ‖x - zv (zc A)‖ ^ 2 -/ ring]
    --> ⊢ (… + hth A * hlev A (hn A) * (ga hca (zc A) x * ga hca (zc A) x) + hth A * hz A * (ga hca (zc A) x * ga hca (zc A) x) / ‖x - zv (zc A)‖) * f.f x ^ 2 = …
    simp only [chi, mulT_f, VA]; /-> ⊢ … = gsum nV (Vc A) (Vg A) (‖x - zv (zc A)‖ ^ 2) * f.f x ^ 2 + hth A * hlev A (hn A) * (ga hca (zc A) x * f.f x) ^ 2 - hth A * (-hz A / ‖x - zv (zc A)‖ * (ga hca (zc A) x * f.f x) ^ 2) -/ ring
  have h3 := mul_le_mul_of_nonneg_left (chi_kin H A f) T.le
  --> h3 : hth A * kin ((chi H A) f).f ≤ hth A * (kin f.f + hca * (ip f) f)
  have h4 : hth A * ∑ l ∈ range (hn A), ∑ k ∈ range (2 * l + 1), ∑ j ∈ range (hn A - l), (hlev A (hn A) - hlev A (j + l)) *
      (∫ x, hydrogenState (hz A) (l, k - l, j) (x - zv (zc A)) * (chi H A f).f x) ^ 2 ≤
      (∑ l ∈ range (hn A), ∑ j ∈ range (hn A - l), (2 * l + 1) * (2 * hwt A (j + l) * herr A l j)) * ip f f +
      ∑ l ∈ range (hn A), ∑ j ∈ range (hn A - l), ∑ t ∈ range (2 * l + 1), 2 * hwt A (j + l) * ip (radF t (hk A l j)) f ^ 2 := by
    rw [mul_sum, sum_mul, ← sum_add_distrib]
    --> ⊢ ∑ i ∈ range (hn A), hth A * ∑ k ∈ range (2 * i + 1), ∑ j ∈ range (hn A - i), (hlev A (hn A) - hlev A (j + i)) * (∫ (x : Space), hydrogenState (hz A) (i, ↑k - ↑i, j) (x - zv (zc A)) * ((chi H A) f).f x) ^ 2 ≤ ∑ x ∈ range (hn A), ((∑ j ∈ range (hn A - x), (2 * ↑x + 1) * (2 * hwt A (j + x) * herr A x j)) * (ip f) f + ∑ j ∈ range (hn A - x), ∑ t ∈ range (2 * x + 1), 2 * hwt A (j + x) * (ip (radF t (hk A x j))) f ^ 2)
    refine smono fun l hl => ?_
    --> l : ℕ;  hl : l < hn A
    --> ⊢ hth A * ∑ k ∈ range (2 * l + 1), ∑ j ∈ range (hn A - l), (hlev A (hn A) - hlev A (j + l)) * (∫ (x : Space), hydrogenState (hz A) (l, ↑k - ↑l, j) (x - zv (zc A)) * ((chi H A) f).f x) ^ 2 ≤ (∑ j ∈ range (hn A - l), (2 * ↑l + 1) * (2 * hwt A (j + l) * herr A l j)) * (ip f) f + ∑ j ∈ range (hn A - l), ∑ t ∈ range (2 * l + 1), 2 * hwt A (j + l) * (ip (radF t (hk A l j))) f ^ 2
    rw [sum_comm, mul_sum, sum_mul, ← sum_add_distrib]
    --> ⊢ ∑ i ∈ range (hn A - l), hth A * ∑ x ∈ range (2 * l + 1), (hlev A (hn A) - hlev A (i + l)) * (∫ (x_1 : Space), hydrogenState (hz A) (l, ↑x - ↑l, i) (x_1 - zv (zc A)) * ((chi H A) f).f x_1) ^ 2 ≤ ∑ x ∈ range (hn A - l), ((2 * ↑l + 1) * (2 * hwt A (x + l) * herr A l x) * (ip f) f + ∑ t ∈ range (2 * l + 1), 2 * hwt A (x + l) * (ip (radF t (hk A l x))) f ^ 2)
    refine smono fun j hj => ?_
    --> j : ℕ;  hj : j < hn A - l
    --> ⊢ hth A * ∑ x ∈ range (2 * l + 1), (hlev A (hn A) - hlev A (j + l)) * (∫ (x_1 : Space), hydrogenState (hz A) (l, ↑x - ↑l, j) (x_1 - zv (zc A)) * ((chi H A) f).f x_1) ^ 2 ≤ (2 * ↑l + 1) * (2 * hwt A (j + l) * herr A l j) * (ip f) f + ∑ t ∈ range (2 * l + 1), 2 * hwt A (j + l) * (ip (radF t (hk A l j))) f ^ 2
    rw [sum_tmz l fun m => (hlev A (hn A) - hlev A (j + l)) * (∫ x, hydrogenState (hz A) (l, m, j) (x - zv (zc A)) * (chi H A f).f x) ^ 2,
      show (2 * l + 1) * (2 * hwt A (j + l) * herr A l j) * ip f f = ∑ t ∈ range (2 * l + 1), 2 * hwt A (j + l) * herr A l j * ip f f by simp [mul_assoc],
      mul_sum, ← sum_add_distrib]
    --> ⊢ ∑ i ∈ range (2 * l + 1), hth A * ((hlev A (hn A) - hlev A (j + l)) * (∫ (x : Space), hydrogenState (hz A) (l, tmz i, j) (x - zv (zc A)) * ((chi H A) f).f x) ^ 2) ≤ ∑ x ∈ range (2 * l + 1), (2 * hwt A (j + l) * herr A l j * (ip f) f + 2 * hwt A (j + l) * (ip (radF x (hk A l j))) f ^ 2)
    refine smono fun t ht => ?_
    --> t : ℕ;  ht : t < 2 * l + 1
    --> ⊢ hth A * ((hlev A (hn A) - hlev A (j + l)) * (∫ (x : Space), hydrogenState (hz A) (l, tmz t, j) (x - zv (zc A)) * ((chi H A) f).f x) ^ 2) ≤ … + 2 * hwt A (j + l) * (ip (radF t (hk A l j))) f ^ 2
    have := mul_le_mul_of_nonneg_left (herr_ok B H hA hl hj (t := t) (by unfold tm; omega) f) (H.2.2.2.1 A hA l hl j hj).2.2.2.1
    --> this : hwt A (j + l) * (∫ (x : Space), hydrogenState (hz A) (l, tmz t, j) (x - zv (zc A)) * ((chi H A) f).f x) ^ 2 ≤ hwt A (j + l) * (2 * (ip (radF t (hk A l j))) f ^ 2 + 2 * herr A l j * (ip f) f)
    unfold hwt at *; /-> this : hth A * (hlev A (hn A) - hlev A (j + l)) * … ≤ hth A * (hlev A (hn A) - hlev A (j + l)) * …  ⊢ … ≤ 2 * (hth A * (hlev A (hn A) - hlev A (j + l))) * herr A l j * (ip f) f + 2 * (hth A * (hlev A (hn A) - hlev A (j + l))) * (ip (radF t (hk A l j))) f ^ 2 -/ linarith
  have h5 := mul_le_mul_of_nonneg_left h1 T.le
  have b (n : ℕ) : bohrLevel (hz A) n = hlev A n := rfl
  simp only [b] at h5
  --> h5 : hth A * ((hlev A (hn A) * ∫ (x : Space), ((chi H A) f).f x ^ 2) - ∑ x ∈ range (hn A), ∑ x_1 ∈ range (2 * x + 1), ∑ x_2 ∈ range (hn A - x), (hlev A (hn A) - hlev A (x_2 + x)) * (∫ (x_3 : Space), hydrogenState (hz A) (x, ↑x_1 - ↑x, x_2) (x_3 - zv (zc A)) * ((chi H A) f).f x_3) ^ 2) ≤ hth A * ((∫ (x : Space), gradSq ((chi H A) f).f x) / 2 + ∫ (x : Space), -hz A / ‖x - zv (zc A)‖ * ((chi H A) f).f x ^ 2)
  unfold kin at *; /-> h3 : hth A * ((∫ (x : Space), gradSq ((chi H A) f).f x) / 2) ≤ hth A * ((∫ (x : Space), gradSq f.f x) / 2 + hca * (ip f) f)  ⊢ … ≤ (hth A * ((∫ (x : Space), gradSq f.f x) / 2) + ∫ (x : Space), VA A x * f.f x ^ 2) + … -/ linarith
theorem count (B : Base.Facts) (H : Count.Facts) (f : TF) : Numerics.delta * ip f f ≤ Aform f.f +
    ∑ A ∈ range 3, ∑ l ∈ range (hn A), ∑ j ∈ range (hn A - l), ∑ t ∈ range (2 * l + 1), 2 * hwt A (j + l) * ip (radF t (hk A l j)) f ^ 2 := by
  have := smono fun A hA => countA B H hA f
  --> this : ∑ i ∈ range 3, (hmin i - hth i * hca - ∑ l ∈ range (hn i), ∑ j ∈ range (hn i - l), (2 * ↑l + 1) * (2 * hwt i (j + l) * herr i l j)) * (ip f) f ≤ ∑ i ∈ range 3, ((hth i * kin f.f + ∫ (x : Space), VA i x * f.f x ^ 2) + ∑ l ∈ range (hn i), ∑ j ∈ range (hn i - l), ∑ t ∈ range (2 * l + 1), 2 * hwt i (j + l) * (ip (radF t (hk i l j))) f ^ 2)
  rw [sum_add_distrib, sum_add_distrib, ← sum_mul, ← sum_mul] at this
  --> this : (∑ i ∈ range 3, …) * (ip f) f ≤ ((∑ i ∈ range 3, hth i) * kin f.f + ∑ x ∈ range 3, ∫ (x_1 : Space), VA x x_1 * f.f x_1 ^ 2) + ∑ x ∈ range 3, ∑ l ∈ range (hn x), ∑ j ∈ range (hn x - l), ∑ t ∈ range (2 * l + 1), 2 * hwt x (j + l) * (ip (radF t (hk x l j))) f ^ 2
  have a := mul_le_mul_of_nonneg_right H.2.2.2.2.1 (ip_nonneg f)
  --> a : delta * (ip f) f ≤ (∑ A ∈ range 3, (hmin A - hth A * hca - ∑ l ∈ range (hn A), ∑ j ∈ range (hn A - l), (2 * ↑l + 1) * (2 * hwt A (j + l) * herr A l j))) * (ip f) f
  have b := mul_le_mul_of_nonneg_right H.1.2.2 (show 0 ≤ kin f.f by unfold kin gradSq; /-> ⊢ 0 ≤ (∫ (x : Space), ∑ k, pd (unit k) f.f x ^ 2) / 2 -/ positivity)
  --> b : (∑ A ∈ range 3, hth A) * kin f.f ≤ theta * kin f.f
  unfold Aform; /-> ⊢ delta * (ip f) f ≤ (theta * kin f.f + ∑ A ∈ range 3, ∫ (x : Space), VA A x * f.f x ^ 2) + … -/ linarith
end BN
end
end

-- Module Goer
def Goer.Facts : Prop :=
  (∀ «m» : ℕ, «m» < (10 : ℕ) → (∀ «a» : ℕ, «a» < (Numerics.«npr» «m») → («m» ≤ (Numerics.«pl» «a»)))) ∧
  (∀ «m» : ℕ, «m» < (10 : ℕ) → (∀ «k» : ℕ, «k» < (Numerics.«nF» «m») → (∀ «i» : ℕ, «i» < (Numerics.«rcnt» «k») → (((Numerics.«pid» «k» «i») < (Numerics.«npr» «m»)) ∧ (((Numerics.«pe» (Numerics.«pid» «k» «i»)) = (Numerics.«rex» «k» «i»)) ∧ ((Numerics.«pl» (Numerics.«pid» «k» «i»)) = (Numerics.«rl» «k»))))))) ∧
  (∀ «m» : ℕ, «m» < (10 : ℕ) → (∀ «k» : ℕ, «k» < (Numerics.«nF» «m») → (∀ «s» : ℕ, «s» < (Numerics.«wlen» «m» «k») → ((Numerics.«widx» ((Numerics.«woff» «m» «k») + «s»)) < (Numerics.«npr» «m»))))) ∧
  (∀ «A» : ℕ, «A» < (3 : ℕ) → (∀ «l» : ℕ, «l» < (Numerics.«hn» «A») → (∀ «j» : ℕ, «j» < ((Numerics.«hn» «A») - «l») → (∀ «m» : ℕ, «m» < («l» + (1 : ℕ)) → ((«l» < (10 : ℕ)) ∧ ((Numerics.«hk» «A» «l» «j») < (Numerics.«nF» «m»))))))) ∧
  True
section
noncomputable section
namespace BN
open Real Finset QM Numerics

def Af : Bil TF := theta • kf + ∑ A ∈ range 3, ip.compl₂ (MV A)
theorem Af_def (f g : TF) : Af f g = theta * kf f g + ∑ A ∈ range 3, ip f (MV A g) := by simp [Af]
theorem Af_comm (f g : TF) : Af f g = Af g f := by simp only [Af_def, kf_comm f, MV_comm _ f]
theorem Af_self (f : TF) : Af f f = Aform f.f := by
  rw [Af_def, kf_self, Aform]; congr 1
  --> ⊢ ∑ A ∈ range 3, (ip f) ((MV A) f) = ∑ A ∈ range 3, ∫ (x : Space), VA A x * f.f x ^ 2
  exact scongr fun A _ => by simp only [ip_def, MV, mulT_f]; congr 1; ext; /-> A : ℕ;  x✝¹ : A < 3;  x✝ : Space  ⊢ f.f x✝ * (VA A x✝ * f.f x✝) = VA A x✝ * f.f x✝ ^ 2 -/ ring
theorem goer1 {ι : Type} (I : Finset ι) (F : ι → TF) (L : ι → ℝ) {d : ℝ} (hd : 0 < d)
    (hB : ∀ f, d * ip f f ≤ Af f f + ∑ k ∈ I, L k * ip f (F k) ^ 2) (w G f : TF) (X R : ℕ → TF)
    (hX : ∀ g, Af g w = ∑ c ∈ range 4, ip g (X c)) (hR : ∀ g, ∑ c ∈ range 4, ip g (R c) = ip g G - ∑ k ∈ I, L k * ip w (F k) * ip g (F k)) :
    2 * ip f G - (2 * ip w G - ∑ k ∈ I, L k * (ip w (F k) * ip w (F k)) + ∑ c ∈ range 4, (4 / d * ip (X c) (X c) - ip w (X c)) +
      4 / d * ∑ c ∈ range 4, (ip (R c) (R c) - 2 * ip (R c) (X c))) ≤ Af f f + ∑ k ∈ I, L k * ip f (F k) ^ 2 := by
  have a (u r : TF) : 2 * ip u r - 4 / d * ip r r ≤ d / 4 * ip u u := by
    have := mul_nonneg (show 0 ≤ 4 / d by positivity) (ip_nonneg ((d / 4) • u - r))
    --> this : 0 ≤ 4 / d * (ip ((d / 4) • u - r)) ((d / 4) • u - r)
    simp only [map_sub, map_smul, LinearMap.sub_apply, LinearMap.smul_apply, smul_eq_mul, ip_comm r u] at this
    --> this : 0 ≤ 4 / d * (d / 4 * (d / 4 * (ip u) u - (ip u) r) - (d / 4 * (ip u) r - (ip r) r))
    rw [← sub_nonneg]; refine this.trans (le_of_eq ?_); field_simp; /-> ⊢ d * (d * (ip u) u - 4 * (ip u) r) - 4 * (d * (ip u) r - 4 * (ip r) r) = d ^ 2 * (ip u) u - 4 * (d * (ip u) r * 2 - 4 * (ip r) r) -/ ring
  have b := smono (n := 4) fun c _ => a (f - w) (R c - X c)
  --> b : ∑ i ∈ range 4, (2 * (ip (f - w)) (R i - X i) - 4 / d * (ip (R i - X i)) (R i - X i)) ≤ ∑ i ∈ range 4, d / 4 * (ip (f - w)) (f - w)
  have c := hB (f - w)
  --> c : d * (ip (f - w)) (f - w) ≤ (Af (f - w)) (f - w) + ∑ k ∈ I, L k * (ip (f - w)) (F k) ^ 2
  have e : ∑ k ∈ I, L k * ip (f - w) (F k) ^ 2 = ∑ k ∈ I, L k * ip f (F k) ^ 2 - 2 * ∑ k ∈ I, L k * ip w (F k) * ip f (F k) + ∑ k ∈ I, L k * ip w (F k) * ip w (F k) := by
    rw [mul_sum, ← sum_sub_distrib, ← sum_add_distrib]; /-> ⊢ … = ∑ x ∈ I, (L x * (ip f) (F x) ^ 2 - 2 * (L x * (ip w) (F x) * (ip f) (F x)) + L x * (ip w) (F x) * (ip w) (F x)) -/ exact sum_congr rfl fun k _ => by rw [map_sub, LinearMap.sub_apply]; /-> k : ι;  x✝ : k ∈ I  ⊢ L k * ((ip f) (F k) - (ip w) (F k)) ^ 2 = L k * (ip f) (F k) ^ 2 - 2 * (L k * (ip w) (F k) * (ip f) (F k)) + L k * (ip w) (F k) * (ip w) (F k) -/ ring
  rw [e] at c
  --> c : d * (ip (f - w)) (f - w) ≤ (Af (f - w)) (f - w) + (∑ k ∈ I, L k * (ip f) (F k) ^ 2 - 2 * ∑ k ∈ I, L k * (ip w) (F k) * (ip f) (F k) + ∑ k ∈ I, L k * (ip w) (F k) * (ip w) (F k))
  have r1 := hR f
  --> r1 : ∑ c ∈ range 4, (ip f) (R c) = (ip f) G - ∑ k ∈ I, L k * (ip w) (F k) * (ip f) (F k)
  have r2 := hR w
  --> r2 : ∑ c ∈ range 4, (ip w) (R c) = (ip w) G - ∑ k ∈ I, L k * (ip w) (F k) * (ip w) (F k)
  have s (c : ℕ) := ip_comm (X c) (R c)
  --> s : ∀ (c : ℕ), (ip (X c)) (R c) = (ip (R c)) (X c)
  simp only [map_sub, LinearMap.sub_apply, Af_comm w f, hX, sum_range_succ, sum_range_zero, s, ← mul_assoc] at b c r1 r2 ⊢
  --> c : d * ((ip f) f - (ip w) f - ((ip f) w - (ip w) w)) ≤ (Af f) f - (0 + (ip f) (X 0) + (ip f) (X 1) + (ip f) (X 2) + (ip f) (X 3)) - (0 + (ip f) (X 0) + (ip f) (X 1) + (ip f) (X 2) + (ip f) (X 3) - (0 + (ip w) (X 0) + (ip w) (X 1) + (ip w) (X 2) + (ip w) (X 3))) + …
  --> r1 : 0 + (ip f) (R 0) + (ip f) (R 1) + (ip f) (R 2) + (ip f) (R 3) = …
  --> r2 : 0 + (ip w) (R 0) + (ip w) (R 1) + (ip w) (R 2) + (ip w) (R 3) = …  ⊢ (long)
  linarith
theorem goer2 {ι : Type} (I : Finset ι) (F : ι → TF) (L : ι → ℝ) {d : ℝ} (hd : 0 < d)
    (hB : ∀ f, d * ip f f ≤ Af f f + ∑ k ∈ I, L k * ip f (F k) ^ 2) (w : ι → TF) (f : TF) (X R : ℕ → ι → TF)
    (hX : ∀ g, ∀ i ∈ I, Af g (w i) = ∑ c ∈ range 4, ip g (X c i))
    (hR : ∀ g, ∀ i ∈ I, ∑ c ∈ range 4, ip g (R c i) = ip g (F i) - ∑ k ∈ I, L k * ip (w i) (F k) * ip g (F k)) (x : ι → ℝ) :
    2 * ∑ i ∈ I, x i * ip f (F i) - ∑ i ∈ I, ∑ j ∈ I, x i * x j * (2 * ip (w i) (F j) - ∑ k ∈ I, L k * (ip (w i) (F k) * ip (w j) (F k)) +
      ∑ c ∈ range 4, (4 / d * ip (X c i) (X c j) - ip (w i) (X c j)) +
      4 / d * ∑ c ∈ range 4, (ip (R c i) (R c j) - 2 * ip (R c i) (X c j))) ≤ Af f f + ∑ k ∈ I, L k * ip f (F k) ^ 2 := by
  refine le_trans (le_of_eq ?_) (goer1 I F L hd hB (∑ i ∈ I, x i • w i) (∑ i ∈ I, x i • F i) f (fun c => ∑ i ∈ I, x i • X c i) (fun c => ∑ i ∈ I, x i • R c i) (fun g => ?_) fun g => ?_)
  · obtain ⟨S, hS⟩ : ∃ S : (ι → ι → ℝ) → ℝ, ∀ M : ι → ι → ℝ, ∑ i ∈ I, ∑ j ∈ I, x i * x j * M i j = S M := ⟨_, fun _ => rfl⟩
    have s1 (M N : ι → ι → ℝ) : S (fun i j => M i j + N i j) = S M + S N := by simp only [← hS, mul_add, sum_add_distrib]
    have s2 (M N : ι → ι → ℝ) : S (fun i j => M i j - N i j) = S M - S N := by simp only [← hS, mul_sub, sum_sub_distrib]
    have s3 (c : ℝ) (M : ι → ι → ℝ) : S (fun i j => c * M i j) = c * S M := by simp only [← hS, mul_sum, mul_left_comm c]
    have s4 {κ : Type} (J : Finset κ) (M : κ → ι → ι → ℝ) : S (fun i j => ∑ k ∈ J, M k i j) = ∑ k ∈ J, S (M k) := by
      simp only [← hS, mul_sum]; rw [sum_comm (s := J)]; /-> ⊢ ∑ x_1 ∈ I, ∑ x_2 ∈ I, ∑ i ∈ J, x x_1 * x x_2 * M i x_1 x_2 = ∑ y ∈ I, ∑ x_1 ∈ J, ∑ j ∈ I, x y * x j * M x_1 y j -/ exact sum_congr rfl fun _ _ => sum_comm
    have s5 (u v : ι → TF) : ip (∑ i ∈ I, x i • u i) (∑ i ∈ I, x i • v i) = S fun i j => ip (u i) (v j) := by
      rw [bl]; /-> ⊢ ∑ i ∈ I, x i * (ip (u i)) (∑ i ∈ I, x i • v i) = S fun i j => (ip (u i)) (v j) -/ simp only [br, ← hS, mul_sum, mul_assoc]
    have s6 (g : TF) : ip (∑ i ∈ I, x i • w i) g * ip (∑ i ∈ I, x i • w i) g = S fun i j => ip (w i) g * ip (w j) g := by
      rw [bl, sum_mul_sum, ← hS]; /-> ⊢ ∑ i ∈ I, ∑ j ∈ I, x i * (ip (w i)) g * (x j * (ip (w j)) g) = ∑ i ∈ I, ∑ j ∈ I, x i * x j * ((ip (w i)) g * (ip (w j)) g) -/ exact sum_congr rfl fun _ _ => sum_congr rfl fun _ _ => by ring
    rw [hS, br (ip f)]
    simp only [s1, s2, s3, s4, s5, s6]
  --> g : TF  ⊢ (Af g) (∑ i ∈ I, x i • w i) = ∑ c ∈ range 4, (ip g) (∑ i ∈ I, x i • X c i)
  · simp only [br]; rw [sum_comm]; /-> ⊢ ∑ i ∈ I, x i * (Af g) (w i) = ∑ y ∈ I, ∑ x_1 ∈ range 4, x y * (ip g) (X x_1 y) -/ exact sum_congr rfl fun i hi => by rw [hX g i hi, mul_sum]
  --> g : TF
  --> ⊢ ∑ c ∈ range 4, (ip g) (∑ i ∈ I, x i • R c i) = (ip g) (∑ i ∈ I, x i • F i) - ∑ k ∈ I, L k * (ip (∑ i ∈ I, x i • w i)) (F k) * (ip g) (F k)
  · simp only [br (ip g), bl, mul_sum, sum_mul]
    --> ⊢ ∑ x_1 ∈ range 4, ∑ i ∈ I, x i * (ip g) (R x_1 i) = ∑ i ∈ I, x i * (ip g) (F i) - ∑ x_1 ∈ I, ∑ i ∈ I, L x_1 * (x i * (ip (w i)) (F x_1)) * (ip g) (F x_1)
    rw [sum_comm, sum_comm (s := I) (t := I), ← sum_sub_distrib]
    --> ⊢ ∑ y ∈ I, ∑ x_1 ∈ range 4, x y * (ip g) (R x_1 y) = ∑ x_1 ∈ I, (x x_1 * (ip g) (F x_1) - ∑ x_2 ∈ I, L x_2 * (x x_1 * (ip (w x_1)) (F x_2)) * (ip g) (F x_2))
    refine sum_congr rfl fun i hi => ?_
    --> i : ι;  hi : i ∈ I
    --> ⊢ ∑ x_1 ∈ range 4, x i * (ip g) (R x_1 i) = x i * (ip g) (F i) - ∑ x_1 ∈ I, L x_1 * (x i * (ip (w i)) (F x_1)) * (ip g) (F x_1)
    rw [← mul_sum, hR g i hi, mul_sub, mul_sum]; congr 1; /-> ⊢ ∑ i_1 ∈ I, x i * (L i_1 * (ip (w i)) (F i_1) * (ip g) (F i_1)) = … -/ exact sum_congr rfl fun _ _ => by ring

def PP (t a : ℕ) : TF := prim t (pe a) (pl a)
def XP (c t a : ℕ) : TF := if c = 0 then theta • primT t (pe a) (pl a) else MV (c - 1) (PP t a)
def Wf (c t j : ℕ) : TF := ∑ s ∈ range (wlen (tm t) j), wv c (woff (tm t) j + s) • PP t (widx (woff (tm t) j + s))
def Xf (c t j : ℕ) : TF := ∑ s ∈ range (wlen (tm t) j), wv 0 (woff (tm t) j + s) • XP c t (widx (woff (tm t) j + s))
def R0 (t j : ℕ) : TF := ∑ k ∈ range (nF (tm t)), cW (tm t) j k • radF t k - ∑ A ∈ range 3, Wf (A + 1) t j
def Rf (c t j : ℕ) : TF := if c = 0 then R0 t j else Wf c t j
theorem symP {o s t a b : ℕ} {v : ℝ} (x : v = kd s t * elemS o (tm t) (pe a) (pl a) (pe b) (pl b))
    (y : v = kd t s * elemS o (tm s) (pe b) (pl b) (pe a) (pl a)) : v = kd s t * PM o (tm t) a b := by
  simp only [PM, PMa_eq, PMa0]; split_ifs; /-> h✝ : b ≤ a  ⊢ v = kd s t * elemS o (tm t) (pe a) (pl a) (pe b) (pl b) -/ exact x
  --> h✝ : ¬b ≤ a  ⊢ v = kd s t * elemS o (tm t) (pe b) (pl b) (pe a) (pl a)
  by_cases h : s = t
  --> h : s = t
  · subst h; /-> x : v = kd s s * elemS o (tm s) (pe a) (pl a) (pe b) (pl b);  y : v = kd s s * elemS o (tm s) (pe b) (pl b) (pe a) (pl a)  ⊢ v = kd s s * elemS o (tm s) (pe b) (pl b) (pe a) (pl a) -/ exact y
  --> h : ¬s = t
  · simp [x, kd_ne h]
theorem PP0 (s t a b : ℕ) : ip (PP s a) (PP t b) = kd s t * PM 0 (tm t) a b := symP (ip_prim ..) (by rw [ip_comm]; /-> ⊢ (ip (PP t b)) (PP s a) = kd t s * elemS 0 (tm s) (pe b) (pl b) (pe a) (pl a) -/ exact ip_prim ..)
theorem PPX {s t a b c : ℕ} (hc : c < 4) (x : tm s ≤ pl a) (y : tm t ≤ pl b) : ip (PP s a) (XP c t b) = kd s t * PX c (tm t) a b := by
  rcases c with _ | A
  --> hc : 0 < 4  ⊢ (ip (PP s a)) (XP 0 t b) = kd s t * PX 0 (tm t) a b
  · simp only [XP, PX, if_true, map_smul, smul_eq_mul, mul_left_comm (kd s t), PP]
    --> ⊢ theta * (ip (prim s (pe a) (pl a))) (primT t (pe b) (pl b)) = theta * (kd s t * PM 7 (tm t) a b)
    exact congrArg _ (symP (ip_primT x y ..) (by rw [← kf_prim y, kf_comm, kf_prim x, ip_primT y x]))
  --> A : ℕ;  hc : A + 1 < 4  ⊢ (ip (PP s a)) (XP (A + 1) t b) = kd s t * PX (A + 1) (tm t) a b
  · simp only [XP, PX, Nat.succ_ne_zero, if_false, Nat.add_sub_cancel, PP]
    --> ⊢ (ip (prim s (pe a) (pl a))) ((MV A) (prim t (pe b) (pl b))) = kd s t * PM (A + 1) (tm t) a b
    exact symP (ip_primV (by omega) ..) (by rw [MV_comm]; /-> ⊢ (ip (prim t (pe b) (pl b))) ((MV A) (prim s (pe a) (pl a))) = kd t s * elemS (A + 1) (tm s) (pe b) (pl b) (pe a) (pl a) -/ exact ip_primV (by omega) ..)
theorem PPQ (O : One.Facts) {s t a b : ℕ} (x : tm s ≤ pl a) (y : tm t ≤ pl b) (ha : a < npr (tm s)) (hb : b < npr (tm t)) :
    ∑ c ∈ range 4, (4 / Numerics.delta * ip (XP c s a) (XP c t b) - ip (PP s a) (XP c t b)) = kd s t * PQ (tm t) a b := by
  have e1 : ip (primT s (pe a) (pl a)) (primT t (pe b) (pl b)) = kd s t * PM 8 (tm t) a b := symP (ip_primTT ..) (by rw [ip_comm]; /-> ⊢ (ip (primT t (pe b) (pl b))) (primT s (pe a) (pl a)) = kd t s * elemS 8 (tm s) (pe b) (pl b) (pe a) (pl a) -/ exact ip_primTT ..)
  have e2 (A : ℕ) (h : A < 3) : ip (XP (A + 1) s a) (XP (A + 1) t b) = kd s t * PM (4 + A) (tm t) a b :=
    symP (ip_primVV O h ..) (by rw [ip_comm]; /-> A : ℕ;  h : A < 3  ⊢ (ip (XP (A + 1) t b)) (XP (A + 1) s a) = kd t s * elemS (4 + A) (tm s) (pe b) (pl b) (pe a) (pl a) -/ exact ip_primVV O h ..)
  rw [sum_sub_distrib, scongr fun c hc => PPX hc x y, ← mul_sum, ← mul_sum, sum_range_succ', scongr e2, ← mul_sum]
  --> ⊢ 4 / delta * (kd s t * ∑ i ∈ range 3, PM (4 + i) (tm t) a b + (ip (XP 0 s a)) (XP 0 t b)) - kd s t * ∑ i ∈ range 4, PX i (tm t) a b = kd s t * PQ (tm t) a b
  simp only [XP, if_true, map_smul, LinearMap.smul_apply, smul_eq_mul, e1]
  --> ⊢ 4 / delta * (… + theta * (theta * (kd s t * PM 8 (tm t) a b))) - … = kd s t * PQ (tm t) a b
  by_cases h : s = t
  --> h : s = t
  · subst h; rw [PQ, if_pos ⟨ha, hb⟩]; ring
  --> h : ¬s = t
  · simp [kd_ne h]
theorem tm10 {t : ℕ} (h : t < 19) : tm t < 10 := by unfold tm; omega
theorem dense {n k : ℕ} {p : ℕ → ℕ} (h : ∀ i < k, p i < n) (c : ℕ → ℝ) (u : ℕ → TF) :
    ∑ a ∈ range n, (∑ i ∈ range k, if p i = a then c i else 0) • u a = ∑ i ∈ range k, c i • u (p i) := by
  simp only [sum_smul]; rw [sum_comm]; /-> ⊢ ∑ y ∈ range k, ∑ x ∈ range n, (if p y = x then c y else 0) • u x = ∑ i ∈ range k, c i • u (p i) -/ exact scongr fun i hi => by simp [h i hi]
section
variable (G : Goer.Facts) {s t : ℕ} (hs : s < 19) (ht : t < 19)
include G ht
theorem radF_eq {k : ℕ} (h : k < nF (tm t)) : radF t k = ∑ i ∈ range (rcnt k), rcf k i • PP t (pid k i) :=
  scongr fun i hi => by obtain ⟨-, a, b⟩ := G.2.1 _ (tm10 ht) k h i hi; /-> a : pe (pid k i) = rex k i;  b : pl (pid k i) = rl k  ⊢ rcf k i • prim t (rex k i) (rl k) = rcf k i • PP t (pid k i) -/ rw [PP, a, b]
theorem PPF {a k : ℕ} (ha : a < npr (tm s)) (h : k < nF (tm t)) : ip (PP s a) (radF t k) = kd s t * SF (tm t) k a := by
  rw [radF_eq G ht h, brk _ fun i _ => PP0 ..]
  --> ⊢ kd s t * ∑ i ∈ range (rcnt k), rcf k i * PM 0 (tm t) a (pid k i) = kd s t * SF (tm t) k a
  by_cases e : s = t
  --> e : s = t
  · subst e; /-> ht : s < 19;  h : k < nF (tm s)  ⊢ kd s s * ∑ i ∈ range (rcnt k), rcf k i * PM 0 (tm s) a (pid k i) = kd s s * SF (tm s) k a -/ rw [SF, if_pos ⟨h, ha⟩]
  --> e : ¬s = t
  · simp [kd_ne e]
theorem R0_eq {j : ℕ} (h : j < nF (tm t)) : R0 t j = ∑ a ∈ range (npr (tm t)), Rz (tm t) j a • PP t a := by
  rw [scongr (f := fun a => Rz (tm t) j a • PP t a) fun a ha => by rw [Rz, if_pos ⟨h, ha⟩, sub_smul], sum_sub_distrib,
    dense (G.2.2.1 _ (tm10 ht) j h), R0]
  --> ⊢ ∑ k ∈ range (nF (tm t)), cW (tm t) j k • radF t k - ∑ A ∈ range 3, Wf (A + 1) t j = ∑ x ∈ range (npr (tm t)), (∑ k ∈ range (nF (tm t)), cW (tm t) j k * Fd k x) • PP t x - ∑ i ∈ range (wlen (tm t) j), (∑ A ∈ range 3, wv (A + 1) (woff (tm t) j + i)) • PP t (widx (woff (tm t) j + i))
  simp only [sum_smul]
  --> ⊢ … = ∑ x ∈ range (npr (tm t)), ∑ i ∈ range (nF (tm t)), (cW (tm t) j i * Fd i x) • PP t x - ∑ x ∈ range (wlen (tm t) j), ∑ i ∈ range 3, wv (i + 1) (woff (tm t) j + x) • PP t (widx (woff (tm t) j + x))
  congr 1
  --> ⊢ ∑ k ∈ range (nF (tm t)), cW (tm t) j k • radF t k = ∑ x ∈ range (npr (tm t)), ∑ i ∈ range (nF (tm t)), (cW (tm t) j i * Fd i x) • PP t x
  · rw [sum_comm]
    --> ⊢ … = ∑ y ∈ range (nF (tm t)), ∑ x ∈ range (npr (tm t)), (cW (tm t) j y * Fd y x) • PP t x
    refine scongr fun k hk => ?_
    --> k : ℕ;  hk : k < nF (tm t)
    --> ⊢ cW (tm t) j k • radF t k = ∑ x ∈ range (npr (tm t)), (cW (tm t) j k * Fd k x) • PP t x
    simp only [mul_smul, ← smul_sum, Fd]
    --> ⊢ cW (tm t) j k • radF t k = cW (tm t) j k • ∑ x ∈ range (npr (tm t)), (∑ i ∈ range (rcnt k), if pid k i = x then rcf k i else 0) • PP t x
    rw [dense fun i hi => (G.2.1 _ (tm10 ht) k hk i hi).1, radF_eq G ht hk]
  --> ⊢ ∑ A ∈ range 3, Wf (A + 1) t j = …
  · rw [sum_comm]; /-> ⊢ ∑ A ∈ range 3, Wf (A + 1) t j = ∑ y ∈ range 3, ∑ x ∈ range (wlen (tm t) j), wv (y + 1) (woff (tm t) j + x) • PP t (widx (woff (tm t) j + x)) -/ rfl
include hs
theorem WF {i k : ℕ} (hi : i < nF (tm s)) (h : k < nF (tm t)) : ip (Wf 0 s i) (radF t k) = kd s t * bW (tm t) i k := by
  rw [Wf, blk _ fun x hx => PPF G ht (G.2.2.1 _ (tm10 hs) i hi x hx) h]
  --> ⊢ kd s t * ∑ i_1 ∈ range (wlen (tm s) i), wv 0 (woff (tm s) i + i_1) * SF (tm t) k (widx (woff (tm s) i + i_1)) = kd s t * bW (tm t) i k
  by_cases e : s = t
  --> e : s = t
  · subst e; /-> ht : s < 19;  h : k < nF (tm s)  ⊢ kd s s * ∑ i_1 ∈ range (wlen (tm s) i), wv 0 (woff (tm s) i + i_1) * SF (tm s) k (widx (woff (tm s) i + i_1)) = kd s s * bW (tm s) i k -/ rw [bW, if_pos ⟨hi, h⟩]
  --> e : ¬s = t
  · simp [kd_ne e]
theorem Nw_eq (O : One.Facts) {i j : ℕ} (hi : i < nF (tm s)) (hj : j < nF (tm t)) :
    2 * ip (Wf 0 s i) (radF t j) - ∑ u ∈ range 19, ∑ k ∈ range (nF (tm u)), lam k * (ip (Wf 0 s i) (radF u k) * ip (Wf 0 t j) (radF u k)) +
      ∑ c ∈ range 4, (4 / Numerics.delta * ip (Xf c s i) (Xf c t j) - ip (Wf 0 s i) (Xf c t j)) +
      4 / Numerics.delta * ∑ c ∈ range 4, (ip (Rf c s i) (Rf c t j) - 2 * ip (Rf c s i) (Xf c t j)) = kd s t * Nw (tm t) i j := by
  have ws := G.2.2.1 _ (tm10 hs) i hi
  --> ws : ∀ s_1 < wlen (tm s) i, widx (woff (tm s) i + s_1) < npr (tm s)
  have wt := G.2.2.1 _ (tm10 ht) j hj
  --> wt : ∀ s < wlen (tm t) j, widx (woff (tm t) j + s) < npr (tm t)
  have ls := G.1 _ (tm10 hs)
  --> ls : ∀ a < npr (tm s), tm s ≤ pl a
  have lt := G.1 _ (tm10 ht)
  --> lt : ∀ a < npr (tm t), tm t ≤ pl a
  have e1 : ∑ u ∈ range 19, ∑ k ∈ range (nF (tm u)), lam k * (ip (Wf 0 s i) (radF u k) * ip (Wf 0 t j) (radF u k)) =
      kd s t * ∑ k ∈ range (nF (tm t)), lam k * bW (tm t) i k * bW (tm t) j k := by
    rw [← sum_kd ht fun u => kd s u * ∑ k ∈ range (nF (tm u)), lam k * bW (tm u) i k * bW (tm u) j k]
    --> ⊢ … = ∑ j_1 ∈ range 19, kd t j_1 * (kd s j_1 * ∑ k ∈ range (nF (tm j_1)), lam k * bW (tm j_1) i k * bW (tm j_1) j k)
    simp only [mul_sum]
    --> ⊢ … = ∑ x ∈ range 19, ∑ i_1 ∈ range (nF (tm x)), kd t x * (kd s x * (lam i_1 * bW (tm x) i i_1 * bW (tm x) j i_1))
    exact scongr fun u hu => scongr fun k hk => by rw [WF G hs hu hi hk, WF G ht hu hj hk]; /-> u : ℕ;  hu : u < 19;  k : ℕ;  hk : k < nF (tm u)  ⊢ lam k * (kd s u * bW (tm u) i k * (kd t u * bW (tm u) j k)) = kd t u * (kd s u * (lam k * bW (tm u) i k * bW (tm u) j k)) -/ ring
  have e2 : ∑ c ∈ range 4, (4 / Numerics.delta * ip (Xf c s i) (Xf c t j) - ip (Wf 0 s i) (Xf c t j)) =
      kd s t * ∑ x ∈ range (wlen (tm s) i), wv 0 (woff (tm s) i + x) * ∑ y ∈ range (wlen (tm t) j), wv 0 (woff (tm t) j + y) * PQ (tm t) (widx (woff (tm s) i + x)) (widx (woff (tm t) j + y)) := by
    simp only [Xf, Wf, bl]
    simp only [br, mul_sum, ← sum_sub_distrib]
    rw [sum_comm]; refine scongr fun x hx => ?_
    --> x : ℕ;  hx : x < wlen (tm s) i  ⊢ (long)
    rw [sum_comm]; refine scongr fun y hy => ?_
    --> y : ℕ;  hy : y < wlen (tm t) j
    --> ⊢ ∑ x_1 ∈ range 4, (4 / delta * (wv 0 (woff (tm s) i + x) * (wv 0 (woff (tm t) j + y) * (ip (XP x_1 s (widx (woff (tm s) i + x)))) (XP x_1 t (widx (woff (tm t) j + y))))) - wv 0 (woff (tm s) i + x) * (wv 0 (woff (tm t) j + y) * (ip (PP s (widx (woff (tm s) i + x)))) (XP x_1 t (widx (woff (tm t) j + y))))) = kd s t * (wv 0 (woff (tm s) i + x) * (wv 0 (woff (tm t) j + y) * …))
    rw [mul_left_comm (kd s t), mul_left_comm (kd s t), ← PPQ O (ls _ (ws x hx)) (lt _ (wt y hy)) (ws x hx) (wt y hy)]
    --> ⊢ … = wv 0 (woff (tm s) i + x) * (wv 0 (woff (tm t) j + y) * ∑ c ∈ range 4, (4 / delta * (ip (XP c s (widx (woff (tm s) i + x)))) (XP c t (widx (woff (tm t) j + y))) - (ip (PP s (widx (woff (tm s) i + x)))) (XP c t (widx (woff (tm t) j + y)))))
    simp only [mul_sum]; /-> ⊢ … = ∑ i_1 ∈ range 4, wv 0 (woff (tm s) i + x) * (wv 0 (woff (tm t) j + y) * (4 / delta * (ip (XP i_1 s (widx (woff (tm s) i + x)))) (XP i_1 t (widx (woff (tm t) j + y))) - … (XP i_1 t (widx (woff (tm t) j + y))))) -/ exact scongr fun _ _ => by ring
  have pw (c a : ℕ) : ip (PP s a) (Wf c t j) = kd s t * OW 0 c (tm t) j a := brk _ fun _ _ => PP0 ..
  have px (c a : ℕ) (hc : c < 4) (ha : a < npr (tm s)) : ip (PP s a) (Xf c t j) = kd s t * if c = 0 then theta * OW 7 0 (tm t) j a else OW c 0 (tm t) j a := by
    rw [Xf, brk _ fun y hy => PPX hc (ls _ ha) (lt _ (wt y hy))]
    --> ⊢ kd s t * ∑ i ∈ range (wlen (tm t) j), wv 0 (woff (tm t) j + i) * PX c (tm t) a (widx (woff (tm t) j + i)) = …
    congr 1; unfold PX OW; split_ifs
    --> h✝ : c = 0
    --> ⊢ ∑ x ∈ range (wlen (tm t) j), wv 0 (woff (tm t) j + x) * (theta * PM 7 (tm t) a (widx (woff (tm t) j + x))) = theta * ∑ s ∈ range (wlen (tm t) j), wv 0 (woff (tm t) j + s) * PM 7 (tm t) a (widx (woff (tm t) j + s))
    · simp only [mul_sum, mul_left_comm]
    --> h✝ : ¬c = 0
    --> ⊢ ∑ x ∈ range (wlen (tm t) j), wv 0 (woff (tm t) j + x) * PM c (tm t) a (widx (woff (tm t) j + x)) = ∑ x ∈ range (wlen (tm t) j), wv 0 (woff (tm t) j + x) * PM c (tm t) a (widx (woff (tm t) j + x))
    · rfl
  have sub (a b c : TF) : ip a b - 2 * ip a c = ip a (b - (2:ℝ) • c) := by simp
  have e3 (A : ℕ) (hA : A < 3) : ip (Rf (A + 1) s i) (Rf (A + 1) t j) - 2 * ip (Rf (A + 1) s i) (Xf (A + 1) t j) =
      kd s t * ∑ x ∈ range (wlen (tm s) i), wv (A + 1) (woff (tm s) i + x) * Yw (A + 1) (tm t) j (widx (woff (tm s) i + x)) := by
    simp only [sub, Rf, Nat.succ_ne_zero, if_false]
    --> ⊢ (ip (Wf (A + 1) s i)) (Wf (A + 1) t j - 2 • Xf (A + 1) t j) = …
    refine blk _ fun x hx => ?_
    --> x : ℕ;  hx : x < wlen (tm s) i  ⊢ (ip (PP s (widx (woff (tm s) i + x)))) … = kd s t * …
    rw [← sub, pw, px _ _ (by omega) (ws x hx)]
    --> ⊢ kd s t * OW 0 (A + 1) (tm t) j (widx (woff (tm s) i + x)) - 2 * (kd s t * if A + 1 = 0 then theta * OW 7 0 (tm t) j (widx (woff (tm s) i + x)) else OW (A + 1) 0 (tm t) j (widx (woff (tm s) i + x))) = …
    by_cases e : s = t
    --> e : s = t
    · subst e; simp [Yw, SR, hj, ws x hx]
    --> e : ¬s = t
    · simp [kd_ne e]
  have e4 : ip (Rf 0 s i) (Rf 0 t j) - 2 * ip (Rf 0 s i) (Xf 0 t j) = kd s t * ∑ a ∈ range (npr (tm s)), Rz (tm s) i a * Yz (tm t) j a := by
    simp only [sub, Rf, if_true]
    --> ⊢ (ip (R0 s i)) (R0 t j - 2 • Xf 0 t j) = kd s t * ∑ a ∈ range (npr (tm s)), Rz (tm s) i a * Yz (tm t) j a
    rw [R0_eq G hs hi]
    --> ⊢ (ip (∑ a ∈ range (npr (tm s)), Rz (tm s) i a • PP s a)) (R0 t j - 2 • Xf 0 t j) = …
    refine blk _ fun a ha => ?_
    --> a : ℕ;  ha : a < npr (tm s)  ⊢ (ip (PP s a)) (R0 t j - 2 • Xf 0 t j) = kd s t * Yz (tm t) j a
    rw [← sub, px _ _ (by omega) ha, R0, map_sub, brk _ fun k hk => PPF G ht ha hk, map_sum]
    --> ⊢ kd s t * ∑ i ∈ range (nF (tm t)), cW (tm t) j i * SF (tm t) i a - ∑ x ∈ range 3, (ip (PP s a)) (Wf (x + 1) t j) - 2 * (kd s t * if 0 = 0 then theta * OW 7 0 (tm t) j a else OW 0 0 (tm t) j a) = kd s t * Yz (tm t) j a
    by_cases e : s = t
    --> e : s = t
    · subst e; simp [Yz, SR, hj, ha, pw, mul_assoc]
    --> e : ¬s = t
    · simp [kd_ne e, pw]
  rw [e1, e2, sum_range_succ' _ 3, e4, scongr e3, WF G hs ht hi hj]
  by_cases e : s = t
  --> e : s = t  ⊢ (long)
  · subst e
    --> ht : s < 19;  hj : j < nF (tm s);  wt : ∀ s_1 < wlen (tm s) j, widx (woff (tm s) j + s_1) < npr (tm s)
    --> lt : ∀ a < npr (tm s), tm s ≤ pl a
    --> e1 : ∑ u ∈ range 19, ∑ k ∈ range (nF (tm u)), lam k * ((ip (Wf 0 s i)) (radF u k) * (ip (Wf 0 s j)) (radF u k)) = kd s s * ∑ k ∈ range (nF (tm s)), lam k * bW (tm s) i k * bW (tm s) j k
    --> e2 : ∑ c ∈ range 4, (4 / delta * (ip (Xf c s i)) (Xf c s j) - (ip (Wf 0 s i)) (Xf c s j)) = kd s s * ∑ x ∈ range (wlen (tm s) i), wv 0 (woff (tm s) i + x) * ∑ y ∈ range (wlen (tm s) j), wv 0 (woff (tm s) j + y) * PQ (tm s) (widx (woff (tm s) i + x)) (widx (woff (tm s) j + y))
    --> pw : ∀ (c a : ℕ), (ip (PP s a)) (Wf c s j) = kd s s * OW 0 c (tm s) j a
    --> px : ∀ (c a : ℕ), c < 4 → a < npr (tm s) → (ip (PP s a)) (Xf c s j) = kd s s * if c = 0 then theta * OW 7 0 (tm s) j a else OW c 0 (tm s) j a
    --> e3 : ∀ A < 3, (ip (Rf (A + 1) s i)) (Rf (A + 1) s j) - 2 * (ip (Rf (A + 1) s i)) (Xf (A + 1) s j) = kd s s * ∑ x ∈ range (wlen (tm s) i), wv (A + 1) (woff (tm s) i + x) * Yw (A + 1) (tm s) j (widx (woff (tm s) i + x))
    --> e4 : (ip (Rf 0 s i)) (Rf 0 s j) - 2 * (ip (Rf 0 s i)) (Xf 0 s j) = kd s s * ∑ a ∈ range (npr (tm s)), Rz (tm s) i a * Yz (tm s) j a
    --> ⊢ (long)
    have y : ∑ x ∈ range (wlen (tm s) i), wv 0 (woff (tm s) i + x) * Yw 0 (tm s) j (widx (woff (tm s) i + x)) = ∑ x ∈ range (wlen (tm s) i), wv 0 (woff (tm s) i + x) * ∑ y ∈ range (wlen (tm s) j), wv 0 (woff (tm s) j + y) * PQ (tm s) (widx (woff (tm s) i + x)) (widx (woff (tm s) j + y)) :=
      scongr fun x hx => by rw [Yw, if_pos ⟨hj, ws x hx⟩, if_pos rfl]
    rw [Nw, if_pos ⟨hi, hj⟩, y]; simp only [kd_self, one_mul]; ring
  --> e : ¬s = t  ⊢ (long)
  · simp [kd_ne e]
end
theorem inv_bound {n : ℕ} {N K : ℕ → ℕ → ℝ} {e : ℝ} (he : 0 < e)
    (h : psd n fun i j => N i j - ∑ k ∈ range n, N i k * (∑ l ∈ range n, K k l * N j l) - e * kd i j) (a : ℕ → ℝ) :
    ∃ c : ℕ → ℝ, quad n K a ≤ 2 * ∑ i ∈ range n, c i * a i - quad n N c := by
  have key (c : ℕ → ℝ) : quad n K (fun k => ∑ i ∈ range n, c i * N i k) + e * ∑ i ∈ range n, c i ^ 2 ≤ quad n N c := by
    have := h c
    have d : ∑ i ∈ range n, ∑ j ∈ range n, c i * (e * kd i j) * c j = e * ∑ i ∈ range n, c i ^ 2 := by
      rw [mul_sum]; /-> ⊢ ∑ i ∈ range n, ∑ j ∈ range n, c i * (e * kd i j) * c j = ∑ i ∈ range n, e * c i ^ 2 -/ exact scongr fun i hi => by simp [kd_eq, hi]; /-> i : ℕ;  hi : i < n  ⊢ c i * e * c i = e * c i ^ 2 -/ ring
    simp only [mul_sub, sub_mul, sum_sub_distrib, d] at this
    rw [quad_conj, quad]
    --> ⊢ ∑ a ∈ range n, ∑ b ∈ range n, (c a * ∑ i ∈ range n, ∑ j ∈ range n, N a i * K i j * N b j) * c b + e * ∑ i ∈ range n, c i ^ 2 ≤ ∑ i ∈ range n, ∑ j ∈ range n, c i * N i j * c j
    have x (i j : ℕ) : ∑ k ∈ range n, ∑ l ∈ range n, N i k * K k l * N j l = ∑ k ∈ range n, N i k * (∑ l ∈ range n, K k l * N j l) := by simp only [mul_sum, mul_assoc]
    simp only [x]; /-> ⊢ ∑ x ∈ range n, ∑ x_1 ∈ range n, (c x * ∑ k ∈ range n, N x k * ∑ l ∈ range n, K k l * N x_1 l) * c x_1 + e * ∑ i ∈ range n, c i ^ 2 ≤ … -/ linarith
  let M : Matrix (Fin n) (Fin n) ℝ := fun i k => N i k
  let E (v : Fin n → ℝ) (i : ℕ) := if h : i < n then v ⟨i, h⟩ else 0
  have hE (v : Fin n → ℝ) (k : ℕ) (hk : k < n) : ∑ i ∈ range n, E v i * N i k = M.vecMulLinear v ⟨k, hk⟩ := by
    simp [sum_range, E, M, Matrix.vecMul, dotProduct]; /-> ⊢ ∑ x, v x * N (↑x) k = (Matrix.vecMulLinear fun i k => N ↑i ↑k) v ⟨k, hk⟩ -/ rfl
  have qc {x y : ℕ → ℝ} (h : ∀ k < n, x k = y k) : quad n K x = quad n K y := scongr fun i hi => scongr fun j hj => by rw [h i hi, h j hj]
  have inj : Function.Injective M.vecMulLinear := by
    rw [injective_iff_map_eq_zero]; intro v hv
    --> v : Fin n → ℝ;  hv : M.vecMulLinear v = 0  ⊢ v = 0
    have := key (E v)
    --> this : (quad n K fun k => ∑ i ∈ range n, E v i * N i k) + e * ∑ i ∈ range n, E v i ^ 2 ≤ quad n N (E v)
    have z (k : ℕ) (hk : k < n) : ∑ i ∈ range n, E v i * N i k = 0 := by rw [hE v k hk, hv]; /-> ⊢ 0 ⟨k, hk⟩ = 0 -/ rfl
    rw [qc z, quad.eq_1 n N, sum_comm, sum_eq_zero (f := fun y => ∑ x ∈ range n, E v x * N x y * E v y) fun k hk => by rw [← sum_mul, z k (mem_range.1 hk), zero_mul]] at this
    --> this : (quad n K fun k => 0) + e * ∑ i ∈ range n, E v i ^ 2 ≤ 0
    simp only [quad, zero_mul, sum_const_zero, zero_add] at this
    --> this : e * ∑ i ∈ range n, E v i ^ 2 ≤ 0
    ext i
    --> i : Fin n  ⊢ v i = 0 i
    have b := single_le_sum (f := fun i => E v i ^ 2) (fun _ _ => sq_nonneg _) (mem_range.2 i.2)
    --> b : E v ↑i ^ 2 ≤ ∑ x ∈ range n, E v x ^ 2
    have : E v i ^ 2 ≤ 0 := by nlinarith
    simpa [E] using this
  obtain ⟨v, hv⟩ := LinearMap.surjective_of_injective inj fun k => a k
  --> v : Fin n → ℝ;  hv : M.vecMulLinear v = fun k => a ↑k
  have z (k : ℕ) (hk : k < n) : ∑ i ∈ range n, E v i * N i k = a k := by rw [hE v k hk, hv]
  refine ⟨E v, ?_⟩
  --> ⊢ quad n K a ≤ 2 * ∑ i ∈ range n, E v i * a i - quad n N (E v)
  have := key (E v)
  --> this : (quad n K fun k => ∑ i ∈ range n, E v i * N i k) + e * ∑ i ∈ range n, E v i ^ 2 ≤ quad n N (E v)
  have q : quad n N (E v) = ∑ i ∈ range n, E v i * a i := by
    rw [quad, sum_comm]; /-> ⊢ ∑ y ∈ range n, ∑ x ∈ range n, E v x * N x y * E v y = ∑ i ∈ range n, E v i * a i -/ exact scongr fun k hk => by rw [← sum_mul, z k hk, mul_comm]
  rw [qc z] at this
  --> this : quad n K a + e * ∑ i ∈ range n, E v i ^ 2 ≤ quad n N (E v)
  have : 0 ≤ e * ∑ i ∈ range n, E v i ^ 2 := by positivity
  linarith
theorem quad_sym (n : ℕ) (N : ℕ → ℕ → ℝ) (c : ℕ → ℝ) : quad n (fun i j => (N i j + N j i) / 2) c = quad n N c := by
  have : quad n (fun i j => N j i) c = quad n N c := by rw [quad, sum_comm]; exact scongr fun _ _ => scongr fun _ _ => by ring
  simp only [div_eq_inv_mul]; rw [quad_mul, quad_add, this]; ring
theorem goerisch (B : Base.Facts) (O : One.Facts) (C : Count.Facts) (G : Goer.Facts) {K : ℕ → ℕ → ℕ → ℝ} {e : ℝ} (he : 0 < e)
    (h : ∀ m < 10, psd (nF m) fun i j => Ns m i j - ∑ k ∈ range (nF m), Ns m i k * (∑ l ∈ range (nF m), K m k l * Ns m j l) - e * kd i j) (f : TF) :
    ∑ t ∈ range 19, quad (nF (tm t)) (K (tm t)) (fun k => ip f (radF t k)) ≤ Aform f.f + ∑ t ∈ range 19, ∑ k ∈ range (nF (tm t)), lam k * ip f (radF t k) ^ 2 := by
  choose! x hx using fun t (ht : t < 19) => inv_bound he (h _ (tm10 ht)) fun k => ip f (radF t k)
  --> x : ℕ → ℕ → ℝ
  --> hx : ∀ t < 19, (quad (nF (tm t)) (K (tm t)) fun k => (ip f) (radF t k)) ≤ 2 * ∑ i ∈ range (nF (tm t)), x t i * (ip f) (radF t i) - quad (nF (tm t)) (Ns (tm t)) (x t)
  have := goer2 ((range 19).sigma fun t => range (nF (tm t))) (fun i => radF i.1 i.2) (fun i => lam i.2) C.1.2.1 (fun f => ?_)
    (fun i => Wf 0 i.1 i.2) f (fun c i => Xf c i.1 i.2) (fun c i => Rf c i.1 i.2) ?_ ?_ fun i => x i.1 i.2
  · simp only [sum_sigma, Af_self] at this
    refine le_trans ?_ this
    rw [mul_sum, ← sum_sub_distrib]
    refine smono fun s hs => (hx s hs).trans (sub_le_sub_left ?_ _)
    --> s : ℕ;  hs : s < 19  ⊢ (long)
    trans quad (nF (tm s)) (Nw (tm s)) (x s)
    · refine le_of_eq (scongr fun i hi => ?_)
      --> i : ℕ;  hi : i < nF (tm s)  ⊢ (long)
      rw [← sum_kd hs fun t => ∑ j ∈ range (nF (tm t)), x s i * Nw (tm t) i j * x t j]
      refine scongr fun t ht => ?_
      --> t : ℕ;  ht : t < 19  ⊢ (long)
      rw [mul_sum]; exact scongr fun j hj => by rw [Nw_eq G hs ht O hi hj]; /-> j : ℕ;  hj : j < nF (tm t)  ⊢ x s i * x t j * (kd s t * Nw (tm t) i j) = kd s t * (x s i * Nw (tm t) i j * x t j) -/ ring
    --> ⊢ quad (nF (tm s)) (Nw (tm s)) (x s) ≤ quad (nF (tm s)) (Ns (tm s)) (x s)
    · unfold Ns; rw [quad_add, quad_sym]
      --> ⊢ quad (nF (tm s)) (Nw (tm s)) (x s) ≤ quad (nF (tm s)) (Nw (tm s)) (x s) + quad (nF (tm s)) (fun i j => kd i j * |geps|) (x s)
      refine le_add_of_nonneg_right (sum_nonneg fun i _ => sum_nonneg fun j _ => ?_)
      --> i : ℕ;  x✝¹ : i ∈ range (nF (tm s));  j : ℕ;  x✝ : j ∈ range (nF (tm s))
      --> ⊢ 0 ≤ x s i * (fun i j => kd i j * |geps|) i j * x s j
      by_cases e : i = j
      --> he : 0 < e✝;  h : ∀ m < 10, psd (nF m) fun i j => … - e✝ * kd i j;  e : i = j
      · subst e; simp only [kd_self]; /-> e : ℝ;  he : 0 < e;  h : ∀ m < 10, psd (nF m) fun i j => … - e * kd i j  ⊢ 0 ≤ x s i * (1 * |geps|) * x s i -/ nlinarith [mul_nonneg (abs_nonneg geps) (sq_nonneg (x s i))]
      --> he : 0 < e✝;  h : ∀ m < 10, psd (nF m) fun i j => … - e✝ * kd i j;  e : ¬i = j
      · simp [kd_ne e]
  --> hx : ∀ t < 19, (quad (nF (tm t)) (K (tm t)) fun k => (ip f✝) (radF t k)) ≤ 2 * ∑ i ∈ range (nF (tm t)), x t i * (ip f✝) (radF t i) - quad (nF (tm t)) (Ns (tm t)) (x t)
  --> ⊢ delta * (ip f) f ≤ (Af f) f + ∑ k ∈ (range 19).sigma fun t => range (nF (tm t)), lam k.snd * (ip f) (radF k.fst k.snd) ^ 2
  · refine (count B C f).trans (add_le_add (Af_self f).ge (le_of_eq_of_le rfl ?_))
    --> ⊢ ∑ A ∈ range 3, ∑ l ∈ range (hn A), ∑ j ∈ range (hn A - l), ∑ t ∈ range (2 * l + 1), 2 * hwt A (j + l) * (ip (radF t (hk A l j))) f ^ 2 ≤ …
    simp only [lam, sum_mul]
    --> ⊢ … ≤ ∑ k ∈ …, ∑ x ∈ range 3, ∑ x_1 ∈ range (hn x), ∑ i ∈ range (hn x - x_1), kd (hk x x_1 i) k.snd * (2 * hwt x (i + x_1)) * (ip f) (radF k.fst k.snd) ^ 2
    rw [sum_comm (s := Finset.sigma _ _)]; refine smono fun A hA => ?_
    --> A : ℕ;  hA : A < 3
    --> ⊢ … ≤ ∑ x ∈ …, ∑ x_1 ∈ range (hn A), ∑ i ∈ range (hn A - x_1), kd (hk A x_1 i) x.snd * (2 * hwt A (i + x_1)) * (ip f) (radF x.fst x.snd) ^ 2
    rw [sum_comm (s := Finset.sigma _ _)]; refine smono fun l hl => ?_
    --> l : ℕ;  hl : l < hn A
    --> ⊢ … ≤ ∑ x ∈ …, ∑ i ∈ range (hn A - l), kd (hk A l i) x.snd * (2 * hwt A (i + l)) * (ip f) (radF x.fst x.snd) ^ 2
    rw [sum_comm (s := Finset.sigma _ _)]; refine smono fun j hj => ?_
    --> j : ℕ;  hj : j < hn A - l
    --> ⊢ … ≤ ∑ x ∈ …, kd (hk A l j) x.snd * (2 * hwt A (j + l)) * (ip f) (radF x.fst x.snd) ^ 2
    have F := G.2.2.2.1 A hA l hl j hj
    --> F : ∀ m < l + 1, l < 10 ∧ hk A l j < nF m
    have w := (C.2.2.2.1 A hA l hl j hj).2.2.2.1
    --> w : 0 ≤ hwt A (j + l)
    rw [sum_sigma]
    --> ⊢ … ≤ ∑ a ∈ range 19, ∑ s ∈ range (nF (tm a)), kd (hk A l j) ⟨a, s⟩.snd * (2 * hwt A (j + l)) * (ip f) (radF ⟨a, s⟩.fst ⟨a, s⟩.snd) ^ 2
    refine le_trans (le_of_eq (scongr fun t ht => ?_)) (sum_le_sum_of_subset_of_nonneg (s := range (2 * l + 1))
      (range_subset_range.2 (by have := (F 0 (by omega)).1; omega)) fun t _ _ => sum_nonneg fun k _ => by have := kd_nonneg (hk A l j) k; /-> t : ℕ;  x✝² : t ∈ range 19;  x✝¹ : t ∉ range (2 * l + 1);  k : ℕ;  x✝ : k ∈ range (nF (tm t));  this : 0 ≤ kd (hk A l j) k  ⊢ 0 ≤ kd (hk A l j) ⟨t, k⟩.snd * (2 * hwt A (j + l)) * (ip f) (radF ⟨t, k⟩.fst ⟨t, k⟩.snd) ^ 2 -/ positivity)
    --> t : ℕ;  ht : t < 2 * l + 1
    --> ⊢ … = ∑ s ∈ range (nF (tm t)), kd (hk A l j) ⟨t, s⟩.snd * (2 * hwt A (j + l)) * (ip f) (radF ⟨t, s⟩.fst ⟨t, s⟩.snd) ^ 2
    simp only [mul_assoc (kd _ _)]
    --> ⊢ … = ∑ x ∈ range (nF (tm t)), kd (hk A l j) x * (2 * hwt A (j + l) * (ip f) (radF t x) ^ 2)
    rw [sum_kd (F _ (by unfold tm; omega)).2, ip_comm]
  --> ⊢ ∀ (g : TF), ∀ i ∈ (range 19).sigma fun t => range (nF (tm t)), (Af g) (Wf 0 i.fst i.snd) = ∑ c ∈ range 4, (ip g) (Xf c i.fst i.snd)
  · rintro g ⟨t, j⟩ hi
    --> g : TF;  t j : ℕ;  hi : ⟨t, j⟩ ∈ (range 19).sigma fun t => range (nF (tm t))
    --> ⊢ (Af g) (Wf 0 ⟨t, j⟩.fst ⟨t, j⟩.snd) = ∑ c ∈ range 4, (ip g) (Xf c ⟨t, j⟩.fst ⟨t, j⟩.snd)
    simp only [mem_sigma, mem_range] at hi
    --> hi : t < 19 ∧ j < nF (tm t)
    simp only [Wf, Xf, br]; rw [sum_comm]
    --> ⊢ ∑ i ∈ range (wlen (tm t) j), wv 0 (woff (tm t) j + i) * (Af g) (PP t (widx (woff (tm t) j + i))) = ∑ y ∈ range (wlen (tm t) j), ∑ x ∈ range 4, wv 0 (woff (tm t) j + y) * (ip g) (XP x t (widx (woff (tm t) j + y)))
    refine scongr fun y hy => ?_
    --> y : ℕ;  hy : y < wlen (tm t) j
    --> ⊢ wv 0 (woff (tm t) j + y) * (Af g) (PP t (widx (woff (tm t) j + y))) = …
    rw [← mul_sum, Af_def, sum_range_succ' _ 3, PP, kf_prim (G.1 _ (tm10 hi.1) _ (G.2.2.1 _ (tm10 hi.1) j hi.2 y hy)), add_comm (theta * _)]
    --> ⊢ wv 0 (woff (tm t) j + y) * (∑ A ∈ range 3, (ip g) ((MV A) (prim t (pe (widx (woff (tm t) j + y))) (pl (widx (woff (tm t) j + y))))) + theta * (ip g) (primT t (pe (widx (woff (tm t) j + y))) (pl (widx (woff (tm t) j + y))))) = wv 0 (woff (tm t) j + y) * (∑ k ∈ range 3, (ip g) (XP (k + 1) t (widx (woff (tm t) j + y))) + (ip g) (XP 0 t (widx (woff (tm t) j + y))))
    simp [XP, PP]
  --> ⊢ ∀ (g : TF), ∀ i ∈ (range 19).sigma fun t => range (nF (tm t)), ∑ c ∈ range 4, (ip g) (Rf c i.fst i.snd) = (ip g) (radF i.fst i.snd) - ∑ k ∈ (range 19).sigma fun t => range (nF (tm t)), lam k.snd * (ip (Wf 0 i.fst i.snd)) (radF k.fst k.snd) * (ip g) (radF k.fst k.snd)
  · rintro g ⟨t, j⟩ hi
    --> g : TF;  t j : ℕ;  hi : ⟨t, j⟩ ∈ (range 19).sigma fun t => range (nF (tm t))
    --> ⊢ ∑ c ∈ range 4, (ip g) (Rf c ⟨t, j⟩.fst ⟨t, j⟩.snd) = (ip g) (radF ⟨t, j⟩.fst ⟨t, j⟩.snd) - ∑ k ∈ …, lam k.snd * (ip (Wf 0 ⟨t, j⟩.fst ⟨t, j⟩.snd)) (radF k.fst k.snd) * (ip g) (radF k.fst k.snd)
    simp only [mem_sigma, mem_range] at hi
    --> hi : t < 19 ∧ j < nF (tm t)
    have e : ∑ u ∈ range 19, ∑ k ∈ range (nF (tm u)), lam k * ip (Wf 0 t j) (radF u k) * ip g (radF u k) = ∑ k ∈ range (nF (tm t)), lam k * bW (tm t) j k * ip g (radF t k) := by
      rw [← sum_kd hi.1 fun t => ∑ k ∈ range (nF (tm t)), lam k * bW (tm t) j k * ip g (radF t k)]
      --> ⊢ … = ∑ j_1 ∈ range 19, kd t j_1 * ∑ k ∈ range (nF (tm j_1)), lam k * bW (tm j_1) j k * (ip g) (radF j_1 k)
      simp only [mul_sum]
      --> ⊢ … = ∑ x ∈ range 19, ∑ i ∈ range (nF (tm x)), kd t x * (lam i * bW (tm x) j i * (ip g) (radF x i))
      exact scongr fun u hu => scongr fun k hk => by rw [WF G hi.1 hu hi.2 hk]; /-> u : ℕ;  hu : u < 19;  k : ℕ;  hk : k < nF (tm u)  ⊢ lam k * (kd t u * bW (tm u) j k) * (ip g) (radF u k) = kd t u * (lam k * bW (tm u) j k * (ip g) (radF u k)) -/ ring
    rw [sum_sigma, sum_range_succ' _ 3]
    --> ⊢ ∑ k ∈ range 3, (ip g) (Rf (k + 1) ⟨t, j⟩.fst ⟨t, j⟩.snd) + (ip g) (Rf 0 ⟨t, j⟩.fst ⟨t, j⟩.snd) = (ip g) (radF ⟨t, j⟩.fst ⟨t, j⟩.snd) - ∑ a ∈ range 19, ∑ s ∈ range (nF (tm a)), lam ⟨a, s⟩.snd * (ip (Wf 0 ⟨t, j⟩.fst ⟨t, j⟩.snd)) (radF ⟨a, s⟩.fst ⟨a, s⟩.snd) * (ip g) (radF ⟨a, s⟩.fst ⟨a, s⟩.snd)
    simp only [e, Rf, Nat.succ_ne_zero, if_false, if_true, R0, map_sub, map_sum, map_smul, smul_eq_mul, cW, sub_mul, sum_sub_distrib, sum_kd hi.2]
    --> ⊢ ∑ x ∈ range 3, (ip g) (Wf (x + 1) t j) + ((ip g) (radF t j) - ∑ x ∈ range (nF (tm t)), lam x * bW (tm t) j x * (ip g) (radF t x) - ∑ x ∈ range 3, (ip g) (Wf (x + 1) t j)) = (ip g) (radF t j) - ∑ k ∈ range (nF (tm t)), lam k * bW (tm t) j k * (ip g) (radF t k)
    ring
end BN
end
end

-- Module Mat
section
noncomputable section
namespace BN
open Real Finset QM Numerics
def Baz (n : ℕ) (Z U : ℕ → ℕ → ℝ) : Prop := ∀ a : ℕ → ℝ, ∃ c : ℕ → ℝ, quad n Z a ≤ 2 * ∑ i ∈ range n, c i * a i - quad n U c
section
variable {n m : ℕ} {Z U K N : ℕ → ℕ → ℝ}
theorem qcongr {x y : ℕ → ℝ} (h : ∀ i < n, ∀ j < n, Z i j = K i j) (e : ∀ i < n, x i = y i) : quad n Z x = quad n K y :=
  scongr fun i a => scongr fun j b => by rw [h i a j b, e i a, e j b]
theorem qadd (x : ℕ → ℝ) : quad n (fun i j => Z i j + K i j) x = quad n Z x + quad n K x := by simp only [quad, mul_add, add_mul, sum_add_distrib]
theorem qdiag (d x : ℕ → ℝ) : quad n (fun i j => d i * kd i j) x = ∑ i ∈ range n, d i * x i ^ 2 := scongr fun i h => by
  rw [sq, ← sum_kd h fun j => d i * (x i * x j)]; exact scongr fun j _ => by ring
theorem Baz.mono (h : Baz n K N) (z : ∀ a, quad n Z a ≤ quad n K a) (u : ∀ c, quad n U c ≤ quad n N c) : Baz n Z U := fun a =>
  (h a).imp fun c e => by linarith [z a, u c]
theorem Baz.congr (h : Baz n K N) (z : ∀ i < n, ∀ j < n, Z i j = K i j) (u : ∀ i < n, ∀ j < n, U i j = N i j) : Baz n Z U :=
  h.mono (fun _ => (qcongr z fun _ _ => rfl).le) fun _ => (qcongr u fun _ _ => rfl).le
def cj (n : ℕ) (W K : ℕ → ℕ → ℝ) (k l : ℕ) : ℝ := ∑ i ∈ range n, W k i * ∑ j ∈ range n, W l j * K i j
theorem sadj (W : ℕ → ℕ → ℝ) (c a : ℕ → ℝ) : ∑ i ∈ range n, (∑ k ∈ range m, c k * W k i) * a i = ∑ k ∈ range m, c k * ∑ i ∈ range n, W k i * a i := by
  simp only [sum_mul, mul_sum, mul_assoc]; exact sum_comm
theorem quad_nest (x : ℕ → ℝ) : quad n K x = ∑ i ∈ range n, x i * ∑ j ∈ range n, x j * K i j := scongr fun i _ => by
  rw [mul_sum]; exact scongr fun j _ => by ring
theorem quad_cj (W : ℕ → ℕ → ℝ) (c : ℕ → ℝ) : quad m (cj n W K) c = quad n K fun i => ∑ k ∈ range m, c k * W k i := by
  simp only [quad_nest, sadj, cj]; refine scongr fun k _ => congrArg _ ?_
  --> k : ℕ;  x✝ : k < m
  --> ⊢ ∑ j ∈ range m, c j * ∑ i ∈ range n, W k i * ∑ j_1 ∈ range n, W j j_1 * K i j_1 = ∑ i ∈ range n, W k i * ∑ k ∈ range m, c k * ∑ i_1 ∈ range n, W k i_1 * K i i_1
  simp only [mul_sum]; rw [sum_comm]; /-> ⊢ ∑ y ∈ range n, ∑ x ∈ range m, ∑ i ∈ range n, c x * (W k y * (W x i * K y i)) = ∑ x ∈ range n, ∑ x_1 ∈ range m, ∑ i ∈ range n, W k x * (c x_1 * (W x_1 i * K x i)) -/ exact scongr fun i _ => scongr fun j _ => scongr fun j _ => by ring
theorem Baz.map (W : ℕ → ℕ → ℝ) (h : Baz m K (cj n W U)) (z : ∀ a, quad n Z a = quad m K fun k => ∑ i ∈ range n, W k i * a i) : Baz n Z U := fun a => by
  --> ⊢ ∃ c, quad n Z a ≤ 2 * ∑ i ∈ range n, c i * a i - quad n U c
  obtain ⟨c, e⟩ := h fun k => ∑ i ∈ range n, W k i * a i
  --> c : ℕ → ℝ
  --> e : (quad m K fun k => ∑ i ∈ range n, W k i * a i) ≤ 2 * ∑ i ∈ range m, c i * ∑ i_1 ∈ range n, W i i_1 * a i_1 - quad m (cj n W U) c
  exact ⟨fun i => ∑ k ∈ range m, c k * W k i, by rwa [z, sadj, ← quad_cj (K := U)]⟩
theorem Baz.orth (W : ℕ → ℕ → ℝ) (o : ∀ i < n, ∀ j < n, cj n W kd i j = kd i j) (h : Baz n (cj n W Z) (cj n W U)) : Baz n Z U := h.map W fun a => by
  --> ⊢ quad n Z a = quad n (cj n W Z) fun k => ∑ i ∈ range n, W k i * a i
  rw [quad_cj]; refine qcongr (fun _ _ _ _ => rfl) fun i hi => ?_
  --> i : ℕ;  hi : i < n  ⊢ a i = ∑ k ∈ range n, (∑ i ∈ range n, W k i * a i) * W k i
  let A : Matrix (Fin n) (Fin n) ℝ := .of fun i j => W i j
  have e : A * A.transpose = 1 := by
    ext k l; have := o k k.2 l l.2
    --> k l : Fin n;  this : cj n W kd ↑k ↑l = kd ↑k ↑l  ⊢ (A * A.transpose) k l = 1 k l
    rw [cj, scongr (g := fun i => W k i * W l i) fun i h => by simp only [mul_comm (W l _), sum_kd h], sum_range] at this
    --> this : ∑ i, W ↑k ↑i * W ↑l ↑i = kd ↑k ↑l
    simpa [A, Matrix.mul_apply, Matrix.one_apply, kd_eq, Fin.val_inj] using this
  have f := congrFun (show A.transpose.mulVec (A.mulVec fun i => a i) = fun i : Fin n => a i by rw [Matrix.mulVec_mulVec, mul_eq_one_comm.1 e, Matrix.one_mulVec]) ⟨i, hi⟩
  --> f : A.transpose.mulVec (A.mulVec fun i => a ↑i) ⟨i, hi⟩ = a ↑⟨i, hi⟩
  simp only [sum_range]; rw [← f]; simp only [Matrix.mulVec, dotProduct, A, Matrix.transpose_apply, Matrix.of_apply]; /-> ⊢ ∑ i_1, W (↑i_1) i * ∑ i, W ↑i_1 ↑i * a ↑i = ∑ i_1, (∑ i, W ↑i_1 ↑i * a ↑i) * W (↑i_1) i -/ exact sum_congr rfl fun k _ => mul_comm _ _
theorem frob {e : ℝ} (he : 0 ≤ e) (h : ∑ i ∈ range n, ∑ j ∈ range n, (Z i j + (if i = j then e else 0) - K i j) ^ 2 ≤ e ^ 2) (x : ℕ → ℝ) : quad n Z x ≤ quad n K x := by
  have k (i j : ℕ) : (if i = j then e else 0) = e * kd i j := by simp [kd_eq]
  simp only [k] at h
  --> h : ∑ x ∈ range n, ∑ x_1 ∈ range n, (Z x x_1 + e * kd x x_1 - K x x_1) ^ 2 ≤ e ^ 2
  have c := sum_mul_sq_le_sq_mul_sq (range n ×ˢ range n) (fun p => Z p.1 p.2 + e * kd p.1 p.2 - K p.1 p.2) fun p => x p.1 * x p.2
  --> c : (∑ i ∈ range n ×ˢ range n, (Z i.1 i.2 + e * kd i.1 i.2 - K i.1 i.2) * (x i.1 * x i.2)) ^ 2 ≤ (∑ i ∈ range n ×ˢ range n, (Z i.1 i.2 + e * kd i.1 i.2 - K i.1 i.2) ^ 2) * ∑ i ∈ range n ×ˢ range n, (x i.1 * x i.2) ^ 2
  simp only [sum_product, mul_pow, ← sum_mul_sum] at c
  --> c : (∑ x_1 ∈ range n, ∑ x_2 ∈ range n, (Z x_1 x_2 + e * kd x_1 x_2 - K x_1 x_2) * (x x_1 * x x_2)) ^ 2 ≤ (∑ x ∈ range n, ∑ x_1 ∈ range n, (Z x x_1 + e * kd x x_1 - K x x_1) ^ 2) * ((∑ i ∈ range n, x i ^ 2) * ∑ i ∈ range n, x i ^ 2)
  have d := (le_abs_self _).trans (abs_le_of_sq_le_sq (b := e * ∑ i ∈ range n, x i ^ 2) (c.trans ((mul_le_mul_of_nonneg_right h (by positivity)).trans_eq (by ring))) (by positivity))
  --> d : ∑ x_1 ∈ range n, ∑ x_2 ∈ range n, (Z x_1 x_2 + e * kd x_1 x_2 - K x_1 x_2) * (x x_1 * x x_2) ≤ e * ∑ i ∈ range n, x i ^ 2
  have q : ∑ i ∈ range n, ∑ j ∈ range n, (Z i j + e * kd i j - K i j) * (x i * x j) = quad n Z x + quad n (fun i j => e * kd i j) x - quad n K x := by
    simp only [quad, ← sum_add_distrib, ← sum_sub_distrib]; /-> ⊢ … = ∑ x_1 ∈ range n, ∑ x_2 ∈ range n, (x x_1 * Z x_1 x_2 * x x_2 + x x_1 * (e * kd x_1 x_2) * x x_2 - x x_1 * K x_1 x_2 * x x_2) -/ exact scongr fun i _ => scongr fun j _ => by ring
  rw [q, qdiag fun _ => e, mul_sum] at d; /-> d : quad n Z x + ∑ i ∈ range n, e * x i ^ 2 - quad n K x ≤ ∑ i ∈ range n, e * x i ^ 2 -/ linarith
theorem Baz.split (cls loc sz : ℕ → ℕ) (pos : ℕ → ℕ → ℕ) (h1 : ∀ x < n, cls x < m ∧ loc x < sz (cls x) ∧ pos (cls x) (loc x) = x)
    (h2 : ∀ b < m, ∀ k < sz b, pos b k < n ∧ cls (pos b k) = b ∧ loc (pos b k) = k) {Z U : ℕ → ℕ → ℕ → ℝ} (h : ∀ b < m, Baz (sz b) (Z b) (U b)) :
    Baz n (fun x y => if cls x = cls y then Z (cls x) (loc x) (loc y) else 0) fun x y => if cls x = cls y then U (cls x) (loc x) (loc y) else 0 := by
  have s (f : ℕ → ℝ) : ∑ x ∈ range n, f x = ∑ b ∈ range m, ∑ k ∈ range (sz b), f (pos b k) := by
    rw [sum_sigma']; refine sum_nbij' (fun x => ⟨cls x, loc x⟩) (fun x => pos x.1 x.2) ?_ ?_ ?_ ?_ ?_ <;> simp only [mem_sigma, mem_range]
    --> ⊢ ∀ a < n, cls a < m ∧ loc a < sz (cls a)
    · exact fun x h => ⟨(h1 x h).1, (h1 x h).2.1⟩
    --> ⊢ ∀ (a : (_ : ℕ) × ℕ), a.fst < m ∧ a.snd < sz a.fst → pos a.fst a.snd < n
    · exact fun x h => (h2 _ h.1 _ h.2).1
    --> ⊢ ∀ a < n, pos (cls a) (loc a) = a
    · exact fun x h => (h1 x h).2.2
    --> ⊢ ∀ (a : (_ : ℕ) × ℕ), a.fst < m ∧ a.snd < sz a.fst → ⟨cls (pos a.fst a.snd), loc (pos a.fst a.snd)⟩ = a
    · intro x h; /-> x : (_ : ℕ) × ℕ;  h : x.fst < m ∧ x.snd < sz x.fst  ⊢ ⟨cls (pos x.fst x.snd), loc (pos x.fst x.snd)⟩ = x -/ rw [(h2 _ h.1 _ h.2).2.1, (h2 _ h.1 _ h.2).2.2]
    --> ⊢ ∀ a < n, f a = f (pos (cls a) (loc a))
    · intro x h; /-> x : ℕ;  h : x < n  ⊢ f x = f (pos (cls x) (loc x)) -/ rw [(h1 x h).2.2]
  have q (K : ℕ → ℕ → ℕ → ℝ) (a : ℕ → ℝ) : quad n (fun x y => if cls x = cls y then K (cls x) (loc x) (loc y) else 0) a = ∑ b ∈ range m, quad (sz b) (K b) fun k => a (pos b k) := by
    unfold quad; rw [s]; refine scongr fun b hb => scongr fun k hk => ?_
    --> b : ℕ;  hb : b < m;  k : ℕ;  hk : k < sz b
    --> ⊢ ∑ j ∈ range n, a (pos b k) * … (pos b k) j * a j = ∑ j ∈ range (sz b), (fun k => a (pos b k)) k * K b k j * (fun k => a (pos b k)) j
    rw [s, sum_eq_single_of_mem b (mem_range.2 hb)]
    --> ⊢ ∑ k_1 ∈ range (sz b), a (pos b k) * … (pos b k) (pos b k_1) * a (pos b k_1) = …
    · exact scongr fun l hl => by simp [h2 b hb k hk, h2 b hb l hl]
    --> ⊢ ∀ b_1 ∈ range m, b_1 ≠ b → ∑ k_1 ∈ range (sz b_1), a (pos b k) * … (pos b k) (pos b_1 k_1) * a (pos b_1 k_1) = 0
    · intro c hc ne; /-> c : ℕ;  hc : c ∈ range m;  ne : c ≠ b  ⊢ ∑ k_1 ∈ range (sz c), a (pos b k) * … (pos b k) (pos c k_1) * a (pos c k_1) = 0 -/ exact sum_eq_zero fun l hl => by simp [h2 b hb k hk, h2 c (mem_range.1 hc) l (mem_range.1 hl), ne.symm]
  intro a
  --> a : ℕ → ℝ  ⊢ ∃ c, quad n … a ≤ 2 * ∑ i ∈ range n, c i * a i - quad n (fun x y => …) c
  choose! c hc using fun b hb => h b hb fun k => a (pos b k)
  --> c : ℕ → ℕ → ℝ
  --> hc : ∀ b < m, (quad (sz b) (Z b) fun k => a (pos b k)) ≤ 2 * ∑ i ∈ range (sz b), c b i * a (pos b i) - quad (sz b) (U b) (c b)
  refine ⟨fun x => c (cls x) (loc x), ?_⟩
  --> ⊢ … ≤ 2 * ∑ i ∈ range n, (fun x => c (cls x) (loc x)) i * a i - quad n … fun x => c (cls x) (loc x)
  rw [q, q, s, mul_sum, ← sum_sub_distrib]; refine smono fun b hb => (hc b hb).trans_eq ?_
  --> b : ℕ;  hb : b < m
  --> ⊢ 2 * ∑ i ∈ range (sz b), c b i * a (pos b i) - quad (sz b) (U b) (c b) = 2 * ∑ k ∈ range (sz b), (fun x => c (cls x) (loc x)) (pos b k) * a (pos b k) - quad (sz b) (U b) fun k => c (cls (pos b k)) (loc (pos b k))
  exact congrArg₂ (2 * · - ·) (scongr fun k hk => by simp [h2 b hb k hk]) (qcongr (fun _ _ _ _ => rfl) fun k hk => by simp [h2 b hb k hk])
theorem sguard {l : ℕ} (h : l ≤ n) (f : ℕ → ℝ) : ∑ x ∈ range n, (if x < l then f x else 0) = ∑ x ∈ range l, f x := by
  rw [← sum_filter]; congr 1; ext; simp; omega
theorem Baz.red {l o : ℕ} (hl : l ≤ n) (ho : o ≤ l) (Y : ℕ → ℕ → ℝ) (X : ℕ → (ℕ → ℝ) → ℝ) (hX : ∀ k a, X k a = if k < l then a k else ∑ i ∈ range n, Y (k - l) i * a i)
    (h : Baz (l + o) (fun i j => if i < l then if j < l then Z i j else kd (j - l) i else if j < l then kd (i - l) j else 0) fun k h => X k fun i => X h (U i)) :
    Baz n (fun i j => (if i < l then if j < l then Z i j else 0 else 0) + (if i < o then Y i j else 0) + if j < o then Y j i else 0) U := by
  have e (k : ℕ) (a : ℕ → ℝ) : ∑ i ∈ range n, (if k < l then kd k i else Y (k - l) i) * a i = X k a := by
    rw [hX]; split_ifs with h; /-> h : k < l  ⊢ ∑ x ∈ range n, kd k x * a x = a k -/ exacts [sum_kd (by omega) _, rfl]
  refine Baz.map (fun k i => if k < l then kd k i else Y (k - l) i) (h.congr (fun _ _ _ _ => rfl) fun i _ j _ => by simp only [cj, e]) fun a => ?_
  --> a : ℕ → ℝ
  --> ⊢ quad n … a = quad (l + o) (fun x x_1 => if x < l then if x_1 < l then Z x x_1 else kd (x_1 - l) x else if x_1 < l then kd (x - l) x_1 else 0) fun k => ∑ i ∈ range n, (if k < l then kd k i else Y (k - l) i) * a i
  have x1 {k : ℕ} (h : k < l) : X k a = a k := by rw [hX, if_pos h]
  have x2 (k : ℕ) : X (l + k) a = ∑ i ∈ range n, Y k i * a i := by simp [hX]
  simp only [e]; rw [qadd, qadd]; simp only [quad, sum_range_add, sum_add_distrib]
  simp only [show ∀ k, ¬ l + k < l by omega, if_false, mul_zero, zero_mul, sum_const_zero, add_zero, Nat.add_sub_cancel_left]
  refine congrArg₂ _ (congrArg₂ _ ?_ ?_) ?_ <;> simp only [mul_ite, ite_mul, mul_zero, zero_mul, sum_ite_irrel, sum_const_zero, sguard hl, sguard (ho.trans hl)]
  --> ⊢ ∑ x ∈ range l, ∑ x_1 ∈ range l, a x * Z x x_1 * a x_1 = ∑ x ∈ range l, if x < l then ∑ x_1 ∈ range l, if x_1 < l then X x a * Z x x_1 * X x_1 a else X x a * kd (x_1 - l) x * X x_1 a else ∑ x_1 ∈ range l, if x_1 < l then X x a * kd (x - l) x_1 * X x_1 a else 0
  · refine scongr fun i p => ?_; rw [if_pos p]; /-> i : ℕ;  p : i < l  ⊢ ∑ x ∈ range l, a i * Z i x * a x = ∑ x ∈ range l, if x < l then X i a * Z i x * X x a else X i a * kd (x - l) i * X x a -/ exact scongr fun j q => by rw [if_pos q, x1 p, x1 q]
  --> ⊢ ∑ x ∈ range o, ∑ x_1 ∈ range n, a x * Y x x_1 * a x_1 = ∑ x ∈ range o, ∑ x_1 ∈ range l, if x_1 < l then X (l + x) a * kd x x_1 * X x_1 a else 0
  · refine scongr fun i p => ?_
    --> i : ℕ;  p : i < o
    --> ⊢ ∑ x ∈ range n, a i * Y i x * a x = ∑ x ∈ range l, if x < l then X (l + i) a * kd i x * X x a else 0
    rw [scongr (n := l) (g := fun j => kd i j * (a j * X (l + i) a)) fun j q => by rw [if_pos q, x1 q]; ring, sum_kd (by omega), x2, mul_sum]; /-> ⊢ ∑ x ∈ range n, a i * Y i x * a x = ∑ i_1 ∈ range n, a i * (Y i i_1 * a i_1) -/ simp only [mul_assoc]
  --> ⊢ ∑ x ∈ range n, ∑ x_1 ∈ range o, a x * Y x_1 x * a x_1 = ∑ x ∈ range l, if x < l then ∑ x_1 ∈ range o, X x a * kd x_1 x * X (l + x_1) a else 0
  · rw [sguard le_rfl, sum_comm, sum_comm (s := range l)]; refine scongr fun i p => ?_
    --> i : ℕ;  p : i < o  ⊢ ∑ x ∈ range n, a x * Y i x * a i = ∑ x ∈ range l, X x a * kd i x * X (l + i) a
    rw [scongr (n := l) (g := fun j => kd i j * (a j * X (l + i) a)) fun j q => by rw [x1 q]; ring, sum_kd (by omega), x2, mul_sum]; /-> ⊢ ∑ x ∈ range n, a x * Y i x * a i = ∑ i_1 ∈ range n, a i * (Y i i_1 * a i_1) -/ exact scongr fun j _ => by ring
theorem ssparse {c : ℕ} {ix : ℕ → ℕ} (h : ∀ s < c, ix s < n) (w a : ℕ → ℝ) : ∑ i ∈ range n, (∑ s ∈ range c, w s * kd (ix s) i) * a i = ∑ s ∈ range c, w s * a (ix s) := by
  rw [sadj]; exact scongr fun s k => by rw [sum_kd (h s k)]
end
end BN
end
end

-- Module Pair
def Pair.Facts : Prop :=
  (∀ «p» : ℕ, «p» < (119 : ℕ) → ((Numerics.«oi» «p») < (Numerics.«sn» (0 : ℕ) (Numerics.«tm» (Numerics.«ot» «p»))))) ∧
  (∀ «p» : ℕ, «p» < (119 : ℕ) → (∀ «q» : ℕ, «q» < (119 : ℕ) → ((«p» = «q») ∨ (((Numerics.«ot» «p») ≠ (Numerics.«ot» «q»)) ∨ ((Numerics.«oi» «p») ≠ … (the rest restates the numerics in Lean)
section
noncomputable section
namespace BN
open Real Finset QM Numerics
def ph (p k : ℕ) : TF := (onu (ot p) * osg (ot p) k) • mo 0 (oty (ot p) k) (oi p)
theorem ot7 (p : ℕ) : ot p < 7 := Nat.mod_lt _ (by norm_num)
theorem tm_oty (t k : ℕ) : tm (oty t k) = tm t := by unfold oty tm; /-> ⊢ (2 * ((t + 1) / 2) - (1 - k) + 1) / 2 = (t + 1) / 2 -/ omega
theorem oty7 (p k : ℕ) : oty (ot p) k < 7 := by have := ot7 p; unfold oty tm; /-> this : ot p < 7  ⊢ 2 * ((ot p + 1) / 2) - (1 - k) < 7 -/ omega
theorem on2_pos (t : ℕ) : 0 < on2 t := by unfold on2; split_ifs <;> norm_num
theorem onu_sq (t : ℕ) : onu t * onu t = on2 t := mul_self_sqrt (on2_pos t).le
theorem ph_orth (O : Orb.Facts) (P : Pair.Facts) : ∀ p < 119, ∀ q < 119, ip (ph p 0) (ph q 0) + ip (ph p 1) (ph q 1) = kd p q ∧ ip (ph p 1) (ph q 0) = ip (ph p 0) (ph q 1) := by
  intro p hp q hq
  --> p : ℕ;  hp : p < 119;  q : ℕ;  hq : q < 119
  have e (k l : ℕ) : ip (ph p k) (ph q l) = onu (ot p) * onu (ot q) * ovl (ot p) k (ot q) l * kd (oi p) (oi q) := by
    simp only [ph, map_smul, LinearMap.smul_apply, smul_eq_mul]
    --> ⊢ onu (ot q) * osg (ot q) l * (onu (ot p) * osg (ot p) k * (ip (mo 0 (oty (ot p) k) (oi p))) (mo 0 (oty (ot q) l) (oi q))) = …
    rw [mo_ip O two_pos (oty7 p k) (by rw [tm_oty]; exact P.1 p hp), ovl]; /-> ⊢ onu (ot q) * osg (ot q) l * (onu (ot p) * osg (ot p) k * (kd (oty (ot p) k) (oty (ot q) l) * kd (oi p) (oi q))) = onu (ot p) * onu (ot q) * (osg (ot p) k * osg (ot q) l * kd (oty (ot p) k) (oty (ot q) l)) * kd (oi p) (oi q) -/ ring
  obtain ⟨a, b, c, -⟩ := P.2.2.1 _ (ot7 p) _ (ot7 q)
  --> a : on2 (ot p) * (ovl (ot p) 0 (ot q) 0 + ovl (ot p) 1 (ot q) 1) = kd (ot p) (ot q)
  --> b : ovl (ot p) 1 (ot q) 0 = 0;  c : ovl (ot p) 0 (ot q) 1 = 0
  simp only [e, b, c, and_true]; rw [← add_mul, ← mul_add]
  --> ⊢ onu (ot p) * onu (ot q) * (ovl (ot p) 0 (ot q) 0 + ovl (ot p) 1 (ot q) 1) * kd (oi p) (oi q) = kd p q
  obtain h | h | h := P.2.1 p hp q hq
  --> h : p = q
  · subst h; rw [onu_sq, a]; /-> hq : p < 119;  e : ∀ (k l : ℕ), (ip (ph p k)) (ph p l) = onu (ot p) * onu (ot p) * ovl (ot p) k (ot p) l * kd (oi p) (oi p);  a : on2 (ot p) * (ovl (ot p) 0 (ot p) 0 + ovl (ot p) 1 (ot p) 1) = kd (ot p) (ot p);  b : ovl (ot p) 1 (ot p) 0 = 0;  c : ovl (ot p) 0 (ot p) 1 = 0  ⊢ kd (ot p) (ot p) * kd (oi p) (oi p) = kd p p -/ simp [kd_self]
  --> h : ot p ≠ ot q
  · rw [kd_ne h] at a; rw [(mul_eq_zero.1 a).resolve_left (on2_pos _).ne', kd_ne (mt (congrArg ot) h)]; /-> a : on2 (ot p) * (ovl (ot p) 0 (ot q) 0 + ovl (ot p) 1 (ot q) 1) = 0  ⊢ onu (ot p) * onu (ot q) * 0 * kd (oi p) (oi q) = 0 -/ ring
  --> h : oi p ≠ oi q
  · rw [kd_ne h, kd_ne (mt (congrArg oi) h)]; /-> ⊢ onu (ot p) * onu (ot q) * (ovl (ot p) 0 (ot q) 0 + ovl (ot p) 1 (ot q) 1) * 0 = 0 -/ ring
theorem UU_ph (O : Orb.Facts) (E : Eri.Facts) (P : Pair.Facts) {p q r s : ℕ} (hp : p < 119) (hq : q < 119) (hr : r < 119) (hs : s < 119) (a b c d : ℕ) :
    UU (ten (ph p a) (ph q b)) (ten (ph r c) (ph s d)) = ∑ M ∈ range 7, onu (ot p) * onu (ot q) * onu (ot r) * onu (ot s) * an4 (ot p) (ot q) (ot r) (ot s) M a b c d * Gv4 p q r s M := by
  have u := UU_II (S := 0) (by simp)
  --> u : ∀ (a b c d : TF), (UU (mg 0 ((ten a) b))) ((ten c) d) = ((II 0) ((pmul a) c)) ((pmul b) d)
  simp only [mg_zero] at u
  --> u : ∀ (a b c d : TF), (UU ((ten a) b)) ((ten c) d) = ((II 0) ((pmul a) c)) ((pmul b) d)
  have m {p : ℕ} (h : p < 119) (t : ℕ) := (orb_M (O.1 0 two_pos _ (tm4 (ot7 p)) _ (P.1 p h)).2 0 t).symm
  --> m : ∀ {p : ℕ}, p < 119 → ∀ (t : ℕ), mo 0 t (oi p) = orb t (mc 0 (oi p))
  have v {p q : ℕ} (h : p < 119) (k : q < 119) (a b : ℕ) : av 4 0 (tm (oty (ot p) a)) (mc 0 (oi p)) (tm (oty (ot q) b)) (mc 0 (oi q)) = 1 := by
    rw [tm_oty, tm_oty]; /-> ⊢ av 4 0 (tm (ot p)) (mc 0 (oi p)) (tm (ot q)) (mc 0 (oi q)) = 1 -/ exact E.2.2.2.2.1 0 two_pos _ (tm4 (ot7 p)) _ (P.1 p h) _ (tm4 (ot7 q)) _ (P.1 q k)
  simp only [ph, map_smul, LinearMap.smul_apply, smul_eq_mul, u, m hp, m hq, m hr, m hs]
  --> ⊢ onu (ot s) * osg (ot s) d * (onu (ot r) * osg (ot r) c * (onu (ot q) * osg (ot q) b * (onu (ot p) * osg (ot p) a * ((II 0) ((pmul (orb (oty (ot p) a) (mc 0 (oi p)))) (orb (oty (ot r) c) (mc 0 (oi r))))) ((pmul (orb (oty (ot q) b) (mc 0 (oi q)))) (orb (oty (ot s) d) (mc 0 (oi s))))))) = …
  rw [eri_eq E (by norm_num) le_rfl (oty7 _ _) (oty7 _ _) (oty7 _ _) (oty7 _ _) (v hp hr _ _) (v hq hs _ _)]
  --> ⊢ onu (ot s) * osg (ot s) d * (onu (ot r) * osg (ot r) c * (onu (ot q) * osg (ot q) b * (onu (ot p) * osg (ot p) a * eri 0 (oty (ot p) a) (mc 0 (oi p)) (oty (ot r) c) (mc 0 (oi r)) (oty (ot q) b) (mc 0 (oi q)) (oty (ot s) d) (mc 0 (oi s))))) = …
  simp only [eri, mul_sum, tm_oty]; /-> ⊢ ∑ i ∈ range 7, onu (ot s) * osg (ot s) d * (onu (ot r) * osg (ot r) c * (onu (ot q) * osg (ot q) b * (onu (ot p) * osg (ot p) a * (an (oty (ot p) a) (oty (ot r) c) (oty (ot q) b) (oty (ot s) d) i * Gv 0 i (tm (ot p)) (mc 0 (oi p)) (tm (ot r)) (mc 0 (oi r)) (tm (ot q)) (mc 0 (oi q)) (tm (ot s)) (mc 0 (oi s)))))) = … -/ exact scongr fun M _ => by rw [an4, Gv4]; /-> M : ℕ;  x✝ : M < 7  ⊢ (long) -/ ring
def FR (x : ℕ) : T2 := ten (ph (x / 119) 0) (ph (x % 119) 0) - ten (ph (x / 119) 1) (ph (x % 119) 1)
def FI (x : ℕ) : T2 := ten (ph (x / 119) 0) (ph (x % 119) 1) + ten (ph (x / 119) 1) (ph (x % 119) 0)
theorem UU_FR (O : Orb.Facts) (E : Eri.Facts) (P : Pair.Facts) {x y : ℕ} (hx : x < 14161) (hy : y < 14161) :
    UU (FR x) (FR y) + UU (FI x) (FI y) = (if pM x = pM y then Upl x y else 0) ∧ UU (FR x) (FI y) - UU (FI x) (FR y) = 0 := by
  have e := UU_ph O E P (p := x / 119) (q := x % 119) (r := y / 119) (s := y % 119) (by omega) (by omega) (by omega) (by omega)
  --> e : ∀ (a b c d : ℕ), (UU ((ten (ph (x / 119) a)) (ph (x % 119) b))) ((ten (ph (y / 119) c)) (ph (y % 119) d)) = ∑ M ∈ range 7, onu (ot (x / 119)) * onu (ot (x % 119)) * onu (ot (y / 119)) * onu (ot (y % 119)) * an4 (ot (x / 119)) (ot (x % 119)) (ot (y / 119)) (ot (y % 119)) M a b c d * Gv4 (x / 119) (x % 119) (y / 119) (y % 119) M
  have f := P.2.2.2.1 _ (ot7 (x / 119)) _ (ot7 (x % 119)) _ (ot7 (y / 119)) _ (ot7 (y % 119))
  --> f : ∀ M < 7, anI (ot (x / 119)) (ot (x % 119)) (ot (y / 119)) (ot (y % 119)) M = 0 ∧ (M = Mdf (ot (x / 119)) (ot (y / 119)) ∧ (om (ot (x / 119)) + om (ot (x % 119))) % 16 = (om (ot (y / 119)) + om (ot (y % 119))) % 16 ∨ anR (ot (x / 119)) (ot (x % 119)) (ot (y / 119)) (ot (y % 119)) M = 0)
  simp only [FR, FI, map_add, map_sub, LinearMap.add_apply, LinearMap.sub_apply, e, ← sum_add_distrib, ← sum_sub_distrib, Upl, anc]
  have m : pM x = pM y ↔ (om (ot (x / 119)) + om (ot (x % 119))) % 16 = (om (ot (y / 119)) + om (ot (y % 119))) % 16 := Iff.rfl
  generalize x / 119 = p at *; generalize x % 119 = q at *; generalize y / 119 = r at *; generalize y % 119 = s at *
  --> p q r s : ℕ
  --> e : ∀ (a b c d : ℕ), (UU ((ten (ph p a)) (ph q b))) ((ten (ph r c)) (ph s d)) = ∑ M ∈ range 7, onu (ot p) * onu (ot q) * onu (ot r) * onu (ot s) * an4 (ot p) (ot q) (ot r) (ot s) M a b c d * Gv4 p q r s M
  --> f : ∀ M < 7, anI (ot p) (ot q) (ot r) (ot s) M = 0 ∧ (M = Mdf (ot p) (ot r) ∧ (om (ot p) + om (ot q)) % 16 = (om (ot r) + om (ot s)) % 16 ∨ anR (ot p) (ot q) (ot r) (ot s) M = 0)
  --> m : pM x = pM y ↔ (om (ot p) + om (ot q)) % 16 = (om (ot r) + om (ot s)) % 16  ⊢ (long)
  generalize onu (ot p) * onu (ot q) * onu (ot r) * onu (ot s) = w
  --> w : ℝ  ⊢ (long)
  constructor
  · rw [scongr (g := fun M => w * anR (ot p) (ot q) (ot r) (ot s) M * Gv4 p q r s M) fun M _ => by rw [anR]; ring]
    --> ⊢ ∑ i ∈ range 7, w * anR (ot p) (ot q) (ot r) (ot s) i * Gv4 p q r s i = if pM x = pM y then w * anR (ot p) (ot q) (ot r) (ot s) (Mdf (ot p) (ot r)) * Gv4 p q r s (Mdf (ot p) (ot r)) else 0
    split_ifs with h
    --> h : pM x = pM y
    --> ⊢ ∑ i ∈ range 7, w * anR (ot p) (ot q) (ot r) (ot s) i * Gv4 p q r s i = w * anR (ot p) (ot q) (ot r) (ot s) (Mdf (ot p) (ot r)) * Gv4 p q r s (Mdf (ot p) (ot r))
    · exact sum_eq_single_of_mem (Mdf (ot p) (ot r)) (mem_range.2 (Nat.mod_lt _ (by norm_num))) fun M a b => by
        --> M : ℕ;  a : M ∈ range 7;  b : M ≠ Mdf (ot p) (ot r)
        --> ⊢ w * anR (ot p) (ot q) (ot r) (ot s) M * Gv4 p q r s M = 0
        rw [(f M (mem_range.1 a)).2.resolve_left fun c => b c.1]; /-> ⊢ w * 0 * Gv4 p q r s M = 0 -/ ring
    --> h : ¬pM x = pM y  ⊢ ∑ i ∈ range 7, w * anR (ot p) (ot q) (ot r) (ot s) i * Gv4 p q r s i = 0
    · exact sum_eq_zero fun M a => by rw [(f M (mem_range.1 a)).2.resolve_left fun c => h (m.2 c.2)]; /-> M : ℕ;  a : M ∈ range 7  ⊢ w * 0 * Gv4 p q r s M = 0 -/ ring
  · refine sum_eq_zero fun M a => ?_
    --> M : ℕ;  a : M ∈ range 7  ⊢ (long)
    have := (f M (mem_range.1 a)).1; rw [anI] at this; /-> this : an4 (ot p) (ot q) (ot r) (ot s) M 0 0 0 1 + an4 (ot p) (ot q) (ot r) (ot s) M 0 0 1 0 - an4 (ot p) (ot q) (ot r) (ot s) M 1 1 0 1 - an4 (ot p) (ot q) (ot r) (ot s) M 1 1 1 0 - an4 (ot p) (ot q) (ot r) (ot s) M 0 1 0 0 - an4 (ot p) (ot q) (ot r) (ot s) M 1 0 0 0 + an4 (ot p) (ot q) (ot r) (ot s) M 0 1 1 1 + an4 (ot p) (ot q) (ot r) (ot s) M 1 0 1 1 = 0  ⊢ (long) -/ linear_combination w * Gv4 p q r s M * this
theorem UU_EF (E : Eri.Facts) (C : Cusp.Facts) (P : Pair.Facts) {A : ℕ} (h : A < 3) (x : ℕ) : UU (EE A) (FR x) = UeP A x ∧ UU (EE A) (FI x) = 0 := by
  have e (p q k l : ℕ) : UU (EE A) (ten (ph p k) (ph q l)) = onu (ot p) * onu (ot q) * ovl (ot p) k (ot q) l * UeM A (tm (ot p)) (oi p) (oi q) := by
    simp only [ph, map_smul, LinearMap.smul_apply, smul_eq_mul]
    --> ⊢ onu (ot q) * osg (ot q) l * (onu (ot p) * osg (ot p) k * (UU (EE A)) ((ten (mo 0 (oty (ot p) k) (oi p))) (mo 0 (oty (ot q) l) (oi q)))) = …
    rw [UeM_eq E C h (oty7 _ _) (oty7 _ _), tm_oty, ovl]; /-> ⊢ onu (ot q) * osg (ot q) l * (onu (ot p) * osg (ot p) k * (kd (oty (ot p) k) (oty (ot q) l) * UeM A (tm (ot p)) (oi p) (oi q))) = onu (ot p) * onu (ot q) * (osg (ot p) k * osg (ot q) l * kd (oty (ot p) k) (oty (ot q) l)) * UeM A (tm (ot p)) (oi p) (oi q) -/ ring
  obtain ⟨-, b, c, d⟩ := P.2.2.1 _ (ot7 (x / 119)) _ (ot7 (x % 119))
  --> b : ovl (ot (x / 119)) 1 (ot (x % 119)) 0 = 0;  c : ovl (ot (x / 119)) 0 (ot (x % 119)) 1 = 0
  --> d : (om (ot (x / 119)) + om (ot (x % 119))) % 16 = 0 ∨ ovl (ot (x / 119)) 0 (ot (x % 119)) 0 = ovl (ot (x / 119)) 1 (ot (x % 119)) 1
  simp only [FR, FI, map_add, map_sub, e, b, c, UeP, UeQ]; refine ⟨?_, by ring⟩
  split_ifs with k; /-> k : pM x = 0  ⊢ (long) -/ exacts [by ring, by rw [d.resolve_left k]; /-> k : ¬pM x = 0  ⊢ onu (ot (x / 119)) * onu (ot (x % 119)) * ovl (ot (x / 119)) 1 (ot (x % 119)) 1 * UeM A (tm (ot (x / 119))) (oi (x / 119)) (oi (x % 119)) - onu (ot (x / 119)) * onu (ot (x % 119)) * ovl (ot (x / 119)) 1 (ot (x % 119)) 1 * UeM A (tm (ot (x / 119))) (oi (x / 119)) (oi (x % 119)) = 0 -/ ring]
def RU (u : T2) : ℝ := WW u u + ∑ A ∈ range 3, ((2 * ctt A)⁻¹ * (ip2 (XX A) u * ip2 (XX A) u) + ccs A * ip2 u u)
theorem one_side (B : Base.Facts) (H : Point.Facts) (E : Eri.Facts) (C : Cusp.Facts) (u f : T2) (z : ℕ → ℝ) :
    2 * ip2 f u ≤ RU u + UU f f + ∑ A ∈ range 3, z A * (2 * UU (EE A) f + kap A * z A + ∑ B ∈ range 3, Uee A B * z B) := by
  have b := bazley H u (f + ∑ A ∈ range 3, z A • EE A)
  --> b : 2 * (ip2 (f + ∑ A ∈ range 3, z A • EE A)) u ≤ (WW u) u + (UU (f + ∑ A ∈ range 3, z A • EE A)) (f + ∑ A ∈ range 3, z A • EE A)
  have c (A : ℕ) (h : A < 3) := cusp_le B C h u (z A)
  --> c : ∀ A < 3, -(2 * z A * (ip2 (EE A)) u) ≤ kap A * z A ^ 2 + (2 * ctt A)⁻¹ * ((ip2 (XX A)) u * (ip2 (XX A)) u) + ccs A * (ip2 u) u
  simp (disch := norm_num) only [RU, sum_range_succ, sum_range_zero, zero_add, map_add, map_smul, LinearMap.add_apply, LinearMap.smul_apply, smul_eq_mul, Uee_eq E C, UU_comm f (EE _)] at b ⊢
  --> b : 2 * ((ip2 f) u + (z 0 * (ip2 (EE 0)) u + z 1 * (ip2 (EE 1)) u + z 2 * (ip2 (EE 2)) u)) ≤ (WW u) u + ((UU f) f + (z 0 * (UU (EE 0)) f + z 1 * (UU (EE 1)) f + z 2 * (UU (EE 2)) f) + (z 0 * ((UU (EE 0)) f + (z 0 * Uee 0 0 + z 1 * Uee 1 0 + z 2 * Uee 2 0)) + z 1 * ((UU (EE 1)) f + (z 0 * Uee 0 1 + z 1 * Uee 1 1 + z 2 * Uee 2 1)) + z 2 * ((UU (EE 2)) f + (z 0 * Uee 0 2 + z 1 * Uee 1 2 + z 2 * Uee 2 2))))
  --> ⊢ (long)
  linarith [c 0 (by norm_num), c 1 (by norm_num), c 2 (by norm_num)]
theorem pair_le (B : Base.Facts) (H : Point.Facts) (O : Orb.Facts) (E : Eri.Facts) (C : Cusp.Facts) (P : Pair.Facts) {Z : ℕ → ℕ → ℝ} {n : ℕ} (hn : n = 14161)
    (h : Baz n Z fun x y => if pM x = pM y then Ufl x y else 0) (u : T2) : quad n Z (fun x => ip2 (FR x) u) + quad n Z (fun x => ip2 (FI x) u) ≤ RU u := by
  have U {x y : ℕ} (a : x < n) (b : y < n) := UU_FR O E P (x := x) (y := y) (by omega) (by omega)
  --> U : ∀ {x y : ℕ}, x < n → y < n → ((UU (FR x)) (FR y) + (UU (FI x)) (FI y) = if pM x = pM y then Upl x y else 0) ∧ (UU (FR x)) (FI y) - (UU (FI x)) (FR y) = 0
  clear hn
  replace h : Baz n Z fun x y => UU (FR x) (FR y) + UU (FI x) (FI y) + Ucr x y := h.congr (fun _ _ _ _ => rfl) fun x a y b => by
    --> x : ℕ;  a : x < n;  y : ℕ;  b : y < n
    --> ⊢ (UU (FR x)) (FR y) + (UU (FI x)) (FI y) + Ucr x y = if pM x = pM y then Ufl x y else 0
    have z (h : pM x ≠ 0 ∨ pM y ≠ 0) : Ucr x y = 0 := by rcases h with h | h <;> simp [Ucr, wee, yee, UeP, h]
    rw [(U a b).1, Ufl]; /-> ⊢ (if pM x = pM y then Upl x y else 0) + Ucr x y = if pM x = pM y then if pM x = 0 then Upl x y + Ucr x y else Upl x y else 0 -/ split_ifs <;> first | rfl | rw [z (by omega), add_zero]
  obtain ⟨c, hc⟩ := h fun x => ip2 (FR x) u
  --> c : ℕ → ℝ
  --> hc : (quad n Z fun x => (ip2 (FR x)) u) ≤ 2 * ∑ i ∈ range n, c i * (ip2 (FR i)) u - quad n (fun x y => (UU (FR x)) (FR y) + (UU (FI x)) (FI y) + Ucr x y) c
  obtain ⟨d, hd⟩ := h fun x => ip2 (FI x) u
  --> d : ℕ → ℝ
  --> hd : (quad n Z fun x => (ip2 (FI x)) u) ≤ 2 * ∑ i ∈ range n, d i * (ip2 (FI i)) u - quad n (fun x y => (UU (FR x)) (FR y) + (UU (FI x)) (FI y) + Ucr x y) d
  let S (c : ℕ → ℝ) (F : ℕ → T2) : T2 := ∑ x ∈ range n, c x • F x
  let z (c : ℕ → ℝ) (A : ℕ) : ℝ := ∑ x ∈ range n, c x * yee A x
  have s1 (c : ℕ → ℝ) (F : ℕ → T2) : ∑ x ∈ range n, c x * ip2 (F x) u = ip2 (S c F) u := by simp [S]
  have s2 (c : ℕ → ℝ) (F : ℕ → T2) : quad n (fun x y => UU (F x) (F y)) c = UU (S c F) (S c F) := by rw [quad_nest, bil_lin]
  have s3 : UU (S c FR) (S d FI) = UU (S c FI) (S d FR) := by
    rw [bil_lin, bil_lin]; /-> ⊢ ∑ i ∈ range n, c i * ∑ j ∈ range n, d j * (UU (FR i)) (FI j) = ∑ i ∈ range n, c i * ∑ j ∈ range n, d j * (UU (FI i)) (FR j) -/ exact scongr fun x a => congrArg _ (scongr fun y b => by rw [sub_eq_zero.1 (U a b).2])
  have s4 (c : ℕ → ℝ) {A : ℕ} (h : A < 3) : UU (EE A) (S c FI) = 0 := by simp [S, UU_EF E C P h]
  have s5 (c : ℕ → ℝ) : quad n Ucr c = ∑ A ∈ range 3, z c A * (2 * UU (EE A) (S c FR) + kap A * z c A + ∑ B ∈ range 3, Uee A B * z c B) := by
    trans ∑ A ∈ range 3, z c A * ∑ x ∈ range n, c x * wee A x
    --> ⊢ quad n Ucr c = ∑ A ∈ range 3, z c A * ∑ x ∈ range n, c x * wee A x
    · simp only [z, sum_mul_sum, quad, Ucr, sum_range_succ, sum_range_zero, zero_add, ← sum_add_distrib]; /-> ⊢ ∑ x ∈ range n, ∑ x_1 ∈ range n, c x * (yee 0 x * wee 0 x_1 + yee 1 x * wee 1 x_1 + yee 2 x * wee 2 x_1) * c x_1 = ∑ x ∈ range n, ∑ x_1 ∈ range n, (c x * yee 0 x * (c x_1 * wee 0 x_1) + c x * yee 1 x * (c x_1 * wee 1 x_1) + c x * yee 2 x * (c x_1 * wee 2 x_1)) -/ exact scongr fun x _ => scongr fun y _ => by ring
    --> ⊢ ∑ A ∈ range 3, z c A * ∑ x ∈ range n, c x * wee A x = …
    · refine scongr fun A h => congrArg _ ?_
      --> A : ℕ;  h : A < 3
      --> ⊢ ∑ x ∈ range n, c x * wee A x = 2 * (UU (EE A)) (S c FR) + kap A * z c A + ∑ B ∈ range 3, Uee A B * z c B
      simp only [z, S, map_sum, map_smul, smul_eq_mul, (UU_EF E C P h _).1, wee, sum_range_succ, sum_range_zero, zero_add, mul_sum, ← sum_add_distrib]; /-> ⊢ ∑ x ∈ range n, c x * (2 * UeP A x + kap A * yee A x + (Uee A 0 * yee 0 x + Uee A 1 * yee 1 x + Uee A 2 * yee 2 x)) = ∑ x ∈ range n, (2 * (c x * UeP A x) + kap A * (c x * yee A x) + (Uee A 0 * (c x * yee 0 x) + Uee A 1 * (c x * yee 1 x) + Uee A 2 * (c x * yee 2 x))) -/ exact scongr fun x _ => by ring
  rw [qadd, qadd, s1, s2, s2, s5] at hc hd
  --> hd : (quad n Z fun x => (ip2 (FI x)) u) ≤ 2 * (ip2 (S d FI)) u - ((UU (S d FR)) (S d FR) + (UU (S d FI)) (S d FI) + ∑ A ∈ range 3, z d A * (2 * (UU (EE A)) (S d FR) + kap A * z d A + ∑ B ∈ range 3, Uee A B * z d B))
  --> hc : (quad n Z fun x => (ip2 (FR x)) u) ≤ 2 * (ip2 (S c FR)) u - ((UU (S c FR)) (S c FR) + (UU (S c FI)) (S c FI) + ∑ A ∈ range 3, z c A * (2 * (UU (EE A)) (S c FR) + kap A * z c A + ∑ B ∈ range 3, Uee A B * z c B))
  have a := one_side B H E C u (S c FR + S d FI) (z c)
  --> a : 2 * (ip2 (S c FR + S d FI)) u ≤ RU u + (UU (S c FR + S d FI)) (S c FR + S d FI) + ∑ A ∈ range 3, z c A * (2 * (UU (EE A)) (S c FR + S d FI) + kap A * z c A + ∑ B ∈ range 3, Uee A B * z c B)
  have b := one_side B H E C 0 (S d FR - S c FI) (z d)
  --> b : 2 * (ip2 (S d FR - S c FI)) 0 ≤ RU 0 + (UU (S d FR - S c FI)) (S d FR - S c FI) + ∑ A ∈ range 3, z d A * (2 * (UU (EE A)) (S d FR - S c FI) + kap A * z d A + ∑ B ∈ range 3, Uee A B * z d B)
  rw [show RU 0 = 0 by simp [RU]] at b
  --> b : 2 * (ip2 (S d FR - S c FI)) 0 ≤ 0 + … + …
  clear_value S z
  simp (disch := norm_num) only [sum_range_succ, sum_range_zero, map_add, map_sub, map_zero, LinearMap.add_apply, LinearMap.sub_apply, s4, UU_comm (S d FI) (S c FR), UU_comm (S d FR) (S c FI)] at a b hc hd
  --> hc : (quad n Z fun x => (ip2 (FR x)) u) ≤ 2 * (ip2 (S c FR)) u - (… + (0 + z c 0 * (2 * (UU (EE 0)) (S c FR) + kap 0 * z c 0 + (0 + Uee 0 0 * z c 0 + Uee 0 1 * z c 1 + Uee 0 2 * z c 2)) + z c 1 * (2 * (UU (EE 1)) (S c FR) + kap 1 * z c 1 + (0 + Uee 1 0 * z c 0 + Uee 1 1 * z c 1 + Uee 1 2 * z c 2)) + z c 2 * (2 * (UU (EE 2)) (S c FR) + kap 2 * z c 2 + (0 + Uee 2 0 * z c 0 + Uee 2 1 * z c 1 + Uee 2 2 * z c 2))))
  --> hd : (quad n Z fun x => (ip2 (FI x)) u) ≤ 2 * (ip2 (S d FI)) u - (… + (0 + z d 0 * (2 * (UU (EE 0)) (S d FR) + kap 0 * z d 0 + (0 + Uee 0 0 * z d 0 + Uee 0 1 * z d 1 + Uee 0 2 * z d 2)) + z d 1 * (2 * (UU (EE 1)) (S d FR) + kap 1 * z d 1 + (0 + Uee 1 0 * z d 0 + Uee 1 1 * z d 1 + Uee 1 2 * z d 2)) + z d 2 * (2 * (UU (EE 2)) (S d FR) + kap 2 * z d 2 + (0 + Uee 2 0 * z d 0 + Uee 2 1 * z d 1 + Uee 2 2 * z d 2))))
  linarith
end BN
end
end

-- Module Sos
section
noncomputable section
namespace BN
open Real Finset QM Numerics
theorem GR_eq (i j : ℕ) : GR i j = GR0 i j := by
  have (i j : ℕ) : GR1 i j = GR0 i j := by
    unfold GR1; split_ifs with h
    --> h : ygr ((ygo i + j) / 8) = i  ⊢ GRT (ygo i + j) = GR0 i j
    · simp only [GRT, h, Nat.add_sub_cancel_left]
    --> h : ¬ygr ((ygo i + j) / 8) = i  ⊢ GR0 i j = GR0 i j
    · rfl
  simp only [GR, this, GR0, min_comm (yrk j), mul_comm (yv (yo j + _)), ite_self]
theorem GL_pos {ι : Type} {s : Finset ι} {K : ι → ι → ℝ} (c : ι → ℕ) (h : Pos s K) : 0 ≤ ∑ i ∈ s, ∑ j ∈ s, GLy (c i) (c j) * K i j := by
  have : Pos s fun i j => GLy (c i) (c j) * K i j := by
    unfold GLy
    --> ⊢ Pos s fun i j => (∑ l ∈ range (min (ynl (c i)) (ynl (c j))), if ycl (c i) l = ycl (c j) l then ysg (c i) l * ysg (c j) l * GR (yrow (c i) l) (yrow (c j) l) else 0) * K i j
    refine Pos.summin (fun i => ynl (c i)) fun l => Pos.cls (fun i => ycl (c i) l) ?_
    --> l : ℕ  ⊢ Pos s fun i j => ysg (c i) l * ysg (c j) l * GR (yrow (c i) l) (yrow (c j) l) * K i j
    refine ((Pos.summin (fun i => yrk (yrow (c i) l)) fun k => h.scale fun i => yv (yo (yrow (c i) l) + k)).scale fun i => ysg (c i) l).congr fun i _ j _ => ?_
    --> i : ι;  x✝¹ : i ∈ s;  j : ι;  x✝ : j ∈ s
    --> ⊢ … = ysg (c i) l * ysg (c j) l * ((∑ k ∈ range (min (yrk (yrow (c i) l)) (yrk (yrow (c j) l))), yv (yo (yrow (c i) l) + k) * yv (yo (yrow (c j) l) + k)) * K i j)
    rw [GR_eq, GR0]; /-> ⊢ (ysg (c i) l * ysg (c j) l * ∑ k ∈ …, …) * K i j = ysg (c i) l * ysg (c j) l * ((∑ k ∈ range (min (yrk (yrow (c i) l)) (yrk (yrow (c j) l))), yv (yo (yrow (c i) l) + k) * yv (yo (yrow (c j) l) + k)) * K i j) -/ ring
  simpa using this fun _ => 1
section
set_option maxHeartbeats 2000000
variable {E : Type} [AddCommGroup E] [Module ℝ E]
def sQs : Finset ((ℕ × ℕ)) := (range 119 ×ˢ range 119)
def cQs : (ℕ × ℕ) → ℕ
  | (a, b) => ycode2 0 a b
def xQs0 (R : Rep E (· < 119) kd) : (ℕ × ℕ) → E
  | (a, b) => R.c 0 a (R.c 1 b (R.v)) + -R.c 1 a (R.c 0 b (R.v))
def KQs (D : RD) : (ℕ × ℕ) → (ℕ × ℕ) → ℝ
  | (a, b), (d, e) => (1) * (D.G d e a b) + (1) * (D.G d e b a) + (-1) * (kd b e * (D.g d a)) + (-1) * (kd a d * (D.g e b)) + (2) * (kd a d * (kd b e * (D.z))) + (-1) * (kd a e * (D.g d b)) + (-1) * (kd b d * (D.g e a)) + (2) * (kd a e * (kd b d * (D.z)))
def TQs (D : RD) : ℝ := ∑ i ∈ sQs, ∑ j ∈ sQs, GLy (cQs i) (cQs j) * KQs D i j
theorem linQs : Lin TQs := by
  refine .sum _ fun i hi => .sum _ fun j hj => .mul _ ?_
  --> i : ℕ × ℕ;  hi : i ∈ sQs;  j : ℕ × ℕ;  hj : j ∈ sQs  ⊢ Lin fun D => KQs D i j
  rcases i with (⟨a, b⟩) <;> rcases j with (⟨d, e⟩) <;> simp only [sQs, inl_mem_disjSum, inr_mem_disjSum, mem_product, mem_range] at hi hj <;> simp only [KQs] <;>
    repeat' first | with_reducible apply Lin.add | with_reducible apply Lin.mul | with_reducible apply Lin.G | with_reducible apply Lin.g | with_reducible apply Lin.z | with_reducible apply Lin.zero | omega
theorem posQs (R : Rep E (· < 119) kd) : 0 ≤ TQs R.rd := by
  refine GL_pos _ ((R.P sQs (1) (by norm_num) (xQs0 R)).congr fun i hi j hj => ?_)
  --> i : ℕ × ℕ;  hi : i ∈ sQs;  j : ℕ × ℕ;  hj : j ∈ sQs  ⊢ KQs R.rd i j = 1 * (R.B (xQs0 R i)) (xQs0 R j)
  rcases i with (⟨a, b⟩) <;> rcases j with (⟨d, e⟩) <;> simp only [sQs, inl_mem_disjSum, inr_mem_disjSum, mem_product, mem_range] at hi hj
  --> a b d e : ℕ;  hi : a < 119 ∧ b < 119;  hj : d < 119 ∧ e < 119
  --> ⊢ KQs R.rd (a, b) (d, e) = 1 * (R.B (xQs0 R (a, b))) (xQs0 R (d, e))
  · have ha : a < 119 := (by omega); have hb : b < 119 := (by omega); have hd : d < 119 := (by omega); have he : e < 119 := (by omega); simp only [KQs, xQs0, R.ac a b ha hb, R.ac b a hb ha, R.aa b a, show kd b a = kd a b from kd_comm _ _, R.ac a d ha hd, R.ac d a hd ha, R.aa d a, show kd d a = kd a d from kd_comm _ _, R.ac a e ha he, R.ac e a he ha, R.aa e a, show kd e a = kd a e from kd_comm _ _, R.ac b d hb hd, R.ac d b hd hb, R.aa d b, show kd d b = kd b d from kd_comm _ _, R.ac b e hb he, R.ac e b he hb, R.aa e b, show kd e b = kd b e from kd_comm _ _, R.ac d e hd he, R.ac e d he hd, R.aa e d, show kd e d = kd d e from kd_comm _ _, R.adj, R.adj', R.one, Rep.rd, Rep.g, Rep.G, sum_two, map_add, map_sub, map_neg, map_smul, map_zero, LinearMap.add_apply, LinearMap.sub_apply, LinearMap.neg_apply, LinearMap.smul_apply, LinearMap.zero_apply, smul_eq_mul, if_true, if_false, zero_ne_one, one_ne_zero, zero_smul, zero_sub] <;> ring
theorem coQs0 : TQs (d0 ) = SQs0  := by
  simp only [TQs, sQs, sum_disjSum, sum_product, sum_singleton]
  --> ⊢ ∑ x ∈ range 119, ∑ y ∈ range 119, ∑ x_1 ∈ range 119, ∑ y_1 ∈ range 119, GLy (cQs (x, y)) (cQs (x_1, y_1)) * KQs d0 (x, y) (x_1, y_1) = SQs0
  simp only [KQs, cQs, d0, SQs0, mul_zero, add_zero, zero_add, sum_const_zero, mul_add, sum_add_distrib] <;>
  (try simp only [kd_eq, mul_ite, ite_mul, mul_one, one_mul, mul_zero, zero_mul, ite_self]) <;> (try simp only [sum_ite_irrel, sum_const_zero, sum_ite_eq, sum_ite_eq', mem_range, sum_guard, min_self, show min 9 119 = 9 from rfl, show min 119 9 = 9 from rfl, if_true, ← sum_mul]) <;> ring
theorem coQs2 {p : ℕ} (hp : p < 119) {q : ℕ} (hq : q < 119) : TQs (d1 p q) = SQs2 p q := by
  simp only [TQs, sQs, sum_disjSum, sum_product, sum_singleton]
  --> ⊢ ∑ x ∈ range 119, ∑ y ∈ range 119, ∑ x_1 ∈ range 119, ∑ y_1 ∈ range 119, GLy (cQs (x, y)) (cQs (x_1, y_1)) * KQs (d1 p q) (x, y) (x_1, y_1) = SQs2 p q
  simp only [KQs, cQs, d1, SQs2, mul_zero, add_zero, zero_add, sum_const_zero, mul_add, sum_add_distrib] <;>
  (try simp only [kd_eq, mul_ite, ite_mul, mul_one, one_mul, mul_zero, zero_mul, ite_self]) <;> (try simp only [sum_ite_irrel, sum_const_zero, sum_ite_eq, sum_ite_eq', mem_range, sum_guard, min_self, show min 9 119 = 9 from rfl, show min 119 9 = 9 from rfl, hp, hq, if_true, ← sum_mul]) <;> ring
theorem coQs4 {p : ℕ} (hp : p < 119) {q : ℕ} (hq : q < 119) {r : ℕ} (hr : r < 119) {s : ℕ} (hs : s < 119) : TQs (d2 p q r s) = SQs4 p q r s := by
  simp only [TQs, sQs, sum_disjSum, sum_product, sum_singleton]
  --> ⊢ ∑ x ∈ range 119, ∑ y ∈ range 119, ∑ x_1 ∈ range 119, ∑ y_1 ∈ range 119, GLy (cQs (x, y)) (cQs (x_1, y_1)) * KQs (d2 p q r s) (x, y) (x_1, y_1) = SQs4 p q r s
  simp only [KQs, cQs, d2, SQs4, mul_zero, add_zero, zero_add, sum_const_zero, mul_add, sum_add_distrib] <;>
  (try simp only [kd_eq, mul_ite, ite_mul, mul_one, one_mul, mul_zero, zero_mul, ite_self]) <;> (try simp only [sum_ite_irrel, sum_const_zero, sum_ite_eq, sum_ite_eq', mem_range, sum_guard, min_self, show min 9 119 = 9 from rfl, show min 119 9 = 9 from rfl, hp, hq, hr, hs, if_true, ← sum_mul]) <;> ring
def sQt : Finset ((ℕ × ℕ)) := (range 119 ×ˢ range 119)
def cQt : (ℕ × ℕ) → ℕ
  | (a, b) => ycode2 1 a b
def xQt0 (R : Rep E (· < 119) kd) : (ℕ × ℕ) → E
  | (a, b) => R.c 0 a (R.c 0 b (R.v))
def xQt1 (R : Rep E (· < 119) kd) : (ℕ × ℕ) → E
  | (a, b) => R.c 1 a (R.c 1 b (R.v))
def xQt2 (R : Rep E (· < 119) kd) : (ℕ × ℕ) → E
  | (a, b) => R.c 0 a (R.c 1 b (R.v)) + R.c 1 a (R.c 0 b (R.v))
def KQt (D : RD) : (ℕ × ℕ) → (ℕ × ℕ) → ℝ
  | (a, b), (d, e) => (1) * (D.G d e a b) + (-1) * (D.G d e b a) + (-3) * (kd b e * (D.g d a)) + (3) * (kd a e * (D.g d b)) + (3) * (kd b d * (D.g e a)) + (-6) * (kd a e * (kd b d * (D.z))) + (-3) * (kd a d * (D.g e b)) + (6) * (kd a d * (kd b e * (D.z)))
def TQt (D : RD) : ℝ := ∑ i ∈ sQt, ∑ j ∈ sQt, GLy (cQt i) (cQt j) * KQt D i j
theorem linQt : Lin TQt := by
  refine .sum _ fun i hi => .sum _ fun j hj => .mul _ ?_
  --> i : ℕ × ℕ;  hi : i ∈ sQt;  j : ℕ × ℕ;  hj : j ∈ sQt  ⊢ Lin fun D => KQt D i j
  rcases i with (⟨a, b⟩) <;> rcases j with (⟨d, e⟩) <;> simp only [sQt, inl_mem_disjSum, inr_mem_disjSum, mem_product, mem_range] at hi hj <;> simp only [KQt] <;>
    repeat' first | with_reducible apply Lin.add | with_reducible apply Lin.mul | with_reducible apply Lin.G | with_reducible apply Lin.g | with_reducible apply Lin.z | with_reducible apply Lin.zero | omega
theorem posQt (R : Rep E (· < 119) kd) : 0 ≤ TQt R.rd := by
  refine GL_pos _ ((((R.P sQt (2) (by norm_num) (xQt0 R)).add (R.P sQt (2) (by norm_num) (xQt1 R))).add (R.P sQt (1) (by norm_num) (xQt2 R))).congr fun i hi j hj => ?_)
  --> i : ℕ × ℕ;  hi : i ∈ sQt;  j : ℕ × ℕ;  hj : j ∈ sQt
  --> ⊢ KQt R.rd i j = 2 * (R.B (xQt0 R i)) (xQt0 R j) + 2 * (R.B (xQt1 R i)) (xQt1 R j) + 1 * (R.B (xQt2 R i)) (xQt2 R j)
  rcases i with (⟨a, b⟩) <;> rcases j with (⟨d, e⟩) <;> simp only [sQt, inl_mem_disjSum, inr_mem_disjSum, mem_product, mem_range] at hi hj
  --> a b d e : ℕ;  hi : a < 119 ∧ b < 119;  hj : d < 119 ∧ e < 119
  --> ⊢ KQt R.rd (a, b) (d, e) = 2 * (R.B (xQt0 R (a, b))) (xQt0 R (d, e)) + 2 * (R.B (xQt1 R (a, b))) (xQt1 R (d, e)) + 1 * (R.B (xQt2 R (a, b))) (xQt2 R (d, e))
  · have ha : a < 119 := (by omega); have hb : b < 119 := (by omega); have hd : d < 119 := (by omega); have he : e < 119 := (by omega); simp only [KQt, xQt0, xQt1, xQt2, R.ac a b ha hb, R.ac b a hb ha, R.aa b a, show kd b a = kd a b from kd_comm _ _, R.ac a d ha hd, R.ac d a hd ha, R.aa d a, show kd d a = kd a d from kd_comm _ _, R.ac a e ha he, R.ac e a he ha, R.aa e a, show kd e a = kd a e from kd_comm _ _, R.ac b d hb hd, R.ac d b hd hb, R.aa d b, show kd d b = kd b d from kd_comm _ _, R.ac b e hb he, R.ac e b he hb, R.aa e b, show kd e b = kd b e from kd_comm _ _, R.ac d e hd he, R.ac e d he hd, R.aa e d, show kd e d = kd d e from kd_comm _ _, R.adj, R.adj', R.one, Rep.rd, Rep.g, Rep.G, sum_two, map_add, map_sub, map_neg, map_smul, map_zero, LinearMap.add_apply, LinearMap.sub_apply, LinearMap.neg_apply, LinearMap.smul_apply, LinearMap.zero_apply, smul_eq_mul, if_true, if_false, zero_ne_one, one_ne_zero, zero_smul, zero_sub] <;> ring
theorem coQt0 : TQt (d0 ) = SQt0  := by
  simp only [TQt, sQt, sum_disjSum, sum_product, sum_singleton]
  --> ⊢ ∑ x ∈ range 119, ∑ y ∈ range 119, ∑ x_1 ∈ range 119, ∑ y_1 ∈ range 119, GLy (cQt (x, y)) (cQt (x_1, y_1)) * KQt d0 (x, y) (x_1, y_1) = SQt0
  simp only [KQt, cQt, d0, SQt0, mul_zero, add_zero, zero_add, sum_const_zero, mul_add, sum_add_distrib] <;>
  (try simp only [kd_eq, mul_ite, ite_mul, mul_one, one_mul, mul_zero, zero_mul, ite_self]) <;> (try simp only [sum_ite_irrel, sum_const_zero, sum_ite_eq, sum_ite_eq', mem_range, sum_guard, min_self, show min 9 119 = 9 from rfl, show min 119 9 = 9 from rfl, if_true, ← sum_mul]) <;> ring
theorem coQt2 {p : ℕ} (hp : p < 119) {q : ℕ} (hq : q < 119) : TQt (d1 p q) = SQt2 p q := …  -- left out, as it's much like another proof
theorem coQt4 {p : ℕ} (hp : p < 119) {q : ℕ} (hq : q < 119) {r : ℕ} (hr : r < 119) {s : ℕ} (hs : s < 119) : TQt (d2 p q r s) = SQt4 p q r s := …  -- left out, as it's much like another proof
def sGs : Finset ((ℕ × ℕ) ⊕ (Unit)) := (Finset.disjSum (range 119 ×ˢ range 119) ({()}))
def cGs : (ℕ × ℕ) ⊕ (Unit) → ℕ
  | (.inl (a, b)) => ycode2 2 a b
  | (.inr ()) => ycode0 8 
def xGs0 (R : Rep E (· < 119) kd) : (ℕ × ℕ) ⊕ (Unit) → E
  | (.inl (a, b)) => R.c 0 a (R.a 0 b (R.v)) + R.c 1 a (R.a 1 b (R.v))
  | (.inr ()) => R.v
def KGs (D : RD) : (ℕ × ℕ) ⊕ (Unit) → (ℕ × ℕ) ⊕ (Unit) → ℝ
  | (.inl (a, b)), (.inl (d, e)) => (1) * (D.G b d a e) + (1) * (kd a d * (D.g b e))
  | (.inl (a, b)), (.inr ()) => (1) * (D.g b a)
  | (.inr ()), (.inl (d, e)) => (1) * (D.g d e)
  | (.inr ()), (.inr ()) => (1) * (D.z)
def TGs (D : RD) : ℝ := ∑ i ∈ sGs, ∑ j ∈ sGs, GLy (cGs i) (cGs j) * KGs D i j
theorem linGs : Lin TGs := by
  refine .sum _ fun i hi => .sum _ fun j hj => .mul _ ?_
  --> i : ℕ × ℕ ⊕ Unit;  hi : i ∈ sGs;  j : ℕ × ℕ ⊕ Unit;  hj : j ∈ sGs  ⊢ Lin fun D => KGs D i j
  rcases i with (⟨a, b⟩ | ⟨⟩) <;> rcases j with (⟨d, e⟩ | ⟨⟩) <;> simp only [sGs, inl_mem_disjSum, inr_mem_disjSum, mem_product, mem_range] at hi hj <;> simp only [KGs] <;>
    repeat' first | with_reducible apply Lin.add | with_reducible apply Lin.mul | with_reducible apply Lin.G | with_reducible apply Lin.g | with_reducible apply Lin.z | with_reducible apply Lin.zero | omega
theorem posGs (R : Rep E (· < 119) kd) : 0 ≤ TGs R.rd := by
  refine GL_pos _ ((R.P sGs (1) (by norm_num) (xGs0 R)).congr fun i hi j hj => ?_)
  --> i : ℕ × ℕ ⊕ Unit;  hi : i ∈ sGs;  j : ℕ × ℕ ⊕ Unit;  hj : j ∈ sGs
  --> ⊢ KGs R.rd i j = 1 * (R.B (xGs0 R i)) (xGs0 R j)
  rcases i with (⟨a, b⟩ | ⟨⟩) <;> rcases j with (⟨d, e⟩ | ⟨⟩) <;> simp only [sGs, inl_mem_disjSum, inr_mem_disjSum, mem_product, mem_range] at hi hj
  --> a b d e : ℕ;  hi : a < 119 ∧ b < 119;  hj : d < 119 ∧ e < 119
  --> ⊢ KGs R.rd (Sum.inl (a, b)) (Sum.inl (d, e)) = 1 * (R.B (xGs0 R (Sum.inl (a, b)))) (xGs0 R (Sum.inl (d, e)))
  · have ha : a < 119 := (by omega); have hb : b < 119 := (by omega); have hd : d < 119 := (by omega); have he : e < 119 := (by omega); simp only [KGs, xGs0, R.ac a b ha hb, R.ac b a hb ha, R.aa b a, show kd b a = kd a b from kd_comm _ _, R.ac a d ha hd, R.ac d a hd ha, R.aa d a, show kd d a = kd a d from kd_comm _ _, R.ac a e ha he, R.ac e a he ha, R.aa e a, show kd e a = kd a e from kd_comm _ _, R.ac b d hb hd, R.ac d b hd hb, R.aa d b, show kd d b = kd b d from kd_comm _ _, R.ac b e hb he, R.ac e b he hb, R.aa e b, show kd e b = kd b e from kd_comm _ _, R.ac d e hd he, R.ac e d he hd, R.aa e d, show kd e d = kd d e from kd_comm _ _, R.adj, R.adj', R.one, Rep.rd, Rep.g, Rep.G, sum_two, map_add, map_sub, map_neg, map_smul, map_zero, LinearMap.add_apply, LinearMap.sub_apply, LinearMap.neg_apply, LinearMap.smul_apply, LinearMap.zero_apply, smul_eq_mul, if_true, if_false, zero_ne_one, one_ne_zero, zero_smul, zero_sub] <;> ring
  --> a b : ℕ;  val✝ : Unit;  hi : a < 119 ∧ b < 119;  hj : val✝ ∈ {()}
  --> ⊢ KGs R.rd (Sum.inl (a, b)) (Sum.inr val✝) = 1 * (R.B (xGs0 R (Sum.inl (a, b)))) (xGs0 R (Sum.inr val✝))
  · have ha : a < 119 := (by omega); have hb : b < 119 := (by omega); simp only [KGs, xGs0, R.ac a b ha hb, R.ac b a hb ha, R.aa b a, show kd b a = kd a b from kd_comm _ _, R.adj, R.adj', R.one, Rep.rd, Rep.g, Rep.G, sum_two, map_add, map_sub, map_neg, map_smul, map_zero, LinearMap.add_apply, LinearMap.sub_apply, LinearMap.neg_apply, LinearMap.smul_apply, LinearMap.zero_apply, smul_eq_mul, if_true, if_false, zero_ne_one, one_ne_zero, zero_smul, zero_sub] <;> ring
  --> val✝ : Unit;  d e : ℕ;  hi : val✝ ∈ {()};  hj : d < 119 ∧ e < 119
  --> ⊢ KGs R.rd (Sum.inr val✝) (Sum.inl (d, e)) = 1 * (R.B (xGs0 R (Sum.inr val✝))) (xGs0 R (Sum.inl (d, e)))
  · have hd : d < 119 := (by omega); have he : e < 119 := (by omega); simp only [KGs, xGs0, R.ac d e hd he, R.ac e d he hd, R.aa e d, show kd e d = kd d e from kd_comm _ _, R.adj, R.adj', R.one, Rep.rd, Rep.g, Rep.G, sum_two, map_add, map_sub, map_neg, map_smul, map_zero, LinearMap.add_apply, LinearMap.sub_apply, LinearMap.neg_apply, LinearMap.smul_apply, LinearMap.zero_apply, smul_eq_mul, if_true, if_false, zero_ne_one, one_ne_zero, zero_smul, zero_sub] <;> ring
  --> val✝¹ val✝ : Unit;  hi : val✝¹ ∈ {()};  hj : val✝ ∈ {()}
  --> ⊢ KGs R.rd (Sum.inr val✝¹) (Sum.inr val✝) = 1 * (R.B (xGs0 R (Sum.inr val✝¹))) (xGs0 R (Sum.inr val✝))
  · simp only [KGs, xGs0, R.adj, R.adj', R.one, Rep.rd, Rep.g, Rep.G, sum_two, map_add, map_sub, map_neg, map_smul, map_zero, LinearMap.add_apply, LinearMap.sub_apply, LinearMap.neg_apply, LinearMap.smul_apply, LinearMap.zero_apply, smul_eq_mul, if_true, if_false, zero_ne_one, one_ne_zero, zero_smul, zero_sub] <;> ring
theorem coGs0 : TGs (d0 ) = SGs0  := by
  simp only [TGs, sGs, sum_disjSum, sum_product, sum_singleton]
  simp only [KGs, cGs, d0, SGs0, mul_zero, add_zero, zero_add, sum_const_zero, mul_add, sum_add_distrib] <;>
  (try simp only [kd_eq, mul_ite, ite_mul, mul_one, one_mul, mul_zero, zero_mul, ite_self]) <;> (try simp only [sum_ite_irrel, sum_const_zero, sum_ite_eq, sum_ite_eq', mem_range, sum_guard, min_self, show min 9 119 = 9 from rfl, show min 119 9 = 9 from rfl, if_true, ← sum_mul]) <;> ring
theorem coGs2 {p : ℕ} (hp : p < 119) {q : ℕ} (hq : q < 119) : TGs (d1 p q) = SGs2 p q := by
  simp only [TGs, sGs, sum_disjSum, sum_product, sum_singleton]
  simp only [KGs, cGs, d1, SGs2, mul_zero, add_zero, zero_add, sum_const_zero, mul_add, sum_add_distrib] <;>
  (try simp only [kd_eq, mul_ite, ite_mul, mul_one, one_mul, mul_zero, zero_mul, ite_self]) <;> (try simp only [sum_ite_irrel, sum_const_zero, sum_ite_eq, sum_ite_eq', mem_range, sum_guard, min_self, show min 9 119 = 9 from rfl, show min 119 9 = 9 from rfl, hp, hq, if_true, ← sum_mul]) <;> ring
theorem coGs4 {p : ℕ} (hp : p < 119) {q : ℕ} (hq : q < 119) {r : ℕ} (hr : r < 119) {s : ℕ} (hs : s < 119) : TGs (d2 p q r s) = SGs4 p q r s := …  -- left out, as it's much like another proof
def sGt : Finset ((ℕ × ℕ)) := (range 119 ×ˢ range 119)
def cGt : (ℕ × ℕ) → ℕ
  | (a, b) => ycode2 3 a b
def xGt0 (R : Rep E (· < 119) kd) : (ℕ × ℕ) → E
  | (a, b) => R.c 0 a (R.a 1 b (R.v))
def xGt1 (R : Rep E (· < 119) kd) : (ℕ × ℕ) → E
  | (a, b) => R.c 1 a (R.a 0 b (R.v))
def xGt2 (R : Rep E (· < 119) kd) : (ℕ × ℕ) → E
  | (a, b) => R.c 0 a (R.a 0 b (R.v)) + -R.c 1 a (R.a 1 b (R.v))
def KGt (D : RD) : (ℕ × ℕ) → (ℕ × ℕ) → ℝ
  | (a, b), (d, e) => (-2) * (D.G b d e a) + (-1) * (D.G b d a e) + (3) * (kd a d * (D.g b e))
def TGt (D : RD) : ℝ := ∑ i ∈ sGt, ∑ j ∈ sGt, GLy (cGt i) (cGt j) * KGt D i j
theorem linGt : Lin TGt := by
  refine .sum _ fun i hi => .sum _ fun j hj => .mul _ ?_
  --> i : ℕ × ℕ;  hi : i ∈ sGt;  j : ℕ × ℕ;  hj : j ∈ sGt  ⊢ Lin fun D => KGt D i j
  rcases i with (⟨a, b⟩) <;> rcases j with (⟨d, e⟩) <;> simp only [sGt, inl_mem_disjSum, inr_mem_disjSum, mem_product, mem_range] at hi hj <;> simp only [KGt] <;>
    repeat' first | with_reducible apply Lin.add | with_reducible apply Lin.mul | with_reducible apply Lin.G | with_reducible apply Lin.g | with_reducible apply Lin.z | with_reducible apply Lin.zero | omega
theorem posGt (R : Rep E (· < 119) kd) : 0 ≤ TGt R.rd := by
  refine GL_pos _ ((((R.P sGt (2) (by norm_num) (xGt0 R)).add (R.P sGt (2) (by norm_num) (xGt1 R))).add (R.P sGt (1) (by norm_num) (xGt2 R))).congr fun i hi j hj => ?_)
  --> i : ℕ × ℕ;  hi : i ∈ sGt;  j : ℕ × ℕ;  hj : j ∈ sGt
  --> ⊢ KGt R.rd i j = 2 * (R.B (xGt0 R i)) (xGt0 R j) + 2 * (R.B (xGt1 R i)) (xGt1 R j) + 1 * (R.B (xGt2 R i)) (xGt2 R j)
  rcases i with (⟨a, b⟩) <;> rcases j with (⟨d, e⟩) <;> simp only [sGt, inl_mem_disjSum, inr_mem_disjSum, mem_product, mem_range] at hi hj
  --> a b d e : ℕ;  hi : a < 119 ∧ b < 119;  hj : d < 119 ∧ e < 119
  --> ⊢ KGt R.rd (a, b) (d, e) = 2 * (R.B (xGt0 R (a, b))) (xGt0 R (d, e)) + 2 * (R.B (xGt1 R (a, b))) (xGt1 R (d, e)) + 1 * (R.B (xGt2 R (a, b))) (xGt2 R (d, e))
  · have ha : a < 119 := (by omega); have hb : b < 119 := (by omega); have hd : d < 119 := (by omega); have he : e < 119 := (by omega); simp only [KGt, xGt0, xGt1, xGt2, R.ac a b ha hb, R.ac b a hb ha, R.aa b a, show kd b a = kd a b from kd_comm _ _, R.ac a d ha hd, R.ac d a hd ha, R.aa d a, show kd d a = kd a d from kd_comm _ _, R.ac a e ha he, R.ac e a he ha, R.aa e a, show kd e a = kd a e from kd_comm _ _, R.ac b d hb hd, R.ac d b hd hb, R.aa d b, show kd d b = kd b d from kd_comm _ _, R.ac b e hb he, R.ac e b he hb, R.aa e b, show kd e b = kd b e from kd_comm _ _, R.ac d e hd he, R.ac e d he hd, R.aa e d, show kd e d = kd d e from kd_comm _ _, R.adj, R.adj', R.one, Rep.rd, Rep.g, Rep.G, sum_two, map_add, map_sub, map_neg, map_smul, map_zero, LinearMap.add_apply, LinearMap.sub_apply, LinearMap.neg_apply, LinearMap.smul_apply, LinearMap.zero_apply, smul_eq_mul, if_true, if_false, zero_ne_one, one_ne_zero, zero_smul, zero_sub] <;> ring
theorem coGt0 : TGt (d0 ) = SGt0  := by
  simp only [TGt, sGt, sum_disjSum, sum_product, sum_singleton]
  --> ⊢ ∑ x ∈ range 119, ∑ y ∈ range 119, ∑ x_1 ∈ range 119, ∑ y_1 ∈ range 119, GLy (cGt (x, y)) (cGt (x_1, y_1)) * KGt d0 (x, y) (x_1, y_1) = SGt0
  simp only [KGt, cGt, d0, SGt0, mul_zero, add_zero, zero_add, sum_const_zero, mul_add, sum_add_distrib] <;>
  (try simp only [kd_eq, mul_ite, ite_mul, mul_one, one_mul, mul_zero, zero_mul, ite_self]) <;> (try simp only [sum_ite_irrel, sum_const_zero, sum_ite_eq, sum_ite_eq', mem_range, sum_guard, min_self, show min 9 119 = 9 from rfl, show min 119 9 = 9 from rfl, if_true, ← sum_mul]) <;> ring
theorem coGt2 {p : ℕ} (hp : p < 119) {q : ℕ} (hq : q < 119) : TGt (d1 p q) = SGt2 p q := …  -- left out, as it's much like another proof
theorem coGt4 {p : ℕ} (hp : p < 119) {q : ℕ} (hq : q < 119) {r : ℕ} (hr : r < 119) {s : ℕ} (hs : s < 119) : TGt (d2 p q r s) = SGt4 p q r s := …  -- left out, as it's much like another proof
def sTd : Finset ((ℕ × ℕ × ℕ) ⊕ (ℕ) ⊕ (ℕ)) := (Finset.disjSum (range 119 ×ˢ range 9 ×ˢ range 9) (Finset.disjSum (range 119) (range 119)))
def cTd : (ℕ × ℕ × ℕ) ⊕ (ℕ) ⊕ (ℕ) → ℕ
  | (.inl (a, b, c)) => ycode3 4 a b c
  | (.inr (.inl (a))) => ycode1 6 a
  | (.inr (.inr (a))) => ycode1 7 a
def xTd0 (R : Rep E (· < 119) kd) : (ℕ × ℕ × ℕ) ⊕ (ℕ) ⊕ (ℕ) → E
  | (.inl (a, b, c)) => R.c 0 a (R.a 0 b (R.a 0 c (R.v))) + R.c 1 a (R.a 1 b (R.a 0 c (R.v)))
  | (.inr (.inl (a))) => R.a 0 a (R.v)
  | (.inr (.inr (a))) => 0
def xTd1 (R : Rep E (· < 119) kd) : (ℕ × ℕ × ℕ) ⊕ (ℕ) ⊕ (ℕ) → E
  | (.inl (a, b, c)) => R.c 0 a (R.a 0 b (R.a 1 c (R.v))) + R.c 1 a (R.a 1 b (R.a 1 c (R.v)))
  | (.inr (.inl (a))) => R.a 1 a (R.v)
  | (.inr (.inr (a))) => 0
def xTd2 (R : Rep E (· < 119) kd) : (ℕ × ℕ × ℕ) ⊕ (ℕ) ⊕ (ℕ) → E
  | (.inl (a, b, c)) => R.c 0 c (R.c 0 b (R.a 0 a (R.v))) + R.c 0 c (R.c 1 b (R.a 1 a (R.v)))
  | (.inr (.inl (a))) => 0
  | (.inr (.inr (a))) => R.c 0 a (R.v)
def xTd3 (R : Rep E (· < 119) kd) : (ℕ × ℕ × ℕ) ⊕ (ℕ) ⊕ (ℕ) → E
  | (.inl (a, b, c)) => R.c 1 c (R.c 0 b (R.a 0 a (R.v))) + R.c 1 c (R.c 1 b (R.a 1 a (R.v)))
  | (.inr (.inl (a))) => 0
  | (.inr (.inr (a))) => R.c 1 a (R.v)
def KTd (D : RD) : (ℕ × ℕ × ℕ) ⊕ (ℕ) ⊕ (ℕ) → (ℕ × ℕ × ℕ) ⊕ (ℕ) ⊕ (ℕ) → ℝ
  | (.inl (a, b, c)), (.inl (d, e, f)) => (1) * (kd a d * (D.G b c e f)) + (-1) * (kd b e * (D.G c d f a)) + (-1) * (kd b f * (D.G c d a e)) + (-1) * (kd c e * (D.G b d a f)) + (-1) * (kd b f * (kd c e * (D.g d a))) + (2) * (kd c f * (D.G b d a e)) + (2) * (kd b e * (kd c f * (D.g d a)))
  | (.inl (a, b, c)), (.inr (.inl (d))) => (1) * (D.G b c a d)
  | (.inl (a, b, c)), (.inr (.inr (d))) => (-1) * (D.G b c a d) + (-1) * (kd b d * (D.g c a)) + (2) * (kd c d * (D.g b a))
  | (.inr (.inl (a))), (.inl (d, e, f)) => (1) * (D.G a d f e)
  | (.inr (.inl (a))), (.inr (.inl (d))) => (1) * (D.g a d)
  | (.inr (.inl (a))), (.inr (.inr (d))) => 0
  | (.inr (.inr (a))), (.inl (d, e, f)) => (-1) * (D.G a d f e) + (-1) * (kd a e * (D.g d f)) + (2) * (kd a f * (D.g d e))
  | (.inr (.inr (a))), (.inr (.inl (d))) => 0
  | (.inr (.inr (a))), (.inr (.inr (d))) => (-1) * (D.g a d) + (2) * (kd a d * (D.z))
def TTd (D : RD) : ℝ := ∑ i ∈ sTd, ∑ j ∈ sTd, GLy (cTd i) (cTd j) * KTd D i j
theorem linTd : Lin TTd := by
  refine .sum _ fun i hi => .sum _ fun j hj => .mul _ ?_
  --> i : ℕ × ℕ × ℕ ⊕ ℕ ⊕ ℕ;  hi : i ∈ sTd;  j : ℕ × ℕ × ℕ ⊕ ℕ ⊕ ℕ;  hj : j ∈ sTd  ⊢ Lin fun D => KTd D i j
  rcases i with (⟨a, b, c⟩ | a | a) <;> rcases j with (⟨d, e, f⟩ | d | d) <;> simp only [sTd, inl_mem_disjSum, inr_mem_disjSum, mem_product, mem_range] at hi hj <;> simp only [KTd] <;>
    repeat' first | with_reducible apply Lin.add | with_reducible apply Lin.mul | with_reducible apply Lin.G | with_reducible apply Lin.g | with_reducible apply Lin.z | with_reducible apply Lin.zero | omega
theorem posTd (R : Rep E (· < 119) kd) : 0 ≤ TTd R.rd := by
  refine GL_pos _ (((((R.P sTd (1) (by norm_num) (xTd0 R)).add (R.P sTd (1) (by norm_num) (xTd1 R))).add (R.P' sTd (1) (by norm_num) (xTd2 R))).add (R.P' sTd (1) (by norm_num) (xTd3 R))).congr fun i hi j hj => ?_)
  --> i : ℕ × ℕ × ℕ ⊕ ℕ ⊕ ℕ;  hi : i ∈ sTd;  j : ℕ × ℕ × ℕ ⊕ ℕ ⊕ ℕ;  hj : j ∈ sTd
  --> ⊢ KTd R.rd i j = 1 * (R.B (xTd0 R i)) (xTd0 R j) + 1 * (R.B (xTd1 R i)) (xTd1 R j) + 1 * (R.B (xTd2 R j)) (xTd2 R i) + 1 * (R.B (xTd3 R j)) (xTd3 R i)
  rcases i with (⟨a, b, c⟩ | a | a) <;> rcases j with (⟨d, e, f⟩ | d | d) <;> simp only [sTd, inl_mem_disjSum, inr_mem_disjSum, mem_product, mem_range] at hi hj
  --> a b c d e f : ℕ;  hi : a < 119 ∧ b < 9 ∧ c < 9;  hj : d < 119 ∧ e < 9 ∧ f < 9
  --> ⊢ KTd R.rd (Sum.inl (a, b, c)) (Sum.inl (d, e, f)) = 1 * (R.B (xTd0 R (Sum.inl (a, b, c)))) (xTd0 R (Sum.inl (d, e, f))) + 1 * (R.B (xTd1 R (Sum.inl (a, b, c)))) (xTd1 R (Sum.inl (d, e, f))) + 1 * (R.B (xTd2 R (Sum.inl (d, e, f)))) (xTd2 R (Sum.inl (a, b, c))) + 1 * (R.B (xTd3 R (Sum.inl (d, e, f)))) (xTd3 R (Sum.inl (a, b, c)))
  · have ha : a < 119 := (by omega); have hb : b < 119 := (by omega); have hc : c < 119 := (by omega); have hd : d < 119 := (by omega); have he : e < 119 := (by omega); have hf : f < 119 := (by omega); simp only [KTd, xTd0, xTd1, xTd2, xTd3, R.ac a b ha hb, R.ac b a hb ha, R.aa b a, show kd b a = kd a b from kd_comm _ _, R.ac a c ha hc, R.ac c a hc ha, R.aa c a, show kd c a = kd a c from kd_comm _ _, R.ac a d ha hd, R.ac d a hd ha, R.aa d a, show kd d a = kd a d from kd_comm _ _, R.ac a e ha he, R.ac e a he ha, R.aa e a, show kd e a = kd a e from kd_comm _ _, R.ac a f ha hf, R.ac f a hf ha, R.aa f a, show kd f a = kd a f from kd_comm _ _, R.ac b c hb hc, R.ac c b hc hb, R.aa c b, show kd c b = kd b c from kd_comm _ _, R.ac b d hb hd, R.ac d b hd hb, R.aa d b, show kd d b = kd b d from kd_comm _ _, R.ac b e hb he, R.ac e b he hb, R.aa e b, show kd e b = kd b e from kd_comm _ _, R.ac b f hb hf, R.ac f b hf hb, R.aa f b, show kd f b = kd b f from kd_comm _ _, R.ac c d hc hd, R.ac d c hd hc, R.aa d c, show kd d c = kd c d from kd_comm _ _, R.ac c e hc he, R.ac e c he hc, R.aa e c, show kd e c = kd c e from kd_comm _ _, R.ac c f hc hf, R.ac f c hf hc, R.aa f c, show kd f c = kd c f from kd_comm _ _, R.ac d e hd he, R.ac e d he hd, R.aa e d, show kd e d = kd d e from kd_comm _ _, R.ac d f hd hf, R.ac f d hf hd, R.aa f d, show kd f d = kd d f from kd_comm _ _, R.ac e f he hf, R.ac f e hf he, R.aa f e, show kd f e = kd e f from kd_comm _ _, R.adj, R.adj', R.one, Rep.rd, Rep.g, Rep.G, sum_two, map_add, map_sub, map_neg, map_smul, map_zero, LinearMap.add_apply, LinearMap.sub_apply, LinearMap.neg_apply, LinearMap.smul_apply, LinearMap.zero_apply, smul_eq_mul, if_true, if_false, zero_ne_one, one_ne_zero, zero_smul, zero_sub] <;> ring
  --> a b c d : ℕ;  hi : a < 119 ∧ b < 9 ∧ c < 9;  hj : d < 119
  --> ⊢ KTd R.rd (Sum.inl (a, b, c)) (Sum.inr (Sum.inl d)) = 1 * (R.B (xTd0 R (Sum.inl (a, b, c)))) (xTd0 R (Sum.inr (Sum.inl d))) + 1 * (R.B (xTd1 R (Sum.inl (a, b, c)))) (xTd1 R (Sum.inr (Sum.inl d))) + 1 * (R.B (xTd2 R (Sum.inr (Sum.inl d)))) (xTd2 R (Sum.inl (a, b, c))) + 1 * (R.B (xTd3 R (Sum.inr (Sum.inl d)))) (xTd3 R (Sum.inl (a, b, c)))
  · have ha : a < 119 := (by omega); have hb : b < 119 := (by omega); have hc : c < 119 := (by omega); have hd : d < 119 := (by omega); simp only [KTd, xTd0, xTd1, xTd2, xTd3, R.ac a b ha hb, R.ac b a hb ha, R.aa b a, show kd b a = kd a b from kd_comm _ _, R.ac a c ha hc, R.ac c a hc ha, R.aa c a, show kd c a = kd a c from kd_comm _ _, R.ac a d ha hd, R.ac d a hd ha, R.aa d a, show kd d a = kd a d from kd_comm _ _, R.ac b c hb hc, R.ac c b hc hb, R.aa c b, show kd c b = kd b c from kd_comm _ _, R.ac b d hb hd, R.ac d b hd hb, R.aa d b, show kd d b = kd b d from kd_comm _ _, R.ac c d hc hd, R.ac d c hd hc, R.aa d c, show kd d c = kd c d from kd_comm _ _, R.adj, R.adj', R.one, Rep.rd, Rep.g, Rep.G, sum_two, map_add, map_sub, map_neg, map_smul, map_zero, LinearMap.add_apply, LinearMap.sub_apply, LinearMap.neg_apply, LinearMap.smul_apply, LinearMap.zero_apply, smul_eq_mul, if_true, if_false, zero_ne_one, one_ne_zero, zero_smul, zero_sub] <;> ring
  --> a b c d : ℕ;  hi : a < 119 ∧ b < 9 ∧ c < 9;  hj : d < 119
  --> ⊢ KTd R.rd (Sum.inl (a, b, c)) (Sum.inr (Sum.inr d)) = 1 * (R.B (xTd0 R (Sum.inl (a, b, c)))) (xTd0 R (Sum.inr (Sum.inr d))) + 1 * (R.B (xTd1 R (Sum.inl (a, b, c)))) (xTd1 R (Sum.inr (Sum.inr d))) + 1 * (R.B (xTd2 R (Sum.inr (Sum.inr d)))) (xTd2 R (Sum.inl (a, b, c))) + 1 * (R.B (xTd3 R (Sum.inr (Sum.inr d)))) (xTd3 R (Sum.inl (a, b, c)))
  · have ha : a < 119 := (by omega); have hb : b < 119 := (by omega); have hc : c < 119 := (by omega); have hd : d < 119 := (by omega); simp only [KTd, xTd0, xTd1, xTd2, xTd3, R.ac a b ha hb, R.ac b a hb ha, R.aa b a, show kd b a = kd a b from kd_comm _ _, R.ac a c ha hc, R.ac c a hc ha, R.aa c a, show kd c a = kd a c from kd_comm _ _, R.ac a d ha hd, R.ac d a hd ha, R.aa d a, show kd d a = kd a d from kd_comm _ _, R.ac b c hb hc, R.ac c b hc hb, R.aa c b, show kd c b = kd b c from kd_comm _ _, R.ac b d hb hd, R.ac d b hd hb, R.aa d b, show kd d b = kd b d from kd_comm _ _, R.ac c d hc hd, R.ac d c hd hc, R.aa d c, show kd d c = kd c d from kd_comm _ _, R.adj, R.adj', R.one, Rep.rd, Rep.g, Rep.G, sum_two, map_add, map_sub, map_neg, map_smul, map_zero, LinearMap.add_apply, LinearMap.sub_apply, LinearMap.neg_apply, LinearMap.smul_apply, LinearMap.zero_apply, smul_eq_mul, if_true, if_false, zero_ne_one, one_ne_zero, zero_smul, zero_sub] <;> ring
  --> a d e f : ℕ;  hi : a < 119;  hj : d < 119 ∧ e < 9 ∧ f < 9
  --> ⊢ KTd R.rd (Sum.inr (Sum.inl a)) (Sum.inl (d, e, f)) = 1 * (R.B (xTd0 R (Sum.inr (Sum.inl a)))) (xTd0 R (Sum.inl (d, e, f))) + 1 * (R.B (xTd1 R (Sum.inr (Sum.inl a)))) (xTd1 R (Sum.inl (d, e, f))) + 1 * (R.B (xTd2 R (Sum.inl (d, e, f)))) (xTd2 R (Sum.inr (Sum.inl a))) + 1 * (R.B (xTd3 R (Sum.inl (d, e, f)))) (xTd3 R (Sum.inr (Sum.inl a)))
  · have ha : a < 119 := (by omega); have hd : d < 119 := (by omega); have he : e < 119 := (by omega); have hf : f < 119 := (by omega); simp only [KTd, xTd0, xTd1, xTd2, xTd3, R.ac a d ha hd, R.ac d a hd ha, R.aa d a, show kd d a = kd a d from kd_comm _ _, R.ac a e ha he, R.ac e a he ha, R.aa e a, show kd e a = kd a e from kd_comm _ _, R.ac a f ha hf, R.ac f a hf ha, R.aa f a, show kd f a = kd a f from kd_comm _ _, R.ac d e hd he, R.ac e d he hd, R.aa e d, show kd e d = kd d e from kd_comm _ _, R.ac d f hd hf, R.ac f d hf hd, R.aa f d, show kd f d = kd d f from kd_comm _ _, R.ac e f he hf, R.ac f e hf he, R.aa f e, show kd f e = kd e f from kd_comm _ _, R.adj, R.adj', R.one, Rep.rd, Rep.g, Rep.G, sum_two, map_add, map_sub, map_neg, map_smul, map_zero, LinearMap.add_apply, LinearMap.sub_apply, LinearMap.neg_apply, LinearMap.smul_apply, LinearMap.zero_apply, smul_eq_mul, if_true, if_false, zero_ne_one, one_ne_zero, zero_smul, zero_sub] <;> ring
  --> a d : ℕ;  hi : a < 119;  hj : d < 119
  --> ⊢ KTd R.rd (Sum.inr (Sum.inl a)) (Sum.inr (Sum.inl d)) = 1 * (R.B (xTd0 R (Sum.inr (Sum.inl a)))) (xTd0 R (Sum.inr (Sum.inl d))) + 1 * (R.B (xTd1 R (Sum.inr (Sum.inl a)))) (xTd1 R (Sum.inr (Sum.inl d))) + 1 * (R.B (xTd2 R (Sum.inr (Sum.inl d)))) (xTd2 R (Sum.inr (Sum.inl a))) + 1 * (R.B (xTd3 R (Sum.inr (Sum.inl d)))) (xTd3 R (Sum.inr (Sum.inl a)))
  · have ha : a < 119 := (by omega); have hd : d < 119 := (by omega); simp only [KTd, xTd0, xTd1, xTd2, xTd3, R.ac a d ha hd, R.ac d a hd ha, R.aa d a, show kd d a = kd a d from kd_comm _ _, R.adj, R.adj', R.one, Rep.rd, Rep.g, Rep.G, sum_two, map_add, map_sub, map_neg, map_smul, map_zero, LinearMap.add_apply, LinearMap.sub_apply, LinearMap.neg_apply, LinearMap.smul_apply, LinearMap.zero_apply, smul_eq_mul, if_true, if_false, zero_ne_one, one_ne_zero, zero_smul, zero_sub] <;> ring
  --> a d : ℕ;  hi : a < 119;  hj : d < 119
  --> ⊢ KTd R.rd (Sum.inr (Sum.inl a)) (Sum.inr (Sum.inr d)) = 1 * (R.B (xTd0 R (Sum.inr (Sum.inl a)))) (xTd0 R (Sum.inr (Sum.inr d))) + 1 * (R.B (xTd1 R (Sum.inr (Sum.inl a)))) (xTd1 R (Sum.inr (Sum.inr d))) + 1 * (R.B (xTd2 R (Sum.inr (Sum.inr d)))) (xTd2 R (Sum.inr (Sum.inl a))) + 1 * (R.B (xTd3 R (Sum.inr (Sum.inr d)))) (xTd3 R (Sum.inr (Sum.inl a)))
  · have ha : a < 119 := (by omega); have hd : d < 119 := (by omega); simp only [KTd, xTd0, xTd1, xTd2, xTd3, R.ac a d ha hd, R.ac d a hd ha, R.aa d a, show kd d a = kd a d from kd_comm _ _, R.adj, R.adj', R.one, Rep.rd, Rep.g, Rep.G, sum_two, map_add, map_sub, map_neg, map_smul, map_zero, LinearMap.add_apply, LinearMap.sub_apply, LinearMap.neg_apply, LinearMap.smul_apply, LinearMap.zero_apply, smul_eq_mul, if_true, if_false, zero_ne_one, one_ne_zero, zero_smul, zero_sub] <;> ring
  --> a d e f : ℕ;  hi : a < 119;  hj : d < 119 ∧ e < 9 ∧ f < 9
  --> ⊢ KTd R.rd (Sum.inr (Sum.inr a)) (Sum.inl (d, e, f)) = 1 * (R.B (xTd0 R (Sum.inr (Sum.inr a)))) (xTd0 R (Sum.inl (d, e, f))) + 1 * (R.B (xTd1 R (Sum.inr (Sum.inr a)))) (xTd1 R (Sum.inl (d, e, f))) + 1 * (R.B (xTd2 R (Sum.inl (d, e, f)))) (xTd2 R (Sum.inr (Sum.inr a))) + 1 * (R.B (xTd3 R (Sum.inl (d, e, f)))) (xTd3 R (Sum.inr (Sum.inr a)))
  · have ha : a < 119 := (by omega); have hd : d < 119 := (by omega); have he : e < 119 := (by omega); have hf : f < 119 := (by omega); simp only [KTd, xTd0, xTd1, xTd2, xTd3, R.ac a d ha hd, R.ac d a hd ha, R.aa d a, show kd d a = kd a d from kd_comm _ _, R.ac a e ha he, R.ac e a he ha, R.aa e a, show kd e a = kd a e from kd_comm _ _, R.ac a f ha hf, R.ac f a hf ha, R.aa f a, show kd f a = kd a f from kd_comm _ _, R.ac d e hd he, R.ac e d he hd, R.aa e d, show kd e d = kd d e from kd_comm _ _, R.ac d f hd hf, R.ac f d hf hd, R.aa f d, show kd f d = kd d f from kd_comm _ _, R.ac e f he hf, R.ac f e hf he, R.aa f e, show kd f e = kd e f from kd_comm _ _, R.adj, R.adj', R.one, Rep.rd, Rep.g, Rep.G, sum_two, map_add, map_sub, map_neg, map_smul, map_zero, LinearMap.add_apply, LinearMap.sub_apply, LinearMap.neg_apply, LinearMap.smul_apply, LinearMap.zero_apply, smul_eq_mul, if_true, if_false, zero_ne_one, one_ne_zero, zero_smul, zero_sub] <;> ring
  --> a d : ℕ;  hi : a < 119;  hj : d < 119
  --> ⊢ KTd R.rd (Sum.inr (Sum.inr a)) (Sum.inr (Sum.inl d)) = 1 * (R.B (xTd0 R (Sum.inr (Sum.inr a)))) (xTd0 R (Sum.inr (Sum.inl d))) + 1 * (R.B (xTd1 R (Sum.inr (Sum.inr a)))) (xTd1 R (Sum.inr (Sum.inl d))) + 1 * (R.B (xTd2 R (Sum.inr (Sum.inl d)))) (xTd2 R (Sum.inr (Sum.inr a))) + 1 * (R.B (xTd3 R (Sum.inr (Sum.inl d)))) (xTd3 R (Sum.inr (Sum.inr a)))
  · have ha : a < 119 := (by omega); have hd : d < 119 := (by omega); simp only [KTd, xTd0, xTd1, xTd2, xTd3, R.ac a d ha hd, R.ac d a hd ha, R.aa d a, show kd d a = kd a d from kd_comm _ _, R.adj, R.adj', R.one, Rep.rd, Rep.g, Rep.G, sum_two, map_add, map_sub, map_neg, map_smul, map_zero, LinearMap.add_apply, LinearMap.sub_apply, LinearMap.neg_apply, LinearMap.smul_apply, LinearMap.zero_apply, smul_eq_mul, if_true, if_false, zero_ne_one, one_ne_zero, zero_smul, zero_sub] <;> ring
  --> a d : ℕ;  hi : a < 119;  hj : d < 119
  --> ⊢ KTd R.rd (Sum.inr (Sum.inr a)) (Sum.inr (Sum.inr d)) = 1 * (R.B (xTd0 R (Sum.inr (Sum.inr a)))) (xTd0 R (Sum.inr (Sum.inr d))) + 1 * (R.B (xTd1 R (Sum.inr (Sum.inr a)))) (xTd1 R (Sum.inr (Sum.inr d))) + 1 * (R.B (xTd2 R (Sum.inr (Sum.inr d)))) (xTd2 R (Sum.inr (Sum.inr a))) + 1 * (R.B (xTd3 R (Sum.inr (Sum.inr d)))) (xTd3 R (Sum.inr (Sum.inr a)))
  · have ha : a < 119 := (by omega); have hd : d < 119 := (by omega); simp only [KTd, xTd0, xTd1, xTd2, xTd3, R.ac a d ha hd, R.ac d a hd ha, R.aa d a, show kd d a = kd a d from kd_comm _ _, R.adj, R.adj', R.one, Rep.rd, Rep.g, Rep.G, sum_two, map_add, map_sub, map_neg, map_smul, map_zero, LinearMap.add_apply, LinearMap.sub_apply, LinearMap.neg_apply, LinearMap.smul_apply, LinearMap.zero_apply, smul_eq_mul, if_true, if_false, zero_ne_one, one_ne_zero, zero_smul, zero_sub] <;> ring
theorem coTd0 : TTd (d0 ) = STd0  := by
  simp only [TTd, sTd, sum_disjSum, sum_product, sum_singleton]
  simp only [KTd, cTd, d0, STd0, mul_zero, add_zero, zero_add, sum_const_zero, mul_add, sum_add_distrib] <;>
  (try simp only [kd_eq, mul_ite, ite_mul, mul_one, one_mul, mul_zero, zero_mul, ite_self]) <;> (try simp only [sum_ite_irrel, sum_const_zero, sum_ite_eq, sum_ite_eq', mem_range, sum_guard, min_self, show min 9 119 = 9 from rfl, show min 119 9 = 9 from rfl, if_true, ← sum_mul]) <;> ring
theorem coTd2 {p : ℕ} (hp : p < 119) {q : ℕ} (hq : q < 119) : TTd (d1 p q) = STd2 p q := by
  simp only [TTd, sTd, sum_disjSum, sum_product, sum_singleton]
  simp only [KTd, cTd, d1, STd2, mul_zero, add_zero, zero_add, sum_const_zero, mul_add, sum_add_distrib] <;>
  (try simp only [kd_eq, mul_ite, ite_mul, mul_one, one_mul, mul_zero, zero_mul, ite_self]) <;> (try simp only [sum_ite_irrel, sum_const_zero, sum_ite_eq, sum_ite_eq', mem_range, sum_guard, min_self, show min 9 119 = 9 from rfl, show min 119 9 = 9 from rfl, hp, hq, if_true, ← sum_mul]) <;> by_cases gp : p < 9 <;> by_cases gq : q < 9 <;> (try simp only [gp, gq, if_true, if_false, and_true, and_false]) <;> ring
theorem coTd4 {p : ℕ} (hp : p < 119) {q : ℕ} (hq : q < 119) {r : ℕ} (hr : r < 119) {s : ℕ} (hs : s < 119) : TTd (d2 p q r s) = STd4 p q r s := by
  simp only [TTd, sTd, sum_disjSum, sum_product, sum_singleton]
  simp only [KTd, cTd, d2, STd4, mul_zero, add_zero, zero_add, sum_const_zero, mul_add, sum_add_distrib] <;>
  (try simp only [kd_eq, mul_ite, ite_mul, mul_one, one_mul, mul_zero, zero_mul, ite_self]) <;> (try simp only [sum_ite_irrel, sum_const_zero, sum_ite_eq, sum_ite_eq', mem_range, sum_guard, min_self, show min 9 119 = 9 from rfl, show min 119 9 = 9 from rfl, hp, hq, hr, hs, if_true, ← sum_mul]) <;> by_cases gp : p < 9 <;> by_cases gq : q < 9 <;> by_cases gr : r < 9 <;> by_cases gs : s < 9 <;> (try simp only [gp, gq, gr, gs, if_true, if_false, and_true, and_false]) <;> ring
def sTq : Finset ((ℕ × ℕ × ℕ)) := (range 119 ×ˢ range 9 ×ˢ range 9)
def cTq : (ℕ × ℕ × ℕ) → ℕ
  | (a, b, c) => ycode3 5 a b c
def xTq0 (R : Rep E (· < 119) kd) : (ℕ × ℕ × ℕ) → E
  | (a, b, c) => R.c 1 a (R.a 0 b (R.a 0 c (R.v)))
def xTq1 (R : Rep E (· < 119) kd) : (ℕ × ℕ × ℕ) → E
  | (a, b, c) => R.c 0 a (R.a 1 b (R.a 1 c (R.v)))
def xTq2 (R : Rep E (· < 119) kd) : (ℕ × ℕ × ℕ) → E
  | (a, b, c) => R.c 1 a (R.a 1 b (R.a 0 c (R.v))) + R.c 1 a (R.a 0 b (R.a 1 c (R.v))) + -R.c 0 a (R.a 0 b (R.a 0 c (R.v)))
def xTq3 (R : Rep E (· < 119) kd) : (ℕ × ℕ × ℕ) → E
  | (a, b, c) => R.c 0 a (R.a 0 b (R.a 1 c (R.v))) + R.c 0 a (R.a 1 b (R.a 0 c (R.v))) + -R.c 1 a (R.a 1 b (R.a 1 c (R.v)))
def xTq4 (R : Rep E (· < 119) kd) : (ℕ × ℕ × ℕ) → E
  | (a, b, c) => R.c 0 c (R.c 0 b (R.a 1 a (R.v)))
def xTq5 (R : Rep E (· < 119) kd) : (ℕ × ℕ × ℕ) → E
  | (a, b, c) => R.c 1 c (R.c 1 b (R.a 0 a (R.v)))
def xTq6 (R : Rep E (· < 119) kd) : (ℕ × ℕ × ℕ) → E
  | (a, b, c) => R.c 0 c (R.c 1 b (R.a 1 a (R.v))) + R.c 1 c (R.c 0 b (R.a 1 a (R.v))) + -R.c 0 c (R.c 0 b (R.a 0 a (R.v)))
def xTq7 (R : Rep E (· < 119) kd) : (ℕ × ℕ × ℕ) → E
  | (a, b, c) => R.c 1 c (R.c 0 b (R.a 0 a (R.v))) + R.c 0 c (R.c 1 b (R.a 0 a (R.v))) + -R.c 1 c (R.c 1 b (R.a 1 a (R.v)))
def KTq (D : RD) : (ℕ × ℕ × ℕ) → (ℕ × ℕ × ℕ) → ℝ
  | (a, b, c), (d, e, f) => (1) * (kd a d * (D.G b c e f)) + (-1) * (kd a d * (D.G b c f e)) + (-2) * (kd b e * (D.G c d f a)) + (-1) * (kd b e * (D.G c d a f)) + (2) * (kd b f * (D.G c d e a)) + (1) * (kd b f * (D.G c d a e)) + (2) * (kd c e * (D.G b d f a)) + (1) * (kd c e * (D.G b d a f)) + (-3) * (kd b f * (kd c e * (D.g d a))) + (-2) * (kd c f * (D.G b d e a)) + (-1) * (kd c f * (D.G b d a e)) + (3) * (kd b e * (kd c f * (D.g d a)))
def TTq (D : RD) : ℝ := ∑ i ∈ sTq, ∑ j ∈ sTq, GLy (cTq i) (cTq j) * KTq D i j
theorem linTq : Lin TTq := by
  refine .sum _ fun i hi => .sum _ fun j hj => .mul _ ?_
  --> i : ℕ × ℕ × ℕ;  hi : i ∈ sTq;  j : ℕ × ℕ × ℕ;  hj : j ∈ sTq  ⊢ Lin fun D => KTq D i j
  rcases i with (⟨a, b, c⟩) <;> rcases j with (⟨d, e, f⟩) <;> simp only [sTq, inl_mem_disjSum, inr_mem_disjSum, mem_product, mem_range] at hi hj <;> simp only [KTq] <;>
    repeat' first | with_reducible apply Lin.add | with_reducible apply Lin.mul | with_reducible apply Lin.G | with_reducible apply Lin.g | with_reducible apply Lin.z | with_reducible apply Lin.zero | omega
theorem posTq (R : Rep E (· < 119) kd) : 0 ≤ TTq R.rd := …  -- left out, as it's much like another proof
theorem coTq0 : TTq (d0 ) = STq0  := by
  simp only [TTq, sTq, sum_disjSum, sum_product, sum_singleton]
  --> ⊢ ∑ x ∈ range 119, ∑ x_1 ∈ range 9, ∑ y ∈ range 9, ∑ x_2 ∈ range 119, ∑ x_3 ∈ range 9, ∑ y_1 ∈ range 9, GLy (cTq (x, x_1, y)) (cTq (x_2, x_3, y_1)) * KTq d0 (x, x_1, y) (x_2, x_3, y_1) = STq0
  simp only [KTq, cTq, d0, STq0, mul_zero, add_zero, zero_add, sum_const_zero, mul_add, sum_add_distrib] <;>
  (try simp only [kd_eq, mul_ite, ite_mul, mul_one, one_mul, mul_zero, zero_mul, ite_self]) <;> (try simp only [sum_ite_irrel, sum_const_zero, sum_ite_eq, sum_ite_eq', mem_range, sum_guard, min_self, show min 9 119 = 9 from rfl, show min 119 9 = 9 from rfl, if_true, ← sum_mul]) <;> ring
theorem coTq2 {p : ℕ} (hp : p < 119) {q : ℕ} (hq : q < 119) : TTq (d1 p q) = STq2 p q := …  -- left out, as it's much like another proof
theorem coTq4 {p : ℕ} (hp : p < 119) {q : ℕ} (hq : q < 119) {r : ℕ} (hr : r < 119) {s : ℕ} (hs : s < 119) : TTq (d2 p q r s) = STq4 p q r s := …  -- left out, as it's much like another proof
theorem sos (R : Rep E (· < 119) kd) : 0 ≤ zS + ∑ p ∈ range 119, ∑ q ∈ range 119, hS p q * R.g p q +
    ∑ p ∈ range 119, ∑ q ∈ range 119, ∑ r ∈ range 119, ∑ s ∈ range 119, ZS p q r s * R.G p q r s := by
  refine (le_of_le_of_eq ?_ (((((linQs.add linQt).add linGs).add linGt).add linTd).add linTq R.rd)).trans_eq (congrArg₂ _ (congrArg₂ _ ?_ (scongr fun p a => scongr fun q b => ?_)) (scongr fun p a => scongr fun q b => scongr fun r c => scongr fun s d => ?_))
  --> ⊢ 0 ≤ (fun D => TQs D + TQt D + TGs D + TGt D + TTd D + TTq D) R.rd
  · linarith [posQs R, posQt R, posGs R, posGt R, posTd R, posTq R]
  --> ⊢ (fun D => TQs D + TQt D + TGs D + TGt D + TTd D + TTq D) d0 * R.rd.z = zS
  · simp only [coQs0 , coQt0 , coGs0 , coGt0 , coTd0 , coTq0 , zS, hS, ZS, Rep.rd, mul_one]
  --> p : ℕ;  a : p < 119;  q : ℕ;  b : q < 119
  --> ⊢ (fun D => TQs D + TQt D + TGs D + TGt D + TTd D + TTq D) (d1 p q) * R.rd.g p q = hS p q * R.g p q
  · simp only [coQs2 a b, coQt2 a b, coGs2 a b, coGt2 a b, coTd2 a b, coTq2 a b, zS, hS, ZS, Rep.rd, mul_one]
  --> p : ℕ;  a : p < 119;  q : ℕ;  b : q < 119;  r : ℕ;  c : r < 119;  s : ℕ;  d : s < 119
  --> ⊢ (fun D => TQs D + TQt D + TGs D + TGt D + TTd D + TTq D) (d2 p q r s) * R.rd.G p q r s = ZS p q r s * R.G p q r s
  · simp only [coQs4 a b c d, coQt4 a b c d, coGs4 a b c d, coGt4 a b c d, coTd4 a b c d, coTq4 a b c d, zS, hS, ZS, Rep.rd, mul_one]
end
end BN
end
end

-- Module Blk
def Blk.Facts : Prop :=
  (∀ «x» : ℕ, «x» < (14161 : ℕ) → (((Numerics.«pM» «x») < (16 : ℕ)) ∧ (((Numerics.«zloc» «x») < (Numerics.«szM» (Numerics.«pM» «x»))) ∧ ((Numerics.«zpos» (Numerics.«pM» «x») (Numerics.«zloc» «x»)) = «x»)))) ∧
  (∀ «M» : ℕ, «M» < (16 : ℕ) → (∀ «k» : ℕ, «k» < (Numerics.«szM» … (the rest restates the numerics in Lean)
section
noncomputable section
namespace BN
open Real Finset QM Numerics
theorem beps_pos : 0 < beps := by norm_num [beps]
theorem psd_eq {n : ℕ} {A B : ℕ → ℕ → ℝ} (h : psd n A) (e : ∀ i < n, ∀ j < n, A i j = B i j) : psd n B := fun x =>
  (h x).trans_eq (scongr fun i a => scongr fun j b => by rw [e i a j b])
theorem quad_tri (K : ℕ → ℕ → ℝ) (n : ℕ) (x : ℕ → ℝ) : quad n K x = quad n (fun k l => if l < k then K k l + K l k else if l = k then K k k else 0) x := by
  have s (A : ℕ → ℕ → ℝ) : 2 * quad n A x = ∑ i ∈ range n, ∑ j ∈ range n, x i * x j * (A i j + A j i) := by
    have a : quad n A x = ∑ i ∈ range n, ∑ j ∈ range n, x i * x j * A i j := scongr fun i _ => scongr fun j _ => by ring
    have b : quad n A x = ∑ i ∈ range n, ∑ j ∈ range n, x i * x j * A j i := by rw [sum_comm]; /-> ⊢ quad n A x = ∑ y ∈ range n, ∑ x_1 ∈ range n, x x_1 * x y * A y x_1 -/ exact scongr fun i _ => scongr fun j _ => by ring
    simp only [mul_add, sum_add_distrib]; /-> ⊢ 2 * quad n A x = ∑ x_1 ∈ range n, ∑ x_2 ∈ range n, x x_1 * x x_2 * A x_1 x_2 + ∑ x_1 ∈ range n, ∑ x_2 ∈ range n, x x_1 * x x_2 * A x_2 x_1 -/ linarith
  refine mul_left_cancel₀ two_ne_zero ((s _).trans (Eq.trans (scongr fun i _ => scongr fun j _ => congrArg (x i * x j * ·) ?_) (s _).symm))
  --> i : ℕ;  x✝¹ : i < n;  j : ℕ;  x✝ : j < n
  --> ⊢ K i j + K j i = (if j < i then K i j + K j i else if j = i then K i i else 0) + if i < j then K j i + K i j else if i = j then K j j else 0
  obtain h | rfl | h := lt_trichotomy i j
  --> h : i < j
  · simp only [if_pos h, if_neg (not_lt.2 h.le), if_neg h.ne']; /-> ⊢ K i j + K j i = 0 + (K j i + K i j) -/ ring
  --> ⊢ K i i + K i i = (if i < i then K i i + K i i else if i = i then K i i else 0) + if i < i then K i i + K i i else if i = i then K i i else 0
  · simp
  --> h : j < i
  · simp only [if_pos h, if_neg (not_lt.2 h.le), if_neg h.ne']; /-> ⊢ K i j + K j i = K i j + K j i + 0 -/ ring
theorem Ktri_sum (b : ℕ) {k n : ℕ} (h : k < n) (f : ℕ → ℝ) : ∑ l ∈ range (k + 1), Ktri b k l * f l = ∑ l ∈ range n, Ktri b k l * f l :=
  sum_subset (fun l a => mem_range.2 (by have := mem_range.1 a; omega)) fun l _ c => by
    --> ⊢ Ktri b k l * f l = 0
    rw [mem_range] at c; /-> c : ¬l < k + 1 -/ rw [Ktri, if_neg (by omega), if_neg (by omega), zero_mul]
theorem baz_block (F : Blk.Facts) {b : ℕ} (hb : b < 16) : Baz (bsz b) (Kmod 0 b) (Kmod 1 b) := by
  obtain ⟨-, -, -, -, -, -, -, -, l, p, -⟩ := F
  --> l : ∀ b < 16, bli b ≤ bsz b ∧ bOO b ≤ bli b
  --> p : ∀ a < 4, ∀ c < 4, psd (bli (4 * a + c) + bOO (4 * a + c)) fun i j => Mred (4 * a + c) i j
  replace p := p (b / 4) (by omega) (b % 4) (by omega)
  --> p : psd (bli (4 * (b / 4) + b % 4) + bOO (4 * (b / 4) + b % 4)) fun i j => Mred (4 * (b / 4) + b % 4) i j
  rw [Nat.div_add_mod] at p
  --> p : psd (bli b + bOO b) fun i j => Mred b i j
  have h0 : Baz (bli b + bOO b) (Ktri b) (Nred b) := inv_bound (pow_pos beps_pos 2) (psd_eq p fun i _ j c => by
    --> i : ℕ;  x✝ : i < bli b + bOO b;  j : ℕ;  c : j < bli b + bOO b
    --> ⊢ Mred b i j = Nred b i j - ∑ k ∈ range (bli b + bOO b), Nred b i k * ∑ l ∈ range (bli b + bOO b), Ktri b k l * Nred b j l - beps ^ 2 * kd i j
    rw [Mred]; congr 2; /-> ⊢ ∑ k ∈ range (bli b + bOO b), Nred b i k * KNred b j k = … -/ exact scongr fun k d => by rw [KNred, if_pos ⟨c, d⟩, Ktri_sum b d])
  have h : Baz (bli b + bOO b) (Kred b) (Nred b) := h0.mono (fun a => (quad_tri (Kred b) _ a).le) fun _ => le_rfl
  have y (k i : ℕ) : UYb b k i = UYb0 b k i := by unfold UYb UYbT; /-> ⊢ (if UYbC b k i = 1 then if UYbC b k i = 1 then UYb0 b k i else 0 else UYb0 b k i) = UYb0 b k i -/ split_ifs <;> rfl
  refine (Baz.red (Z := Kbl 0 b) (U := Kbl 1 b) (l b hb).1 (l b hb).2 (Ybl b) _ (fun _ _ => rfl) (h.mono (fun _ => le_rfl) fun c => ?_)).congr (fun i _ j _ => if_neg (by simp)) fun i _ j _ => if_pos rfl
  --> c : ℕ → ℝ
  --> ⊢ quad (bli b + bOO b) (fun k h => if k < bli b then (fun i => if h < bli b then Kbl 1 b i h else ∑ i_1 ∈ range (bsz b), Ybl b (h - bli b) i_1 * Kbl 1 b i i_1) k else ∑ i ∈ range (bsz b), Ybl b (k - bli b) i * (fun i => if h < bli b then Kbl 1 b i h else ∑ i_1 ∈ range (bsz b), Ybl b (h - bli b) i_1 * Kbl 1 b i i_1) i) c ≤ quad (bli b + bOO b) (Nred b) c
  refine (le_add_of_nonneg_right (b := quad (bli b + bOO b) (fun i j => beps * kd i j) c) ?_).trans_eq ?_
  --> ⊢ 0 ≤ quad (bli b + bOO b) (fun i j => beps * kd i j) c
  · rw [qdiag fun _ => beps]; have := beps_pos; /-> this : 0 < beps  ⊢ 0 ≤ ∑ i ∈ range (bli b + bOO b), beps * c i ^ 2 -/ positivity
  --> ⊢ … + quad (bli b + bOO b) (fun i j => beps * kd i j) c = quad (bli b + bOO b) (Nred b) c
  · rw [← qadd]; /-> ⊢ quad (bli b + bOO b) (fun i j => (if i < bli b then (fun i => if j < bli b then Kbl 1 b i j else ∑ i_1 ∈ range (bsz b), Ybl b (j - bli b) i_1 * Kbl 1 b i i_1) i else ∑ i_1 ∈ range (bsz b), Ybl b (i - bli b) i_1 * (fun i => if j < bli b then Kbl 1 b i j else ∑ i_2 ∈ range (bsz b), Ybl b (j - bli b) i_2 * Kbl 1 b i i_2) i_1) + beps * kd i j) c = quad (bli b + bOO b) (Nred b) c -/ exact qcongr (fun i p j q => by rw [Nred, if_pos (And.intro p q)]; simp only [UWb, y, UYb0]) fun _ _ => rfl
theorem baz_sector (F : Blk.Facts) {M : ℕ} (hM : M < 16) : Baz (szM M) (Kloc 0 M) (Kloc 1 M) := by
  have ⟨_, _, h1, h2, r, t, o, f, _⟩ := F
  --> left✝¹ : ∀ x < 14161, pM x < 16 ∧ zloc x < szM (pM x) ∧ zpos (pM x) (zloc x) = x
  --> left✝ : ∀ M < 16, ∀ k < szM M, zpos M k < 14161 ∧ pM (zpos M k) = M ∧ zloc (zpos M k) = k
  --> h1 : ∀ M < 16, ∀ i < szM M, rcl M i < bcnt M ∧ rloc M i < bsz (brep M (rcl M i)) ∧ bof M (rcl M i) + rloc M i = i
  --> h2 : ∀ M < 16, ∀ b < bcnt M, ∀ k < bsz (brep M b), bof M b + k < szM M ∧ rcl M (bof M b + k) = b ∧ rloc M (bof M b + k) = k
  --> r : ∀ M < 16, ∀ b < bcnt M, brep M b < 16
  --> t : ∀ M < 16, ∀ i < szM M, 0 < tcnt M i ∧ ∀ s < tcnt M i, tix M i s < szM M
  --> o : ∀ M < 16, ∀ i < szM M, ∀ j < szM M, (∑ s ∈ range (tcnt M i), ∑ t ∈ range (tcnt M j), if tix M i s = tix M j t then twt M i s * twt M j t else 0) = if i = j then ↑(tcnt M i) else 0
  --> f : ∀ o < 2, ∀ a < 4, ∀ c < 4, Fro o (4 * a + c) ≤ beps ^ 2
  --> right✝ : (∀ b < 16, bli b ≤ bsz b ∧ bOO b ≤ bli b) ∧ (∀ a < 4, ∀ c < 4, psd (bli (4 * a + c) + bOO (4 * a + c)) fun i j => Mred (4 * a + c) i j) ∧ True
  have s := Baz.split (rcl M) (rloc M) (fun b => bsz (brep M b)) (fun b k => bof M b + k) (h1 M hM) (h2 M hM) fun b h => baz_block F (r M hM b h)
  --> s : Baz (szM M) (fun x y => if rcl M x = rcl M y then Kmod 0 (brep M (rcl M x)) (rloc M x) (rloc M y) else 0) fun x y => if rcl M x = rcl M y then Kmod 1 (brep M (rcl M x)) (rloc M x) (rloc M y) else 0
  replace f (k : ℕ) (h : k < 2) := f k h (M / 4) (by omega) (M % 4) (by omega)
  --> f : ∀ k < 2, Fro k (4 * (M / 4) + M % 4) ≤ beps ^ 2
  simp only [Nat.div_add_mod, Fro] at f
  --> f : ∀ k < 2, ∑ x ∈ range (szM M), ∑ x_1 ∈ range (szM M), ((tnu M x * tnu M x_1 * ∑ x_2 ∈ range (tcnt M x), twt M x x_2 * ∑ x_3 ∈ range (tcnt M x_1), twt M x_1 x_3 * Kloc k M (tix M x x_2) (tix M x_1 x_3) + if x = x_1 then beps else 0) - if rcl M x = rcl M x_1 then Kmod k (brep M (rcl M x)) (rloc M x) (rloc M x_1) else 0) ^ 2 ≤ beps ^ 2
  let W (i x : ℕ) : ℝ := tnu M i * ∑ s ∈ range (tcnt M i), twt M i s * kd (tix M i s) x
  have e (K : ℕ → ℕ → ℝ) : ∀ i < szM M, ∀ j < szM M, cj (szM M) W K i j = tnu M i * tnu M j * ∑ s ∈ range (tcnt M i), twt M i s * ∑ t ∈ range (tcnt M j), twt M j t * K (tix M i s) (tix M j t) := fun i a j b => by
    --> K : ℕ → ℕ → ℝ;  i : ℕ;  a : i < szM M;  j : ℕ;  b : j < szM M
    --> ⊢ cj (szM M) W K i j = tnu M i * tnu M j * ∑ s ∈ range (tcnt M i), twt M i s * ∑ t ∈ range (tcnt M j), twt M j t * K (tix M i s) (tix M j t)
    simp only [cj, W, mul_assoc, ← mul_sum, ssparse (t M hM i a).2, ssparse (t M hM j b).2]; /-> ⊢ tnu M i * ∑ s ∈ range (tcnt M i), twt M i s * (tnu M j * ∑ s_1 ∈ range (tcnt M j), twt M j s_1 * K (tix M i s) (tix M j s_1)) = tnu M i * (tnu M j * …) -/ simp only [mul_left_comm (twt _ _ _) (tnu _ _), ← mul_sum]
  refine Baz.orth W (fun i a j b => ?_) ((s.mono (frob beps_pos.le (f 0 two_pos)) (frob beps_pos.le (f 1 one_lt_two))).congr (e _) (e _))
  --> i : ℕ;  a : i < szM M;  j : ℕ;  b : j < szM M  ⊢ cj (szM M) W kd i j = kd i j
  rw [e _ i a j b]; simp only [mul_sum _ _ (twt _ _ _), kd_eq, mul_ite, mul_one, mul_zero]; rw [o M hM i a j b]
  --> ⊢ (tnu M i * tnu M j * if i = j then ↑(tcnt M i) else 0) = if i = j then 1 else 0
  split_ifs with h
  --> h : i = j  ⊢ tnu M i * tnu M j * ↑(tcnt M i) = 1
  · subst h; have : (0 : ℝ) < tcnt M i := Nat.cast_pos.2 (t M hM i a).1
    --> b : i < szM M  ⊢ tnu M i * tnu M i * ↑(tcnt M i) = 1
    rw [tnu, div_mul_div_comm, mul_self_sqrt this.le]; /-> ⊢ 1 * 1 / ↑(tcnt M i) * ↑(tcnt M i) = 1 -/ field_simp
  --> h : ¬i = j  ⊢ tnu M i * tnu M j * 0 = 0
  · simp
def ZZ (x y : ℕ) : ℝ := if pM x = pM y then Kx 0 x y else 0
theorem baz_all (F : Blk.Facts) : Baz 14161 ZZ fun x y => if pM x = pM y then Ufl x y else 0 := by
  have e (o : ℕ) : ∀ x < 14161, ∀ y < 14161, (if pM x = pM y then Kx o x y else 0) = if pM x = pM y then Kloc o (pM x) (zloc x) (zloc y) else 0 := fun x a y b =>
    if_ctx_congr Iff.rfl (fun h => by rw [Kloc, (F.1 x a).2.2, h, (F.1 y b).2.2]) fun _ => rfl
  exact (Baz.split pM zloc szM zpos F.1 F.2.1 fun M h => baz_sector F h).congr (e 0) fun x a y b => by rw [← e 1 x a y b, Kx, if_pos rfl]
end BN
end
end

-- Module Lower
def Lower.Facts : Prop :=
  (∀ «m» : ℕ, «m» < (4 : ℕ) → (∀ «a» : ℕ, «a» < (Numerics.«sn» (0 : ℕ) «m») → ((Numerics.«sr» (0 : ℕ) «a») < (Numerics.«nF» «m»)))) ∧
  (∀ «A» : ℕ, «A» < (3 : ℕ) → (∀ «k» : ℕ, «k» < (Numerics.«cgn» «A») → (((Numerics.«cul» «A» ((Numerics.«cnn» «A») + «k»)) ≤ (9 : ℕ)) ∧ (∀ «m» : ℕ, «m» < ((Numerics.«cul» «A» ((Numerics.«cnn» «A») + «k»)) + (1 : ℕ)) → ((Numerics.«cid» «A» ((Numerics.«cnn» «A») + «k») (0 : ℕ)) < (Numerics.«nF» «m»)))))) ∧
  (∀ «m» : ℕ, «m» < (10 : ℕ) → (Numerics.psd (Numerics.«nF» «m») fun «i» «j» : ℕ => (((Numerics.«Ns» «m» «i» «j») - (∑ «k» ∈ Finset.range (Numerics.«nF» «m»), ((Numerics.«Ns» «m» «i» «k») * (Numerics.«KNone» «m» «j» «k»)))) - ((Numerics.«beps» ^ (2 : ℕ)) * (Numerics.«kd» «i» «j»))))) ∧
  True
section
noncomputable section
namespace BN
open Real Finset QM Numerics
open MeasureTheory
def Lg (B : TF → TF → ℝ) : ℝ := ∑ A ∈ range 3, ∑ k ∈ range (cgn A), ∑ t ∈ range (2 * cul A (cnn A + k) + 1), B (radF t (cid A (cnn A + k) 0)) (radF t (cid A (cnn A + k) 0))
def Lh (B : TF → TF → ℝ) : ℝ := ∑ p ∈ range 119, ∑ q ∈ range 119, hS p q * (kd (om (ot p) % 16) (om (ot q) % 16) * (B (ph p 0) (ph q 0) + B (ph p 1) (ph q 1)))
theorem Lg_eq (L : Lower.Facts) (u : TF) : Lg (fun f g => ip u f * ip u g) = ∑ t ∈ range 19, ∑ k ∈ range (nF (tm t)), gone (tm t) k * ip u (radF t k) ^ 2 := by
  simp only [gone, sum_mul]; simp only [sum_comm (s := range (nF _))]; simp only [sum_comm (s := range 19)]
  --> ⊢ (Lg fun f g => (ip u) f * (ip u) g) = ∑ x ∈ range 3, ∑ y ∈ range (cgn x), ∑ x_1 ∈ range 19, ∑ x_2 ∈ range (nF (tm x_1)), (if tm x_1 ≤ cul x (cnn x + y) then kd (cid x (cnn x + y) 0) x_2 else 0) * (ip u) (radF x_1 x_2) ^ 2
  refine scongr fun A hA => ?_
  --> A : ℕ;  hA : A < 3
  --> ⊢ ∑ k ∈ range (cgn A), ∑ t ∈ range (2 * cul A (cnn A + k) + 1), (fun f g => (ip u) f * (ip u) g) (radF t (cid A (cnn A + k) 0)) (radF t (cid A (cnn A + k) 0)) = ∑ y ∈ range (cgn A), ∑ x ∈ range 19, ∑ x_1 ∈ range (nF (tm x)), (if tm x ≤ cul A (cnn A + y) then kd (cid A (cnn A + y) 0) x_1 else 0) * (ip u) (radF x x_1) ^ 2
  simp only [sum_comm (s := range 19) (t := range (cgn A))]
  --> ⊢ ∑ x ∈ range (cgn A), ∑ x_1 ∈ range (2 * cul A (cnn A + x) + 1), (ip u) (radF x_1 (cid A (cnn A + x) 0)) * (ip u) (radF x_1 (cid A (cnn A + x) 0)) = …
  refine scongr fun k hk => ?_
  --> k : ℕ;  hk : k < cgn A
  --> ⊢ ∑ x ∈ range (2 * cul A (cnn A + k) + 1), (ip u) (radF x (cid A (cnn A + k) 0)) * (ip u) (radF x (cid A (cnn A + k) 0)) = ∑ x ∈ range 19, ∑ x_1 ∈ range (nF (tm x)), (if tm x ≤ cul A (cnn A + k) then kd (cid A (cnn A + k) 0) x_1 else 0) * (ip u) (radF x x_1) ^ 2
  obtain ⟨a, b⟩ := L.2.1 A hA k hk
  --> a : cul A (cnn A + k) ≤ 9;  b : ∀ m < cul A (cnn A + k) + 1, cid A (cnn A + k) 0 < nF m
  rw [← sguard (show 2 * cul A (cnn A + k) + 1 ≤ 19 by omega)]; refine scongr fun t _ => ?_
  --> t : ℕ;  x✝ : t < 19
  --> ⊢ (if t < 2 * cul A (cnn A + k) + 1 then (ip u) (radF t (cid A (cnn A + k) 0)) * (ip u) (radF t (cid A (cnn A + k) 0)) else 0) = ∑ x ∈ range (nF (tm t)), (if tm t ≤ cul A (cnn A + k) then kd (cid A (cnn A + k) 0) x else 0) * (ip u) (radF t x) ^ 2
  by_cases h : tm t ≤ cul A (cnn A + k)
  --> h : tm t ≤ cul A (cnn A + k)
  · simp only [h, if_true]; /-> ⊢ … = ∑ x ∈ range (nF (tm t)), kd (cid A (cnn A + k) 0) x * (ip u) (radF t x) ^ 2 -/ rw [if_pos (by unfold tm at h; omega), sum_kd (b _ (by omega)), sq]
  --> h : ¬tm t ≤ cul A (cnn A + k)
  · rw [if_neg (mt tm_le h)]; /-> ⊢ 0 = ∑ x ∈ range (nF (tm t)), (if tm t ≤ cul A (cnn A + k) then kd (cid A (cnn A + k) 0) x else 0) * (ip u) (radF t x) ^ 2 -/ simp [h]
theorem ang_one {s r : ℕ} (hs : s < 7) (hr : r < 7) (X Y : ℕ → ℝ) :
    kd (om s % 16) (om r % 16) * (onu s * osg s 0 * X (oty s 0) * (onu r * osg r 0 * Y (oty r 0)) + onu s * osg s 1 * X (oty s 1) * (onu r * osg r 1 * Y (oty r 1))) =
    kd s r * on2 s * ∑ t ∈ range 19, (if tm t = tm s then X t else 0) * if tm t = tm r then Y t else 0 := by
  by_cases e : s = r
  --> e : s = r
  · subst e; rw [kd_self, kd_self, ← onu_sq]; generalize onu s = w
    --> hr : s < 7;  w : ℝ
    --> ⊢ 1 * (w * osg s 0 * X (oty s 0) * (w * osg s 0 * Y (oty s 0)) + w * osg s 1 * X (oty s 1) * (w * osg s 1 * Y (oty s 1))) = 1 * (w * w) * ∑ t ∈ range 19, (if tm t = tm s then X t else 0) * if tm t = tm s then Y t else 0
    interval_cases s <;> simp only [sum_range_succ, sum_range_zero] <;> norm_num [tm, oty, osg] <;> ring
  --> e : ¬s = r
  · rw [kd_ne e, kd_ne (by unfold om tm; split_ifs <;> omega)]; /-> ⊢ 0 * … = 0 * on2 s * … -/ simp only [zero_mul]
theorem Lh_eq (L : Lower.Facts) (u : TF) : Lh (fun f g => ip u f * ip u g) = ∑ t ∈ range 19, quad (nF (tm t)) (cj 119 (Cone (tm t)) hone) fun k => ip u (radF t k) := by
  have e (t p : ℕ) : ∑ k ∈ range (nF (tm t)), ip u (radF t k) * Cone (tm t) k p = if tm t = tm (ot p) then ip u (mo 0 t (oi p)) else 0 := by
    unfold Cone; split_ifs with h
    --> h : tm t = tm (ot p)
    --> ⊢ ∑ x ∈ range (nF (tm t)), (ip u) (radF t x) * ∑ a ∈ range (sn 0 (tm t)), Cf 0 (tm t) (oi p) a * kd (sr 0 a) x = (ip u) (mo 0 t (oi p))
    · simp only [mul_comm (ip u _)]; rw [ssparse (L.1 _ (h ▸ tm4 (ot7 p)))]; /-> ⊢ ∑ s ∈ range (sn 0 (tm t)), Cf 0 (tm t) (oi p) s * (ip u) (radF t (sr 0 s)) = (ip u) (mo 0 t (oi p)) -/ simp [mo]
    --> h : ¬tm t = tm (ot p)  ⊢ ∑ x ∈ range (nF (tm t)), (ip u) (radF t x) * 0 = 0
    · simp
  simp only [quad_cj, e]; unfold quad Lh
  --> ⊢ ∑ p ∈ range 119, ∑ q ∈ range 119, hS p q * (kd (om (ot p) % 16) (om (ot q) % 16) * ((fun f g => (ip u) f * (ip u) g) (ph p 0) (ph q 0) + (fun f g => (ip u) f * (ip u) g) (ph p 1) (ph q 1))) = ∑ x ∈ range 19, ∑ i ∈ range 119, ∑ j ∈ range 119, (fun i => if tm x = tm (ot i) then (ip u) (mo 0 x (oi i)) else 0) i * hone i j * (fun i => if tm x = tm (ot i) then (ip u) (mo 0 x (oi i)) else 0) j
  rw [sum_comm (s := range 19)]; refine scongr fun p _ => ?_
  --> p : ℕ;  x✝ : p < 119  ⊢ … = ∑ x ∈ range 19, ∑ j ∈ range 119, … p * hone p j * …
  rw [sum_comm (s := range 19)]; refine scongr fun q _ => ?_
  --> q : ℕ;  x✝ : q < 119  ⊢ … = ∑ x ∈ range 19, … * hone p q * … q
  simp only [ph, map_smul, smul_eq_mul]
  rw [ang_one (ot7 p) (ot7 q) (fun t => ip u (mo 0 t (oi p))) fun t => ip u (mo 0 t (oi q)), mul_sum, mul_sum]
  --> ⊢ ∑ i ∈ range 19, hS p q * (kd (ot p) (ot q) * on2 (ot p) * ((if tm i = tm (ot p) then (ip u) (mo 0 i (oi p)) else 0) * if tm i = tm (ot q) then (ip u) (mo 0 i (oi q)) else 0)) = ∑ x ∈ range 19, (if tm x = tm (ot p) then (ip u) (mo 0 x (oi p)) else 0) * hone p q * if tm x = tm (ot q) then (ip u) (mo 0 x (oi q)) else 0
  exact scongr fun t _ => by rw [hone]; /-> t : ℕ;  x✝ : t < 19  ⊢ hS p q * (kd (ot p) (ot q) * on2 (ot p) * ((if tm t = tm (ot p) then (ip u) (mo 0 t (oi p)) else 0) * if tm t = tm (ot q) then (ip u) (mo 0 t (oi q)) else 0)) = (if tm t = tm (ot p) then (ip u) (mo 0 t (oi p)) else 0) * (kd (ot p) (ot q) * on2 (ot p) * hS p q) * if tm t = tm (ot q) then (ip u) (mo 0 t (oi q)) else 0 -/ ring
theorem one_le (B : Base.Facts) (O : One.Facts) (C : Count.Facts) (G : Goer.Facts) (L : Lower.Facts) (u : TF) :
    Lh (fun f g => ip u f * ip u g) + Lg (fun f g => ip u f * ip u g) ≤ Aform u.f := by
  have g := goerisch B O C G (K := Kone) (e := beps ^ 2) (by norm_num [beps]) L.2.2.1 u
  --> g : (∑ t ∈ range 19, quad (nF (tm t)) (Kone (tm t)) fun k => (ip u) (radF t k)) ≤ Aform u.f + ∑ t ∈ range 19, ∑ k ∈ range (nF (tm t)), lam k * (ip u) (radF t k) ^ 2
  have k (m : ℕ) : Kone m = fun k l => (lam k + gone m k) * kd k l + cj 119 (Cone m) hone k l := by
    ext k l; unfold Kone Chone cj; split_ifs with h; /-> k l : ℕ;  h : m < 4  ⊢ (lam k + gone m k) * kd k l + ∑ x ∈ range 119, Cone m k x * ∑ q ∈ range 119, Cone m l q * hone x q = (lam k + gone m k) * kd k l + ∑ x ∈ range 119, Cone m k x * ∑ q ∈ range 119, Cone m l q * hone x q -/ · rfl
    --> k l : ℕ;  h : ¬m < 4
    --> ⊢ (lam k + gone m k) * kd k l + 0 = (lam k + gone m k) * kd k l + ∑ i ∈ range 119, Cone m k i * ∑ j ∈ range 119, Cone m l j * hone i j
    refine congrArg _ (sum_eq_zero fun p _ => ?_).symm
    --> p : ℕ;  x✝ : p ∈ range 119  ⊢ Cone m k p * ∑ j ∈ range 119, Cone m l j * hone p j = 0
    rw [Cone, if_neg (by have := tm4 (ot7 p); omega), zero_mul]
  simp only [k, qadd, qdiag] at g; simp only [add_mul, sum_add_distrib] at g
  --> g : (∑ x ∈ range 19, ∑ x_1 ∈ range (nF (tm x)), lam x_1 * (ip u) (radF x x_1) ^ 2 + ∑ x ∈ range 19, ∑ x_1 ∈ range (nF (tm x)), gone (tm x) x_1 * (ip u) (radF x x_1) ^ 2 + ∑ x ∈ range 19, quad (nF (tm x)) (cj 119 (Cone (tm x)) hone) fun k => (ip u) (radF x k)) ≤ Aform u.f + ∑ x ∈ range 19, ∑ x_1 ∈ range (nF (tm x)), lam x_1 * (ip u) (radF x x_1) ^ 2
  rw [Lh_eq L, Lg_eq L]; /-> ⊢ (∑ t ∈ range 19, quad (nF (tm t)) (cj 119 (Cone (tm t)) hone) fun k => (ip u) (radF t k)) + ∑ t ∈ range 19, ∑ k ∈ range (nF (tm t)), gone (tm t) k * (ip u) (radF t k) ^ 2 ≤ Aform u.f -/ linarith
theorem two_ge {E : Type} [AddCommGroup E] [Module ℝ E] (T : Rep E (· < 119) kd) :
    2 * ∑ p ∈ range 119, ∑ q ∈ range 119, ∑ r ∈ range 119, ∑ s ∈ range 119, ZS p q r s * T.G p q r s - 56644 * beps ≤
    ∑ x ∈ range 14161, ∑ y ∈ range 14161, Kx 0 x y * T.G (x / 119) (x % 119) (y / 119) (y % 119) := by
  have d (f : ℕ → ℕ → ℕ → ℕ → ℝ) : ∑ x ∈ range 14161, ∑ y ∈ range 14161, f (x / 119) (x % 119) (y / 119) (y % 119) = ∑ p ∈ range 119, ∑ q ∈ range 119, ∑ r ∈ range 119, ∑ s ∈ range 119, f p q r s :=
    (scongr fun x _ => sum_range_div_mod 119 119 _).trans (sum_range_div_mod 119 119 fun p q => ∑ r ∈ range 119, ∑ s ∈ range 119, f p q r s)
  have b : ∑ x ∈ range 14161, ∑ y ∈ range 14161, (if x = y then beps else 0) * T.G (x / 119) (x % 119) (y / 119) (y % 119) ≤ ∑ _ ∈ range 14161, beps * 4 := smono fun x hx => by
    --> x : ℕ;  hx : x < 14161
    --> ⊢ ∑ y ∈ range 14161, (if x = y then beps else 0) * T.G (x / 119) (x % 119) (y / 119) (y % 119) ≤ beps * 4
    simp only [ite_mul, zero_mul, sum_ite_eq, mem_range, hx, if_true]; refine mul_le_mul_of_nonneg_left ?_ (by norm_num [beps])
    --> ⊢ T.G (x / 119) (x % 119) (x / 119) (x % 119) ≤ 4
    have a := T.a_le (p := x / 119) (by omega); have b := T.a_le (p := x % 119) (by omega)
    --> a : ∀ (s : ℕ) (x_1 : E), (T.B ((T.a s (x / 119)) x_1)) ((T.a s (x / 119)) x_1) ≤ kd (x / 119) (x / 119) * (T.B x_1) x_1
    --> b : ∀ (s : ℕ) (x_1 : E), (T.B ((T.a s (x % 119)) x_1)) ((T.a s (x % 119)) x_1) ≤ kd (x % 119) (x % 119) * (T.B x_1) x_1
    simp only [kd_self, one_mul] at a b
    --> a : ∀ (s : ℕ) (x_1 : E), (T.B ((T.a s (x / 119)) x_1)) ((T.a s (x / 119)) x_1) ≤ (T.B x_1) x_1
    --> b : ∀ (s : ℕ) (x_1 : E), (T.B ((T.a s (x % 119)) x_1)) ((T.a s (x % 119)) x_1) ≤ (T.B x_1) x_1
    have c (s t : ℕ) := ((b t _).trans (a s _)).trans T.one.le
    --> c : ∀ (s t : ℕ), (T.B ((T.a t (x % 119)) ((T.a s (x / 119)) T.v))) ((T.a t (x % 119)) ((T.a s (x / 119)) T.v)) ≤ 1
    simp only [Rep.G, sum_two]; /-> ⊢ (T.B ((T.a 0 (x % 119)) ((T.a 0 (x / 119)) T.v))) ((T.a 0 (x % 119)) ((T.a 0 (x / 119)) T.v)) + (T.B ((T.a 1 (x % 119)) ((T.a 0 (x / 119)) T.v))) ((T.a 1 (x % 119)) ((T.a 0 (x / 119)) T.v)) + ((T.B ((T.a 0 (x % 119)) ((T.a 1 (x / 119)) T.v))) ((T.a 0 (x % 119)) ((T.a 1 (x / 119)) T.v)) + (T.B ((T.a 1 (x % 119)) ((T.a 1 (x / 119)) T.v))) ((T.a 1 (x % 119)) ((T.a 1 (x / 119)) T.v))) ≤ 4 -/ linarith [c 0 0, c 0 1, c 1 0, c 1 1]
  --> b : ∑ x ∈ range 14161, ∑ y ∈ range 14161, (if x = y then beps else 0) * T.G (x / 119) (x % 119) (y / 119) (y % 119) ≤ ∑ x ∈ range 14161, beps * 4
  rw [sum_const, card_range, nsmul_eq_mul] at b
  --> b : … ≤ ↑14161 * (beps * 4)
  have s : ∑ p ∈ range 119, ∑ q ∈ range 119, ∑ r ∈ range 119, ∑ s ∈ range 119, ZS q p s r * T.G p q r s = ∑ p ∈ range 119, ∑ q ∈ range 119, ∑ r ∈ range 119, ∑ s ∈ range 119, ZS p q r s * T.G p q r s :=
    sum_comm.trans (scongr fun p _ => scongr fun q _ => sum_comm.trans (scongr fun r _ => scongr fun s _ => by rw [T.G_swap]))
  simp only [Kx, zero_ne_one, if_false, sub_mul, add_mul, sum_sub_distrib, sum_add_distrib]
  --> ⊢ … ≤ ∑ x ∈ range 14161, ∑ x_1 ∈ range 14161, ZS (x / 119) (x % 119) (x_1 / 119) (x_1 % 119) * T.G (x / 119) (x % 119) (x_1 / 119) (x_1 % 119) + ∑ x ∈ range 14161, ∑ x_1 ∈ range 14161, ZS (x % 119) (x / 119) (x_1 % 119) (x_1 / 119) * T.G (x / 119) (x % 119) (x_1 / 119) (x_1 % 119) - ∑ x ∈ range 14161, ∑ x_1 ∈ range 14161, (if x = x_1 then beps else 0) * T.G (x / 119) (x % 119) (x_1 / 119) (x_1 % 119)
  rw [d fun p q r s => ZS p q r s * T.G p q r s, d fun p q r s => ZS q p s r * T.G p q r s, s, two_mul]
  --> ⊢ … + ∑ p ∈ range 119, ∑ q ∈ range 119, ∑ r ∈ range 119, ∑ s ∈ range 119, ZS p q r s * T.G p q r s - 56644 * beps ≤ ∑ p ∈ range 119, ∑ q ∈ range 119, ∑ r ∈ range 119, ∑ s ∈ range 119, ZS p q r s * T.G p q r s + ∑ p ∈ range 119, ∑ q ∈ range 119, ∑ r ∈ range 119, ∑ s ∈ range 119, ZS p q r s * T.G p q r s - …
  exact sub_le_sub_left (b.trans_eq (by push_cast; ring)) _
def Lz (n : ℕ) (B : T2 → T2 → ℝ) : ℝ := ∑ x ∈ range n, ∑ y ∈ range n, ZZ x y * (B (FR x) (FR y) + B (FI x) (FI y))
theorem Lz_eq (n : ℕ) (u : T2) : Lz n (fun f g => ip2 f u * ip2 g u) = quad n ZZ (fun x => ip2 (FR x) u) + quad n ZZ (fun x => ip2 (FI x) u) := by
  simp only [quad, ← sum_add_distrib]; /-> ⊢ … = ∑ x ∈ range n, ∑ x_1 ∈ range n, ((ip2 (FR x)) u * ZZ x x_1 * (ip2 (FR x_1)) u + (ip2 (FI x)) u * ZZ x x_1 * (ip2 (FI x_1)) u) -/ exact scongr fun x _ => scongr fun y _ => by ring
theorem lower_state (B : Base.Facts) (H : Point.Facts) (O1 : One.Facts) (C1 : Count.Facts) (G1 : Goer.Facts) (O : Orb.Facts) (E : Eri.Facts) (C : Cusp.Facts) (P : Pair.Facts) (F : Blk.Facts) (L : Lower.Facts)
    {ψ : Config 13 → ℝ} (t : Test ψ) (p : Pauli 7 ψ) (n : ∫ x, ψ x ^ 2 = 1) : lowerb ≤ (molecule 13 7 nuclei).energy ψ := by
  obtain ⟨T1, g1, G2⟩ := (fock t p n).cx (fun _ => trivial) (ph · 0) (ph · 1) (ph_orth O P)
  --> T1 : Rep (Fock × Fock) (fun x => x < 119) kd
  --> g1 : ∀ (p_1 q : ℕ), T1.g p_1 q = (fock t p n).g (ph p_1 0) (ph q 0) + (fock t p n).g (ph p_1 1) (ph q 1)
  obtain ⟨T, g, G3⟩ := T1.sh (fun p => om (ot p)) fun _ _ h => kd_ne h
  --> T : Rep (ZMod 16 → Fock × Fock) (fun x => x < 119) kd
  --> g : ∀ (p q : ℕ), T.g p q = kd (om (ot p) % 16) (om (ot q) % 16) * T1.g p q
  --> G3 : ∀ (p q r s : ℕ), T.G p q r s = kd ((om (ot p) + om (ot q)) % 16) ((om (ot r) + om (ot s)) % 16) * T1.G p q r s
  obtain ⟨G, hG⟩ := Gam2_bil t n
  --> G : Bil T2;  hG : Gam2 ψ = fun f g => (G f) g
  have Gt := Gam2_ten t p n; simp only [hG] at Gt
  --> Gt : ∀ (f g h k : TF), (G ((ten f) g)) ((ten h) k) = (fock t p n).G f g h k
  have a := lift_one H t p n (L := fun B => Lh B + Lg B) (.add (.sum _ fun _ => .sum _ fun _ => .mul _ (.mul _ (.add (.ev _ _) (.ev _ _)))) (.sum _ fun _ => .sum _ fun _ => .sum _ fun _ => .ev _ _)) (one_le B O1 C1 G1 L)
  --> a : Lh (fock t p n).g + Lg (fock t p n).g ≤ ∑ i, ((∫ (x : Config 13), gradSqOf i ψ x) / 2 + ∫ (x : Config 13), V1 (x i) * ψ x ^ 2)
  have l (n : ℕ) : Lin2 (Lz n) := .sum _ fun _ => .sum _ fun _ => .mul _ (.add (.ev _ _) (.ev _ _))
  have b := lift_two t n (L := fun B => Lz 14161 B + -1 * ∑ A ∈ range 3, (2 * ctt A)⁻¹ * B (XX A) (XX A)) (.add (l _) (.mul _ (.sum _ fun _ => .mul _ (.ev _ _)))) 1 (∑ A ∈ range 3, ccs A) fun u => by
    --> u : T2
    --> ⊢ (Lz 14161 fun f g => (ip2 f) u * (ip2 g) u) + -1 * ∑ A ∈ range 3, (2 * ctt A)⁻¹ * (fun f g => (ip2 f) u * (ip2 g) u) (XX A) (XX A) ≤ 1 * (WW u) u + (∑ A ∈ range 3, ccs A) * (ip2 u) u
    have := pair_le B H O E C P rfl (baz_all F) u
    --> this : ((quad 14161 ZZ fun x => (ip2 (FR x)) u) + quad 14161 ZZ fun x => (ip2 (FI x)) u) ≤ RU u
    rw [← Lz_eq, RU, sum_add_distrib, ← sum_mul] at this; /-> this : (Lz 14161 fun f g => (ip2 f) u * (ip2 g) u) ≤ (WW u) u + (∑ x ∈ range 3, (2 * ctt x)⁻¹ * ((ip2 (XX x)) u * (ip2 (XX x)) u) + (∑ i ∈ range 3, ccs i) * (ip2 u) u) -/ linarith
  --> b : Lz 14161 (Gam2 ψ) + -1 * ∑ A ∈ range 3, (2 * ctt A)⁻¹ * Gam2 ψ (XX A) (XX A) ≤ (2 * 1 * ∑ i, ∑ j < i, ∫ (x : Config 13), WK (x i - x j) * ψ x ^ 2) + 156 * ∑ A ∈ range 3, ccs A
  have c : Lz 14161 (Gam2 ψ) = ∑ x ∈ range 14161, ∑ y ∈ range 14161, Kx 0 x y * T.G (x / 119) (x % 119) (y / 119) (y % 119) := by
    rw [Lz]; refine scongr fun x _ => scongr fun y _ => ?_
    --> x : ℕ;  x✝¹ : x < 14161;  y : ℕ;  x✝ : y < 14161
    --> ⊢ ZZ x y * (Gam2 ψ (FR x) (FR y) + Gam2 ψ (FI x) (FI y)) = …
    rw [G3, G2, ZZ, kd_eq, pM, pM]; simp only [hG, FR, FI, map_add, map_sub, LinearMap.add_apply, LinearMap.sub_apply, Gt]; split_ifs <;> ring
  have d : Lh (fock t p n).g = ∑ p ∈ range 119, ∑ q ∈ range 119, hS p q * T.g p q := by simp only [g, g1, Lh]
  have x : ∑ A ∈ range 3, (2 * ctt A)⁻¹ * Gam2 ψ (XX A) (XX A) ≤ 2 * Lg (fock t p n).g := by
    rw [Lg, mul_sum, hG]; /-> ⊢ ∑ A ∈ range 3, (2 * ctt A)⁻¹ * (fun f g => (G f) g) (XX A) (XX A) ≤ ∑ i ∈ range 3, 2 * ∑ k ∈ range (cgn i), ∑ t_1 ∈ range (2 * cul i (cnn i + k) + 1), (fock t p n).g (radF t_1 (cid i (cnn i + k) 0)) (radF t_1 (cid i (cnn i + k) 0)) -/ exact smono fun A h => XX_le B C h _ G Gt
  have y := two_ge T; have z := sos T; have e := energy_ge t n
  --> y : 2 * ∑ p ∈ range 119, ∑ q ∈ range 119, ∑ r ∈ range 119, ∑ s ∈ range 119, ZS p q r s * T.G p q r s - 56644 * beps ≤ ∑ x ∈ range 14161, ∑ y ∈ range 14161, Kx 0 x y * T.G (x / 119) (x % 119) (y / 119) (y % 119)
  --> z : 0 ≤ zS + ∑ p ∈ range 119, ∑ q ∈ range 119, hS p q * T.g p q + ∑ p ∈ range 119, ∑ q ∈ range 119, ∑ r ∈ range 119, ∑ s ∈ range 119, ZS p q r s * T.G p q r s
  --> e : econst + ∑ i, ((∫ (x : Config 13), gradSqOf i ψ x) / 2 + ∫ (x : Config 13), V1 (x i) * ψ x ^ 2) + ∑ i, ∑ j < i, ∫ (x : Config 13), WK (x i - x j) * ψ x ^ 2 ≤ (molecule 13 7 nuclei).energy ψ
  rw [← c] at y; rw [← d] at z; rw [lowerb]
  --> y : … ≤ Lz 14161 (Gam2 ψ);  z : 0 ≤ zS + Lh (fock t p n).g + …
  --> ⊢ econst - 78 * ∑ A ∈ range 3, ccs A - zS - 28322 * beps ≤ (molecule 13 7 nuclei).energy ψ
  generalize Lz 14161 (Gam2 ψ) = w at *
  --> w : ℝ
  --> b : w + -1 * ∑ A ∈ range 3, (2 * ctt A)⁻¹ * Gam2 ψ (XX A) (XX A) ≤ (2 * 1 * ∑ i, ∑ j < i, ∫ (x : Config 13), WK (x i - x j) * ψ x ^ 2) + 156 * ∑ A ∈ range 3, ccs A
  --> c : w = ∑ x ∈ range 14161, ∑ y ∈ range 14161, Kx 0 x y * T.G (x / 119) (x % 119) (y / 119) (y % 119)
  --> y : 2 * ∑ p ∈ range 119, ∑ q ∈ range 119, ∑ r ∈ range 119, ∑ s ∈ range 119, ZS p q r s * T.G p q r s - 56644 * beps ≤ w
  linarith only [a, b, x, y, z, e]
end BN
end
end

-- Module Spin
section
noncomputable section
namespace BN
open Real Finset QM Numerics
section
open QM.CI
def Sec (M a b : ℕ) : Submodule ℝ CI.Vec where
  carrier := {v | ∀ A, v A ≠ 0 → A ⊆ range M ∧ #A = a ∧ ∑ p ∈ A, p % 2 = b}
  zero_mem' := by simp
  add_mem' {u v} hu hv A h := by
    --> ⊢ A ⊆ range M ∧ #A = a ∧ ∑ p ∈ A, p % 2 = b
    by_cases e : u A = 0
    --> e : u A = 0
    exacts [hv A (by simpa [e] using h), hu A e]
  smul_mem' c v hv A h := hv A (right_ne_zero_of_mul h)
theorem cre_sec {M a b p : ℕ} {v : CI.Vec} (h : v ∈ Sec M a b) (hp : p < M) : CI.cre p v ∈ Sec M (a + 1) (b + p % 2) := fun A n => by
  --> ⊢ A ⊆ range M ∧ #A = a + 1 ∧ ∑ p ∈ A, p % 2 = b + p % 2
  rw [CI.cre_apply] at n; split_ifs at n with m; swap; /-> m : p ∉ A;  n : 0 ≠ 0 -/ exact (n rfl).elim
  --> m : p ∈ A;  n : phase p A * v (A.erase p) ≠ 0
  obtain ⟨x, y, z⟩ := h _ (right_ne_zero_of_mul n)
  --> x : A.erase p ⊆ range M;  y : #(A.erase p) = a;  z : ∑ p ∈ A.erase p, p % 2 = b
  refine ⟨?_, ?_, ?_⟩
  --> ⊢ A ⊆ range M
  · rw [← insert_erase m]; /-> ⊢ insert p (A.erase p) ⊆ range M -/ exact insert_subset (mem_range.2 hp) x
  --> ⊢ #A = a + 1
  · rw [← y, card_erase_add_one m]
  --> ⊢ ∑ p ∈ A, p % 2 = b + p % 2
  · rw [← z, sum_erase_add _ _ m]
theorem ann_sec {M a b : ℕ} {v : CI.Vec} (h : v ∈ Sec M a b) (p : ℕ) : CI.ann p v ∈ Sec M (a - 1) (b - p % 2) := fun A n => by
  --> ⊢ A ⊆ range M ∧ #A = a - 1 ∧ ∑ p ∈ A, p % 2 = b - p % 2
  rw [CI.ann_apply] at n; split_ifs at n with m; /-> m : p ∈ A;  n : 0 ≠ 0 -/ exact (n rfl).elim
  --> m : p ∉ A;  n : phase p A * v (insert p A) ≠ 0
  obtain ⟨x, y, z⟩ := h _ (right_ne_zero_of_mul n)
  --> x : insert p A ⊆ range M;  y : #(insert p A) = a;  z : ∑ p ∈ insert p A, p % 2 = b
  rw [card_insert_of_notMem m] at y; rw [sum_insert m] at z
  --> y : #A + 1 = a;  z : p % 2 + ∑ x ∈ A, x % 2 = b
  exact ⟨(subset_insert _ _).trans x, by omega, by omega⟩
theorem sec_sector {M : ℕ} {v : CI.Vec} (h : v ∈ Sec M 13 6) : v ∈ CI.sector M (· % 2) 7 6 := CI.mem_sector.2 fun A n => by
  --> ⊢ A ⊆ range M ∧ #A = 7 + 6 ∧ #({p ∈ A | p % 2 = 0}) = 7 ∧ #({p ∈ A | p % 2 = 1}) = 6
  obtain ⟨x, y, z⟩ := h A n
  --> x : A ⊆ range M;  y : #A = 13;  z : ∑ p ∈ A, p % 2 = 6
  have a : #{p ∈ A | p % 2 = 1} = 6 := by rw [card_filter, ← z]; /-> ⊢ (∑ i ∈ A, if i % 2 = 1 then 1 else 0) = ∑ p ∈ A, p % 2 -/ exact sum_congr rfl fun p _ => by split_ifs <;> omega
  have b := card_filter_add_card_filter_not (s := A) (· % 2 = 1)
  --> b : #({x ∈ A | x % 2 = 1}) + #({a ∈ A | ¬a % 2 = 1}) = #A
  simp only [Nat.mod_two_not_eq_one] at b
  --> b : #({x ∈ A | x % 2 = 1}) + #({x ∈ A | x % 2 = 0}) = #A
  exact ⟨x, y, by omega, a⟩
theorem num_w {M a b : ℕ} {v : CI.Vec} (h : v ∈ Sec M a b) (w : ℕ → ℝ) (c : ℝ) (e : ∀ A, v A ≠ 0 → ∑ p ∈ A, w p = c) (u : CI.Vec) :
    ∑ r ∈ range M, w r * CI.dot M (CI.ann r u) (CI.ann r v) = c * CI.dot M u v := by
  have k (r A) : CI.cre r (CI.ann r v) A = if r ∈ A then v A else 0 := by
    split_ifs with m
    --> m : r ∈ A  ⊢ (cre r) ((ann r) v) A = v A
    · have := congrFun (CI.ann_cre r r v) A
      --> this : (ann r) ((cre r) v) A = ((if r = r then v else 0) - (cre r) ((ann r) v)) A
      rw [CI.ann_apply, if_pos m] at this; simp only [if_true, Pi.sub_apply] at this; /-> this : 0 = v A - (cre r) ((ann r) v) A -/ linarith
    --> m : r ∉ A  ⊢ (cre r) ((ann r) v) A = 0
    · rw [CI.cre_apply, if_neg m]
  have : ∑ r ∈ range M, w r • CI.cre r (CI.ann r v) = c • v := by
    ext A; by_cases z : v A = 0
    --> A : Finset ℕ;  z : v A = 0  ⊢ (∑ r ∈ range M, w r • (cre r) ((ann r) v)) A = (c • v) A
    · simp [k, z]
    --> A : Finset ℕ;  z : ¬v A = 0  ⊢ (∑ r ∈ range M, w r • (cre r) ((ann r) v)) A = (c • v) A
    · simp [k, inter_eq_right.2 (h A z).1, ← e A z, sum_mul]
  rw [← smul_eq_mul, ← map_smul, ← this, map_sum]; refine scongr fun r hr => ?_
  --> r : ℕ;  hr : r < M
  --> ⊢ w r * ((dot M) ((ann r) u)) ((ann r) v) = ((dot M) u) (w r • (cre r) ((ann r) v))
  rw [map_smul, CI.dot_comm u, CI.dot_cre hr, CI.dot_comm]; /-> ⊢ w r * ((dot M) ((ann r) v)) ((ann r) u) = w r • ((dot M) ((ann r) v)) ((ann r) u) -/ rfl
theorem num_all {M a b : ℕ} {v : CI.Vec} (h : v ∈ Sec M a b) (u : CI.Vec) : ∑ r ∈ range M, CI.dot M (CI.ann r u) (CI.ann r v) = a * CI.dot M u v := by
  simpa using num_w h 1 a (fun A n => by simp [(h A n).2.1]) u
theorem sum_two' {V : Type} [AddCommMonoid V] (n : ℕ) (f : ℕ → V) : ∑ p ∈ range (2 * n), f p = ∑ p ∈ range n, (f (2 * p + 0) + f (2 * p + 1)) := by
  induction n with
  --> ⊢ ∑ p ∈ range (2 * 0), f p = ∑ p ∈ range 0, (f (2 * p + 0) + f (2 * p + 1))
  | zero => simp
  --> ih : ∑ p ∈ range (2 * n), f p = ∑ p ∈ range n, (f (2 * p + 0) + f (2 * p + 1))
  --> ⊢ ∑ p ∈ range (2 * (n + 1)), f p = ∑ p ∈ range (n + 1), (f (2 * p + 0) + f (2 * p + 1))
  | succ n ih => rw [Nat.mul_succ, sum_range_succ, sum_range_succ, ih, sum_range_succ, add_assoc]; /-> ⊢ ∑ p ∈ range n, (f (2 * p + 0) + f (2 * p + 1)) + (f (2 * n) + f (2 * n + 1)) = ∑ x ∈ range n, (f (2 * x + 0) + f (2 * x + 1)) + (f (2 * n + 0) + f (2 * n + 1)) -/ rfl
def SpOp (n s t : ℕ) : Module.End ℝ CI.Vec := ∑ k ∈ range n, CI.cre (2 * k + s) * CI.ann (2 * k + t)
theorem ann_Sp {n s p r : ℕ} (hs : s < 2) (hp : p < n) (hr : r < 2) (t : ℕ) (v : CI.Vec) :
    CI.ann (2 * p + r) (SpOp n s t v) = SpOp n s t (CI.ann (2 * p + r) v) + if r = s then CI.ann (2 * p + t) v else 0 := by
  have this (k : ℕ) : 2 * p + r = 2 * k + s ↔ p = k ∧ r = s := by omega
  simp [SpOp, CI.ann_cre, CI.ann_ann (2 * p + r), sum_add_distrib, this, ite_and, hp]; /-> ⊢ (if r = s then (ann (2 * p + t)) v else 0) + ∑ x ∈ range n, (cre (2 * x + s)) ((ann (2 * x + t)) ((ann (2 * p + r)) v)) = ∑ x ∈ range n, (cre (2 * x + s)) ((ann (2 * x + t)) ((ann (2 * p + r)) v)) + … -/ abel
theorem dot_Sp {n s : ℕ} (hs : s < 2) (t : ℕ) (u v : CI.Vec) :
    CI.dot (2 * n) (SpOp n s t u) v = ∑ k ∈ range n, CI.dot (2 * n) (CI.ann (2 * k + t) u) (CI.ann (2 * k + s) v) := by
  simp only [SpOp, LinearMap.sum_apply, map_sum]; /-> ⊢ ∑ d ∈ range n, ((dot (2 * n)) ((cre (2 * d + s) * ann (2 * d + t)) u)) v = … -/ exact scongr fun k hk => CI.dot_cre (by omega) _ _
def Adj (n : ℕ) : Submodule ℝ (CI.Vec →ₗ[ℝ] CI.Vec →ₗ[ℝ] ℝ) where
  carrier := {B | ∀ s < 2, ∀ t < 2, ∀ u v, B (SpOp n s t u) v = B u (SpOp n t s v)}
  zero_mem' := by simp
  add_mem' a b s hs t ht u v := by simp [a s hs t ht, b s hs t ht]
  smul_mem' c B a s hs t ht u v := by simp [a s hs t ht]
theorem adj_dot (n : ℕ) : CI.dot (2 * n) ∈ Adj n := fun s hs t ht u v => by
  --> ⊢ ((dot (2 * n)) ((SpOp n s t) u)) v = ((dot (2 * n)) u) ((SpOp n t s) v)
  rw [CI.dot_comm u, dot_Sp hs, dot_Sp ht]; /-> ⊢ ∑ k ∈ range n, ((dot (2 * n)) ((ann (2 * k + t)) u)) ((ann (2 * k + s)) v) = ∑ k ∈ range n, ((dot (2 * n)) ((ann (2 * k + s)) v)) ((ann (2 * k + t)) u) -/ exact scongr fun _ _ => CI.dot_comm _ _
def spsum (n : ℕ) (B : ℕ → ℕ → CI.Vec →ₗ[ℝ] CI.Vec →ₗ[ℝ] ℝ) : CI.Vec →ₗ[ℝ] CI.Vec →ₗ[ℝ] ℝ :=
  ∑ p ∈ range (2 * n), ∑ q ∈ range (2 * n), kd (p % 2) (q % 2) • (B (p / 2) (q / 2)).compl₁₂ (CI.ann p) (CI.ann q)
theorem adj_sum {n : ℕ} {B : ℕ → ℕ → CI.Vec →ₗ[ℝ] CI.Vec →ₗ[ℝ] ℝ} (h : ∀ p q, B p q ∈ Adj n) : spsum n B ∈ Adj n := by
  simp only [spsum, sum_two', ← sum_add_distrib]
  refine sum_mem fun p hp => sum_mem fun q hq s hs t ht u v => ?_
  --> p : ℕ;  hp : p ∈ range n;  q : ℕ;  hq : q ∈ range n;  s : ℕ;  hs : s < 2;  t : ℕ;  ht : t < 2
  --> u v : Vec  ⊢ (long)
  rw [mem_range] at hp hq
  --> hp : p < n;  hq : q < n  ⊢ (long)
  have a (p : ℕ) : (2 * p + 1) / 2 = p := by omega
  simp only [LinearMap.add_apply, LinearMap.smul_apply, LinearMap.compl₁₂_apply, ann_Sp hs hp two_pos, ann_Sp hs hp one_lt_two, ann_Sp ht hq two_pos, ann_Sp ht hq one_lt_two, map_add, h _ _ s hs t ht]
  interval_cases s <;> interval_cases t <;> simp [kd_eq, a] <;> ring
theorem lo_pos {n : ℕ} {v : CI.Vec} (h : v ∈ Sec (2 * n) 13 5) : 3 * CI.dot (2 * n) v v ≤ CI.dot (2 * n) (SpOp n 1 0 v) (SpOp n 1 0 v) := by
  have a : 0 ≤ CI.dot (2 * n) (SpOp n 0 1 v) (SpOp n 0 1 v) := by rw [CI.dot_apply]; /-> ⊢ 0 ≤ ∑ A ∈ (range (2 * n)).powerset, (SpOp n 0 1) v A * (SpOp n 0 1) v A -/ exact sum_nonneg fun _ _ => mul_self_nonneg _
  refine (le_add_of_nonneg_right a).trans (le_of_eq ?_)
  --> ⊢ 3 * ((dot (2 * n)) v) v + ((dot (2 * n)) ((SpOp n 0 1) v)) ((SpOp n 0 1) v) = …
  rw [← num_w h (fun p => 1 - 2 * ((p % 2 : ℕ) : ℝ)) 3 fun A z => by rw [sum_sub_distrib, ← mul_sum, ← Nat.cast_sum, (h A z).2.2]; /-> A : Finset ℕ;  z : v A ≠ 0  ⊢ ∑ x ∈ A, 1 - 2 * ↑5 = 3 -/ norm_num [(h A z).2.1],
    sum_two', dot_Sp two_pos, dot_Sp one_lt_two, ← sum_add_distrib]
  --> ⊢ ∑ x ∈ range n, ((1 - 2 * ↑((2 * x + 0) % 2)) * ((dot (2 * n)) ((ann (2 * x + 0)) v)) ((ann (2 * x + 0)) v) + (1 - 2 * ↑((2 * x + 1) % 2)) * ((dot (2 * n)) ((ann (2 * x + 1)) v)) ((ann (2 * x + 1)) v) + ((dot (2 * n)) ((ann (2 * x + 1)) v)) ((ann (2 * x + 0)) ((SpOp n 0 1) v))) = ∑ k ∈ range n, ((dot (2 * n)) ((ann (2 * k + 0)) v)) ((ann (2 * k + 1)) ((SpOp n 1 0) v))
  refine scongr fun k hk => ?_
  --> k : ℕ;  hk : k < n
  --> ⊢ (1 - 2 * ↑((2 * k + 0) % 2)) * … ((ann (2 * k + 0)) v) + (1 - 2 * ↑((2 * k + 1) % 2)) * ((dot (2 * n)) ((ann (2 * k + 1)) v)) ((ann (2 * k + 1)) v) + ((dot (2 * n)) ((ann (2 * k + 1)) v)) ((ann (2 * k + 0)) ((SpOp n 0 1) v)) = ((dot (2 * n)) ((ann (2 * k + 0)) v)) …
  rw [ann_Sp two_pos hk two_pos, ann_Sp one_lt_two hk one_lt_two, map_add, map_add, ← adj_dot n 1 one_lt_two 0 two_pos, CI.dot_comm (SpOp _ _ _ _)]
  --> ⊢ … + (… ((SpOp n 1 0) ((ann (2 * k + 1)) v)) + ((dot (2 * n)) ((ann (2 * k + 1)) v)) (if 0 = 0 then (ann (2 * k + 1)) v else 0)) = ((dot (2 * n)) ((ann (2 * k + 0)) v)) ((SpOp n 1 0) ((ann (2 * k + 1)) v)) + ((dot (2 * n)) ((ann (2 * k + 0)) v)) (if 1 = 1 then (ann (2 * k + 0)) v else 0)
  simp; /-> ⊢ ((dot (2 * n)) ((ann (2 * k)) v)) ((ann (2 * k)) v) + (1 - 2) * … + (((dot (2 * n)) ((ann (2 * k)) v)) … + … ((ann (2 * k + 1)) v)) = ((dot (2 * n)) ((ann (2 * k)) v)) … + ((dot (2 * n)) ((ann (2 * k)) v)) ((ann (2 * k)) v) -/ ring
theorem sp_sec {n s b : ℕ} {v : CI.Vec} (h : v ∈ Sec (2 * n) 13 b) (hs : s < 2) (t : ℕ) : SpOp n s t v ∈ Sec (2 * n) 13 (b - t % 2 + s % 2) := by
  rw [SpOp, LinearMap.sum_apply]; refine sum_mem fun k hk => ?_
  --> k : ℕ;  hk : k ∈ range n
  --> ⊢ (cre (2 * k + s) * ann (2 * k + t)) v ∈ Sec (2 * n) 13 (b - t % 2 + s % 2)
  simpa using cre_sec (p := 2 * k + s) (ann_sec h (2 * k + t)) (by simp at hk; /-> hk : k < n  ⊢ 2 * k + s < 2 * n -/ omega)
theorem sec_min {M a b : ℕ} (Q : CI.Vec →ₗ[ℝ] CI.Vec →ₗ[ℝ] ℝ) (c : Continuous fun v => Q v v) {v : CI.Vec} (h : v ∈ Sec M a b) (n : Q v v < 0) :
    ∃ u ∈ Sec M a b, CI.dot M u u = 1 ∧ Q u u < 0 ∧ ∀ w ∈ Sec M a b, Q u u * CI.dot M w w ≤ Q w w := by
  have p (w : CI.Vec) : 0 ≤ CI.dot M w w := by rw [CI.dot_apply]; /-> ⊢ 0 ≤ ∑ A ∈ (range M).powerset, w A * w A -/ exact sum_nonneg fun _ _ => mul_self_nonneg _
  have le (w) (h : w ∈ Sec M a b) (A) : w A * w A ≤ CI.dot M w w := by
    by_cases z : w A = 0; /-> z : w A = 0 -/ simpa [z] using p w
    --> z : ¬w A = 0
    rw [CI.dot_apply]; /-> ⊢ w A * w A ≤ ∑ A ∈ (range M).powerset, w A * w A -/ exact single_le_sum (f := fun A => w A * w A) (fun _ _ => mul_self_nonneg _) (mem_powerset.2 (h A z).1)
  have K : IsCompact {w | w ∈ Sec M a b ∧ CI.dot M w w = 1} := by
    refine (isCompact_Icc (a := (-1 : CI.Vec)) (b := 1)).of_isClosed_subset (.and ?_ (isClosed_eq (by simp only [CI.dot_apply]; fun_prop) continuous_const)) fun w hw => ?_
    --> ⊢ IsClosed {x | x ∈ Sec M a b}
    · show IsClosed {v : CI.Vec | ∀ A, v A ≠ 0 → _}
      --> ⊢ IsClosed {v | ∀ (A : Finset ℕ), v A ≠ 0 → A ⊆ range M ∧ #A = a ∧ ∑ p ∈ A, p % 2 = b}
      rw [Set.setOf_forall]; /-> ⊢ IsClosed (⋂ i, {x | x i ≠ 0 → i ⊆ range M ∧ #i = a ∧ ∑ p ∈ i, p % 2 = b}) -/ exact isClosed_iInter fun A => isClosed_imp (isOpen_ne_fun (by fun_prop) (by fun_prop)) isClosed_const
    --> w : Vec;  hw : w ∈ {w | w ∈ Sec M a b ∧ ((dot M) w) w = 1}  ⊢ w ∈ Set.Icc (-1) 1
    · have this (A) := abs_le.1 (abs_le_one_iff_mul_self_le_one.2 ((le w hw.1 A).trans hw.2.le))
      --> this : ∀ (A : Finset ℕ), -1 ≤ w A ∧ w A ≤ 1
      exact ⟨fun A => (this A).1, fun A => (this A).2⟩
  have sc (w) (h : w ∈ Sec M a b) : w = 0 ∨ ∃ t : ℝ, ∃ u, (u ∈ Sec M a b ∧ CI.dot M u u = 1) ∧ w = t • u := by
    rcases (p w).eq_or_lt with z | z
    --> z : 0 = ((dot M) w) w
    · left; ext A; /-> A : Finset ℕ  ⊢ w A = 0 A -/ exact mul_self_eq_zero.1 (le_antisymm (z ▸ le w h A) (mul_self_nonneg _))
    --> z : 0 < ((dot M) w) w
    have s := sqrt_pos.2 z
    --> s : 0 < √(((dot M) w) w)
    refine .inr ⟨√(CI.dot M w w), (√(CI.dot M w w))⁻¹ • w, ⟨Submodule.smul_mem _ _ h, ?_⟩, (smul_inv_smul₀ s.ne' _).symm⟩
    --> ⊢ ((dot M) ((√(((dot M) w) w))⁻¹ • w)) ((√(((dot M) w) w))⁻¹ • w) = 1
    simp only [map_smul, LinearMap.smul_apply, smul_eq_mul]; field_simp; /-> ⊢ ((dot M) w) w = √(((dot M) w) w) ^ 2 -/ exact (sq_sqrt z.le).symm
  obtain rfl | ⟨_, x, hx, -⟩ := sc v h; /-> h : 0 ∈ Sec M a b;  n : (Q 0) 0 < 0 -/ simp at n
  --> w✝ : ℝ;  x : Vec;  hx : x ∈ Sec M a b ∧ ((dot M) x) x = 1
  obtain ⟨u, hu, m⟩ := K.exists_isMinOn ⟨x, hx⟩ c.continuousOn
  --> u : Vec;  hu : u ∈ {w | w ∈ Sec M a b ∧ ((dot M) w) w = 1}
  --> m : IsMinOn (fun v => (Q v) v) {w | w ∈ Sec M a b ∧ ((dot M) w) w = 1} u
  have this (w) (hw : w ∈ Sec M a b) : Q u u * CI.dot M w w ≤ Q w w := by
    obtain rfl | ⟨t, x, hx, rfl⟩ := sc w hw; /-> hw : 0 ∈ Sec M a b  ⊢ (Q u) u * ((dot M) 0) 0 ≤ (Q 0) 0 -/ simp
    --> hx✝ : x✝ ∈ Sec M a b ∧ ((dot M) x✝) x✝ = 1;  t : ℝ;  hw : t • x ∈ Sec M a b
    --> ⊢ (Q u) u * ((dot M) (t • x)) (t • x) ≤ (Q (t • x)) (t • x)
    have : Q u u ≤ Q x x := m hx
    simp only [map_smul, LinearMap.smul_apply, smul_eq_mul, hx.2]; /-> ⊢ (Q u) u * (t * (t * 1)) ≤ t * (t * (Q x) x) -/ nlinarith [mul_self_nonneg t]
  exact ⟨u, hu.1, hu.2, by nlinarith [this v h, p v], this⟩
/-- A state with spin projection 3/2 gives one with projection 1/2. -/
theorem spin_lower {n : ℕ} {c : ℝ} {h : ℕ → ℕ → ℝ} {g : ℕ → ℕ → ℕ → ℕ → ℝ} {v : CI.Vec} (hv : v ∈ Sec (2 * n) 13 5)
    (e : CI.element (2 * n) (· % 2) c (fun p q => h (p / 2) (q / 2)) (fun p q r s => g (p / 2) (q / 2) (r / 2) (s / 2)) v v < 0) :
    ∃ u ∈ Sec (2 * n) 13 6, CI.element (2 * n) (· % 2) c (fun p q => h (p / 2) (q / 2)) (fun p q r s => g (p / 2) (q / 2) (r / 2) (s / 2)) u u < 0 := by
  obtain ⟨Q, A, E⟩ : ∃ Q ∈ Adj n, ∀ v, CI.element (2 * n) (· % 2) c (fun p q => h (p / 2) (q / 2)) (fun p q r s => g (p / 2) (q / 2) (r / 2) (s / 2)) v v = Q v v := by
    have d (c : ℝ) := (Adj n).smul_mem c (adj_dot n)
    --> d : ∀ (c : ℝ), c • dot (2 * n) ∈ Adj n
    refine ⟨_, add_mem (add_mem (d c) (adj_sum fun p q => d (h p q))) ((Adj n).smul_mem (2 : ℝ)⁻¹ (adj_sum fun p q => adj_sum fun r s => d (g p q r s))), fun v => ?_⟩
    --> hv : v✝ ∈ Sec (2 * n) 13 5
    --> e : element (2 * n) (fun x => x % 2) c (fun p q => h (p / 2) (q / 2)) … v✝ v✝ < 0
    --> ⊢ … = (((c • dot (2 * n) + spsum n fun p q => h p q • dot (2 * n)) + 2⁻¹ • spsum n fun p q => spsum n fun r s => g p q r s • dot (2 * n)) v) v
    simp only [CI.element, spsum, LinearMap.add_apply, LinearMap.smul_apply, LinearMap.sum_apply, LinearMap.compl₁₂_apply, smul_eq_mul, inv_mul_eq_div, kd_eq]
    congr 2 <;> refine scongr fun p _ => scongr fun q _ => ?_ <;> by_cases z : p % 2 = q % 2 <;> simp [z]
  have ca (p) : Continuous fun v : CI.Vec => CI.ann p v := continuous_pi fun A => by simp only [CI.ann_apply]; /-> p : ℕ;  A : Finset ℕ  ⊢ Continuous fun a => if p ∈ A then 0 else phase p A * a (insert p A) -/ split_ifs <;> fun_prop
  have cd {f g : CI.Vec → CI.Vec} (a : Continuous f) (b : Continuous g) : Continuous fun v => CI.dot (2 * n) (f v) (g v) := by simp only [CI.dot_apply]; /-> ⊢ Continuous fun v => ∑ A ∈ (range (2 * n)).powerset, f v A * g v A -/ fun_prop
  have C : Continuous fun v => Q v v := by
    simp only [← E, CI.element]
    exact ((continuous_const.mul (cd continuous_id continuous_id)).add (continuous_finset_sum _ fun p _ => continuous_finset_sum _ fun q _ => continuous_const.mul (cd (ca p) (ca q)))).add
      (.div_const (continuous_finset_sum _ fun p _ => continuous_finset_sum _ fun q _ => continuous_finset_sum _ fun r _ => continuous_finset_sum _ fun s _ =>
        continuous_const.mul (cd ((ca r).comp (ca p)) ((ca s).comp (ca q)))) _)
  simp only [E] at e ⊢
  --> e : (Q v) v < 0  ⊢ ∃ u ∈ Sec (2 * n) 13 6, (Q u) u < 0
  obtain ⟨u, hu, o, ng, m⟩ := sec_min Q C hv e
  --> u : Vec;  hu : u ∈ Sec (2 * n) 13 5;  o : ((dot (2 * n)) u) u = 1;  ng : (Q u) u < 0
  --> m : ∀ w ∈ Sec (2 * n) 13 5, (Q u) u * ((dot (2 * n)) w) w ≤ (Q w) w
  have l := sp_sec hu one_lt_two 0
  --> l : (SpOp n 1 0) u ∈ Sec (2 * n) 13 (5 - 0 % 2 + 1 % 2)
  refine ⟨_, l, ?_⟩
  --> ⊢ (Q ((SpOp n 1 0) u)) ((SpOp n 1 0) u) < 0
  have p := lo_pos hu
  --> p : 3 * ((dot (2 * n)) u) u ≤ ((dot (2 * n)) ((SpOp n 1 0) u)) ((SpOp n 1 0) u)
  have a1 := A 0 two_pos 1 one_lt_two (SpOp n 1 0 u) u; have a2 := A 1 one_lt_two 0 two_pos u (SpOp n 1 0 u)
  --> a1 : (Q ((SpOp n 0 1) ((SpOp n 1 0) u))) u = (Q ((SpOp n 1 0) u)) ((SpOp n 1 0) u)
  --> a2 : (Q ((SpOp n 1 0) u)) ((SpOp n 1 0) u) = (Q u) ((SpOp n 0 1) ((SpOp n 1 0) u))
  have b1 := adj_dot n 0 two_pos 1 one_lt_two (SpOp n 1 0 u) u; have b2 := adj_dot n 1 one_lt_two 0 two_pos u (SpOp n 1 0 u)
  --> b1 : ((dot (2 * n)) ((SpOp n 0 1) ((SpOp n 1 0) u))) u = ((dot (2 * n)) ((SpOp n 1 0) u)) ((SpOp n 1 0) u)
  --> b2 : ((dot (2 * n)) ((SpOp n 1 0) u)) ((SpOp n 1 0) u) = ((dot (2 * n)) u) ((SpOp n 0 1) ((SpOp n 1 0) u))
  have w := sp_sec l two_pos 1
  --> w : (SpOp n 0 1) ((SpOp n 1 0) u) ∈ Sec (2 * n) 13 (5 - 0 % 2 + 1 % 2 - 1 % 2 + 0 % 2)
  generalize SpOp n 1 0 u = x at *
  --> x : Vec;  l : x ∈ Sec (2 * n) 13 (5 - 0 % 2 + 1 % 2)
  --> p : 3 * ((dot (2 * n)) u) u ≤ ((dot (2 * n)) x) x;  a1 : (Q ((SpOp n 0 1) x)) u = (Q x) x
  --> a2 : (Q x) x = (Q u) ((SpOp n 0 1) x);  b1 : ((dot (2 * n)) ((SpOp n 0 1) x)) u = ((dot (2 * n)) x) x
  --> b2 : ((dot (2 * n)) x) x = ((dot (2 * n)) u) ((SpOp n 0 1) x)
  --> w : (SpOp n 0 1) x ∈ Sec (2 * n) 13 (5 - 0 % 2 + 1 % 2 - 1 % 2 + 0 % 2)  ⊢ (Q x) x < 0
  generalize SpOp n 0 1 x = y at *
  --> y : Vec;  a1 : (Q y) u = (Q x) x;  a2 : (Q x) x = (Q u) y
  --> b1 : ((dot (2 * n)) y) u = ((dot (2 * n)) x) x;  b2 : ((dot (2 * n)) x) x = ((dot (2 * n)) u) y
  --> w : y ∈ Sec (2 * n) 13 (5 - 0 % 2 + 1 % 2 - 1 % 2 + 0 % 2)
  have := discrim_le_zero (a := Q y y - Q u u * CI.dot (2 * n) y y) (b := 2 * (Q x x - Q u u * CI.dot (2 * n) x x)) (c := 0) fun t => by
    --> t : ℝ
    --> ⊢ 0 ≤ ((Q y) y - (Q u) u * ((dot (2 * n)) y) y) * (t * t) + 2 * ((Q x) x - (Q u) u * ((dot (2 * n)) x) x) * t + 0
    have := m (u + t • y) (add_mem hu (Submodule.smul_mem _ t w))
    --> this : (Q u) u * ((dot (2 * n)) (u + t • y)) (u + t • y) ≤ (Q (u + t • y)) (u + t • y)
    simp only [map_add, map_smul, LinearMap.add_apply, LinearMap.smul_apply, smul_eq_mul, o, a1, ← a2, b1, ← b2] at this
    --> this : (Q u) u * (1 + t * ((dot (2 * n)) x) x + t * (((dot (2 * n)) x) x + t * ((dot (2 * n)) y) y)) ≤ (Q u) u + t * (Q x) x + t * ((Q x) x + t * (Q y) y)
    linarith
  --> this : discrim ((Q y) y - (Q u) u * ((dot (2 * n)) y) y) (2 * ((Q x) x - (Q u) u * ((dot (2 * n)) x) x)) 0 ≤ 0
  simp [discrim] at this; rw [o] at p; /-> p : 3 * 1 ≤ ((dot (2 * n)) x) x;  this : (Q x) x - (Q u) u * ((dot (2 * n)) x) x = 0 -/ nlinarith
end
end BN
end
end

-- Module Det
def Det.Facts : Prop :=
  (∀ «I» : ℕ, «I» < (Numerics.«cnd») → (((∑ «i» ∈ Finset.range (13 : ℕ), ((Numerics.«cio» «I» «i») % (2 : ℕ))) = (Numerics.«cdown»)) ∧ (∀ «i» : ℕ, «i» < (13 : ℕ) → (((Numerics.«cio» «I» «i») < ((2 : ℕ) * (Numerics.«cno»))) ∧ (∀ «j» : ℕ, «j» < «i» → ((Numerics.«cio» «I» «j») … (the rest restates the numerics in Lean)
section
noncomputable section
namespace BN
open Real Finset QM Numerics
attribute [local irreducible] cms24 cinv
def dket : ℕ → (ℕ → ℕ) → CI.Vec
  | 0, _ => CI.basis ∅
  | n + 1, f => CI.cre (f 0) (dket n fun k => f (k + 1))
theorem ann_dket (p n : ℕ) (f : ℕ → ℕ) : CI.ann p (dket n f) = ∑ i ∈ range n, (kd (f i) p * (-1) ^ i) • dket (n - 1) fun k => f (skp i k) := by
  induction n generalizing f with
  --> ⊢ (CI.ann p) (dket 0 f) = ∑ i ∈ range 0, (kd (f i) p * (-1) ^ i) • dket (0 - 1) fun k => f (skp i k)
  | zero => simp [dket, CI.ann_basis]
  | succ n ih =>
    --> ih : ∀ (f : ℕ → ℕ), (CI.ann p) (dket n f) = ∑ i ∈ range n, (kd (f i) p * (-1) ^ i) • dket (n - 1) fun k => f (skp i k)
    --> ⊢ (CI.ann p) (dket (n + 1) f) = ∑ i ∈ range (n + 1), (kd (f i) p * (-1) ^ i) • dket (n + 1 - 1) fun k => f (skp i k)
    rw [dket, CI.ann_cre, ih, sum_range_succ', sub_eq_neg_add, map_sum, ← sum_neg_distrib]; congr 1
    --> ⊢ ∑ x ∈ range n, -(CI.cre (f 0)) ((kd (f (x + 1)) p * (-1) ^ x) • dket (n - 1) fun k => f (skp x k + 1)) = ∑ k ∈ range n, (kd (f (k + 1)) p * (-1) ^ (k + 1)) • dket (n + 1 - 1) fun k_1 => f (skp (k + 1) k_1)
    · refine sum_congr rfl fun i hi => ?_
      --> i : ℕ;  hi : i ∈ range n
      --> ⊢ -(CI.cre (f 0)) ((kd (f (i + 1)) p * (-1) ^ i) • dket (n - 1) fun k => f (skp i k + 1)) = (kd (f (i + 1)) p * (-1) ^ (i + 1)) • dket (n + 1 - 1) fun k => f (skp (i + 1) k)
      obtain _ | n := n; /-> ih : ∀ (f : ℕ → ℕ), (CI.ann p) (dket 0 f) = ∑ i ∈ range 0, (kd (f i) p * (-1) ^ i) • dket (0 - 1) fun k => f (skp i k);  hi : i ∈ range 0  ⊢ -(CI.cre (f 0)) ((kd (f (i + 1)) p * (-1) ^ i) • dket (0 - 1) fun k => f (skp i k + 1)) = (kd (f (i + 1)) p * (-1) ^ (i + 1)) • dket (0 + 1 - 1) fun k => f (skp (i + 1) k) -/ simp at hi
      --> ih : ∀ (f : ℕ → ℕ), (CI.ann p) (dket (n + 1) f) = ∑ i ∈ range (n + 1), (kd (f i) p * (-1) ^ i) • dket (n + 1 - 1) fun k => f (skp i k)
      --> hi : i ∈ range (n + 1)
      --> ⊢ -(CI.cre (f 0)) ((kd (f (i + 1)) p * (-1) ^ i) • dket (n + 1 - 1) fun k => f (skp i k + 1)) = (kd (f (i + 1)) p * (-1) ^ (i + 1)) • dket (n + 1 + 1 - 1) fun k => f (skp (i + 1) k)
      have this (k) : skp (i + 1) (k + 1) = skp i k + 1 := by unfold skp; /-> ⊢ (if k + 1 < i + 1 then k + 1 else k + 1 + 1) = (if k < i then k else k + 1) + 1 -/ split_ifs <;> omega
      simp [dket, this, pow_succ, show skp (i + 1) 0 = 0 by simp [skp]]
    --> ⊢ (if p = f 0 then dket n fun k => f (k + 1) else 0) = (kd (f 0) p * (-1) ^ 0) • dket (n + 1 - 1) fun k => f (skp 0 k)
    · simp [skp, kd_eq, eq_comm]
theorem dket_sec {M n : ℕ} {f : ℕ → ℕ} (h : ∀ i < n, f i < M) : dket n f ∈ Sec M n (∑ i ∈ range n, f i % 2) := by
  induction n generalizing f with
  --> h : ∀ i < 0, f i < M  ⊢ dket 0 f ∈ Sec M 0 (∑ i ∈ range 0, f i % 2)
  | zero => intro A h; /-> A : Finset ℕ;  h : dket 0 f A ≠ 0  ⊢ A ⊆ range M ∧ #A = 0 ∧ ∑ p ∈ A, p % 2 = ∑ i ∈ range 0, f i % 2 -/ simp_all [dket, CI.basis, Pi.single_apply]
  --> ih : ∀ {f : ℕ → ℕ}, (∀ i < n, f i < M) → dket n f ∈ Sec M n (∑ i ∈ range n, f i % 2)
  --> h : ∀ i < n + 1, f i < M  ⊢ dket (n + 1) f ∈ Sec M (n + 1) (∑ i ∈ range (n + 1), f i % 2)
  | succ n ih => rw [sum_range_succ']; /-> ⊢ dket (n + 1) f ∈ Sec M (n + 1) (∑ k ∈ range n, f (k + 1) % 2 + f 0 % 2) -/ exact cre_sec (ih fun i hi => h _ (by omega)) (h 0 (by omega))
def Srt (M n : ℕ) (f : ℕ → ℕ) : Prop := ∀ i < n, f i < M ∧ ∀ j < i, f j < f i
theorem Srt.skp {M n : ℕ} {f : ℕ → ℕ} (h : Srt M (n + 1) f) (a : ℕ) : Srt M n fun k => f (skp a k) := fun i hi => by
  have := h (Numerics.skp a i) (by unfold Numerics.skp; split_ifs <;> omega)
  exact ⟨this.1, fun j hj => this.2 _ (by unfold Numerics.skp; split_ifs <;> omega)⟩
theorem dot_dket {M n : ℕ} {f g : ℕ → ℕ} (a : Srt M n f) (b : Srt M n g) : CI.dot M (dket n f) (dket n g) = ∏ k ∈ range n, kd (f k) (g k) := by
  have z {p n f} (h : ∀ i < n, p < f i) : CI.ann p (dket n f) = 0 := by
    rw [ann_dket]; /-> ⊢ (∑ i ∈ range n, (kd (f i) p * (-1) ^ i) • dket (n - 1) fun k => f (skp i k)) = 0 -/ exact sum_eq_zero fun i hi => by simp [kd_ne (h i (mem_range.1 hi)).ne']
  induction n generalizing f g with
  --> a : Srt M 0 f;  b : Srt M 0 g  ⊢ ((CI.dot M) (dket 0 f)) (dket 0 g) = ∏ k ∈ range 0, kd (f k) (g k)
  | zero => rw [dket, dket, CI.dot_basis (by simp)]; /-> ⊢ CI.basis ∅ ∅ = ∏ k ∈ range 0, kd (f k) (g k) -/ simp [CI.basis]
  | succ n ih =>
    --> ih : ∀ {f g : ℕ → ℕ}, Srt M n f → Srt M n g → ((CI.dot M) (dket n f)) (dket n g) = ∏ k ∈ range n, kd (f k) (g k)
    --> a : Srt M (n + 1) f;  b : Srt M (n + 1) g
    --> ⊢ ((CI.dot M) (dket (n + 1) f)) (dket (n + 1) g) = ∏ k ∈ range (n + 1), kd (f k) (g k)
    have l {f g} (a : Srt M (n + 1) f) (b : Srt M (n + 1) g) (h : f 0 < g 0) : CI.dot M (dket (n + 1) f) (dket (n + 1) g) = 0 := by
      rw [dket, CI.dot_cre (a 0 (by omega)).1, z, map_zero]
      --> ⊢ ∀ i < n + 1, f 0 < g i
      rintro (_ | i) hi; /-> hi : 0 < n + 1  ⊢ f 0 < g 0 -/ exacts [h, h.trans ((b _ hi).2 0 (by omega))]
    rw [prod_range_succ']
    --> ⊢ ((CI.dot M) (dket (n + 1) f)) (dket (n + 1) g) = (∏ k ∈ range n, kd (f (k + 1)) (g (k + 1))) * kd (f 0) (g 0)
    rcases lt_trichotomy (f 0) (g 0) with h | h | h
    --> h : f 0 < g 0
    · rw [l a b h, kd_ne h.ne, mul_zero]
    --> h : f 0 = g 0
    · rw [dket, dket, CI.dot_cre (a 0 (by omega)).1, h, CI.ann_cre, z fun i hi => (b (i + 1) (by omega)).2 0 (by omega)]
      --> ⊢ ((CI.dot M) (dket n fun k => f (k + 1))) ((if g 0 = g 0 then dket n fun k => g (k + 1) else 0) - (CI.cre (g 0)) 0) = … * kd (g 0) (g 0)
      simpa [skp, kd_self] using ih (a.skp 0) (b.skp 0)
    --> h : g 0 < f 0
    · rw [CI.dot_comm, l b a h, kd_ne h.ne', mul_zero]
theorem ann2_dket (p r : ℕ) (f : ℕ → ℕ) : CI.ann r (CI.ann p (dket 13 f)) = ∑ i ∈ range 13, ∑ j ∈ range i,
    ((-1) ^ (i + j) * (kd (f i) p * kd (f j) r - kd (f j) p * kd (f i) r)) • dket 11 fun k => f (skp i (skp j k)) := by
  have tri (T : ℕ → ℕ → CI.Vec) (n) : ∑ i ∈ range (n + 1), ∑ j ∈ range n, T i j = ∑ i ∈ range (n + 1), ∑ j ∈ range i, (T i j + T j (i - 1)) := by
    induction n with
    --> ⊢ ∑ i ∈ range (0 + 1), ∑ j ∈ range 0, T i j = ∑ i ∈ range (0 + 1), ∑ j ∈ range i, (T i j + T j (i - 1))
    | zero => simp
    --> ih : ∑ i ∈ range (n + 1), ∑ j ∈ range n, T i j = ∑ i ∈ range (n + 1), ∑ j ∈ range i, (T i j + T j (i - 1))
    --> ⊢ ∑ i ∈ range (n + 1 + 1), ∑ j ∈ range (n + 1), T i j = ∑ i ∈ range (n + 1 + 1), …
    | succ n ih => rw [sum_range_succ, sum_range_succ _ (n + 1), ← ih]; simp only [sum_range_succ (T _), sum_add_distrib, Nat.add_sub_cancel]; /-> ⊢ ∑ x ∈ range (n + 1), ∑ j ∈ range n, T x j + ∑ x ∈ range (n + 1), T x n + (∑ j ∈ range n, T (n + 1) j + T (n + 1) n) = ∑ x ∈ range (n + 1), ∑ j ∈ range n, T x j + (∑ j ∈ range n, T (n + 1) j + T (n + 1) n + ∑ x ∈ range (n + 1), T x n) -/ abel
  simp only [ann_dket, map_sum, map_smul, smul_sum, smul_smul]
  --> ⊢ (∑ x ∈ range 13, ∑ x_1 ∈ range (13 - 1), (kd (f x) p * (-1) ^ x * (kd (f (skp x x_1)) r * (-1) ^ x_1)) • dket (13 - 1 - 1) fun k => f (skp x (skp x_1 k))) = …
  refine (tri _ 12).trans (sum_congr rfl fun i _ => sum_congr rfl fun j hj => ?_)
  --> i : ℕ;  x✝ : i ∈ range 13;  j : ℕ;  hj : j ∈ range i
  --> ⊢ (((kd (f i) p * (-1) ^ i * (kd (f (skp i j)) r * (-1) ^ j)) • dket (13 - 1 - 1) fun k => f (skp i (skp j k))) + (kd (f j) p * (-1) ^ j * (kd (f (skp j (i - 1))) r * (-1) ^ (i - 1))) • dket (13 - 1 - 1) fun k => f (skp j (skp (i - 1) k))) = …
  rw [mem_range] at hj
  --> hj : j < i
  obtain _ | i := i; /-> x✝ : 0 ∈ range 13;  hj : j < 0  ⊢ (((kd (f 0) p * (-1) ^ 0 * (kd (f (skp 0 j)) r * (-1) ^ j)) • dket (13 - 1 - 1) fun k => f (skp 0 (skp j k))) + (kd (f j) p * (-1) ^ j * (kd (f (skp j (0 - 1))) r * (-1) ^ (0 - 1))) • dket (13 - 1 - 1) fun k => f (skp j (skp (0 - 1) k))) = ((-1) ^ (0 + j) * (kd (f 0) p * kd (f j) r - kd (f j) p * kd (f 0) r)) • dket 11 fun k => f (skp 0 (skp j k)) -/ omega
  --> x✝ : i + 1 ∈ range 13;  hj : j < i + 1
  --> ⊢ (((kd (f (i + 1)) p * (-1) ^ (i + 1) * (kd (f (skp (i + 1) j)) r * (-1) ^ j)) • dket (13 - 1 - 1) fun k => f (skp (i + 1) (skp j k))) + (kd (f j) p * (-1) ^ j * (kd (f (skp j (i + 1 - 1))) r * (-1) ^ (i + 1 - 1))) • dket (13 - 1 - 1) fun k => f (skp j (skp (i + 1 - 1) k))) = ((-1) ^ (i + 1 + j) * (kd (f (i + 1)) p * kd (f j) r - kd (f j) p * kd (f (i + 1)) r)) • dket 11 fun k => f (skp (i + 1) (skp j k))
  have a (k) : skp j (skp i k) = skp (i + 1) (skp j k) := by unfold skp; /-> ⊢ (if (if k < i then k else k + 1) < j then if k < i then k else k + 1 else (if k < i then k else k + 1) + 1) = if (if k < j then k else k + 1) < i + 1 then if k < j then k else k + 1 else (if k < j then k else k + 1) + 1 -/ split_ifs <;> omega
  simp only [Nat.add_sub_cancel, a, show skp (i + 1) j = j from if_pos hj, show skp j i = i + 1 from if_neg (by omega), ← add_smul]
  --> ⊢ ((kd (f (i + 1)) p * (-1) ^ (i + 1) * (kd (f j) r * (-1) ^ j) + kd (f j) p * (-1) ^ j * (kd (f (i + 1)) r * (-1) ^ i)) • …) = …
  congr 1; /-> ⊢ … + … = (-1) ^ (i + 1 + j) * … -/ ring
def civ : CI.Vec := ∑ I ∈ range cnd, cic I • dket 13 (cio I)
def enk (k : ℕ) : CI.Vec := dket 11 (crest (cms24 k))
theorem civ_sec (H : Det.Facts) : civ ∈ Sec (2 * cno) 13 cdown := sum_mem fun I hI => Submodule.smul_mem _ _ <| by
  --> ⊢ dket 13 (cio I) ∈ Sec (2 * cno) 13 cdown
  have := H.1 I (mem_range.1 hI)
  --> this : ∑ i ∈ range 13, cio I i % 2 = cdown ∧ ∀ i < 13, cio I i < 2 * cno ∧ ∀ j < i, cio I j < cio I i
  rw [← this.1]; /-> ⊢ dket 13 (cio I) ∈ Sec (2 * cno) 13 (∑ i ∈ range 13, cio I i % 2) -/ exact dket_sec fun i hi => (this.2 i hi).1
theorem en_ok (H : Det.Facts) {k : ℕ} (h : k < 78 * cnd) : enP k < 2 * cno ∧ enR k < 2 * cno ∧ Srt (2 * cno) 11 (crest (cms24 k)) := by
  obtain ⟨a, b, c, -⟩ := H.2.2.1 k h
  --> a : enI k < cnd;  b : eni k < 13;  c : enj k < eni k
  have s : Srt (2 * cno) 13 (cio (enI k)) := (H.1 _ a).2
  exact ⟨(s _ b).1, (s _ (c.trans b)).1, (s.skp (eni k)).skp (enj k)⟩
theorem ann2_civ (H : Det.Facts) (p r : ℕ) : CI.ann r (CI.ann p civ) = ∑ k ∈ range (78 * cnd), (enw k * (kd (enP k) p * kd (enR k) r - kd (enR k) p * kd (enP k) r)) • enk k := by
  simp only [civ, map_sum, map_smul, ann2_dket, smul_sum, smul_smul]
  --> ⊢ (∑ x ∈ range cnd, ∑ x_1 ∈ range 13, ∑ x_2 ∈ range x_1, (cic x * ((-1) ^ (x_1 + x_2) * (kd (cio x x_1) p * kd (cio x x_2) r - kd (cio x x_2) p * kd (cio x x_1) r))) • dket 11 fun k => cio x (skp x_1 (skp x_2 k))) = …
  rw [sum_sigma', sum_sigma']; symm
  --> ⊢ … = ∑ x ∈ ((range cnd).sigma fun x => range 13).sigma fun x => range x.snd, (cic x.fst.fst * ((-1) ^ (x.fst.snd + x.snd) * (kd (cio x.fst.fst x.fst.snd) p * kd (cio x.fst.fst x.snd) r - kd (cio x.fst.fst x.snd) p * kd (cio x.fst.fst x.fst.snd) r))) • dket 11 fun k => cio x.fst.fst (skp x.fst.snd (skp x.snd k))
  refine sum_nbij' (fun k => ⟨⟨enI k, eni k⟩, enj k⟩) (fun x => cpos x.1.1 x.1.2 x.2) ?_ ?_ ?_ ?_ ?_ <;> simp only [mem_sigma, mem_range]
  --> ⊢ ∀ a < 78 * cnd, (enI a < cnd ∧ eni a < 13) ∧ enj a < eni a
  · intro k h; have := H.2.2.1 k h; /-> k : ℕ;  h : k < 78 * cnd;  this : enI k < cnd ∧ eni k < 13 ∧ enj k < eni k ∧ cpos (enI k) (eni k) (enj k) = k  ⊢ (enI k < cnd ∧ eni k < 13) ∧ enj k < eni k -/ exact ⟨⟨this.1, this.2.1⟩, this.2.2.1⟩
  --> ⊢ ∀ (a : (_ : (_ : ℕ) × ℕ) × ℕ), (a.fst.fst < cnd ∧ a.fst.snd < 13) ∧ a.snd < a.fst.snd → cpos a.fst.fst a.fst.snd a.snd < 78 * cnd
  · intro x h; /-> x : (_ : (_ : ℕ) × ℕ) × ℕ;  h : (x.fst.fst < cnd ∧ x.fst.snd < 13) ∧ x.snd < x.fst.snd  ⊢ cpos x.fst.fst x.fst.snd x.snd < 78 * cnd -/ exact (H.2.1 _ h.1.1 _ h.1.2 _ h.2).1
  --> ⊢ ∀ a < 78 * cnd, cpos (enI a) (eni a) (enj a) = a
  · intro k h; /-> k : ℕ;  h : k < 78 * cnd  ⊢ cpos (enI k) (eni k) (enj k) = k -/ exact (H.2.2.1 k h).2.2.2
  --> ⊢ ∀ (a : (_ : (_ : ℕ) × ℕ) × ℕ), (a.fst.fst < cnd ∧ a.fst.snd < 13) ∧ a.snd < a.fst.snd → ⟨⟨enI (cpos a.fst.fst a.fst.snd a.snd), eni (cpos a.fst.fst a.fst.snd a.snd)⟩, enj (cpos a.fst.fst a.fst.snd a.snd)⟩ = a
  · intro x h; obtain ⟨-, a, b, c⟩ := H.2.1 _ h.1.1 _ h.1.2 _ h.2; /-> x : (_ : (_ : ℕ) × ℕ) × ℕ;  h : (x.fst.fst < cnd ∧ x.fst.snd < 13) ∧ x.snd < x.fst.snd;  a : enI (cpos x.fst.fst x.fst.snd x.snd) = x.fst.fst;  b : eni (cpos x.fst.fst x.fst.snd x.snd) = x.fst.snd;  c : enj (cpos x.fst.fst x.fst.snd x.snd) = x.snd  ⊢ ⟨⟨enI (cpos x.fst.fst x.fst.snd x.snd), eni (cpos x.fst.fst x.fst.snd x.snd)⟩, enj (cpos x.fst.fst x.fst.snd x.snd)⟩ = x -/ rw [a, b, c]
  --> ⊢ ∀ a < 78 * cnd, (enw a * (kd (enP a) p * kd (enR a) r - kd (enR a) p * kd (enP a) r)) • enk a = (cic (enI a) * ((-1) ^ (eni a + enj a) * (kd (cio (enI a) (eni a)) p * kd (cio (enI a) (enj a)) r - kd (cio (enI a) (enj a)) p * kd (cio (enI a) (eni a)) r))) • dket 11 fun k => cio (enI a) (skp (eni a) (skp (enj a) k))
  · intro k _; refine congrArg₂ _ ?_ rfl
    --> k : ℕ;  a✝ : k < 78 * cnd
    --> ⊢ enw k * (kd (enP k) p * kd (enR k) r - kd (enR k) p * kd (enP k) r) = cic (enI k) * ((-1) ^ (eni k + enj k) * (kd (cio (enI k) (eni k)) p * kd (cio (enI k) (enj k)) r - kd (cio (enI k) (enj k)) p * kd (cio (enI k) (eni k)) r))
    rw [enw, csg, ← neg_one_pow_eq_pow_mod_two, enP, enR]; /-> ⊢ (-1) ^ (eni k + enj k) * cic (enI k) * … = cic (enI k) * ((-1) ^ (eni k + enj k) * (kd (cio (enI k) (eni k)) p * kd (cio (enI k) (enj k)) r - kd (cio (enI k) (enj k)) p * kd (cio (enI k) (eni k)) r)) -/ ring
theorem pair_civ (H : Det.Facts) (F : ℕ → ℕ → ℝ) (L : CI.Vec →ₗ[ℝ] ℝ) : ∑ p ∈ range (2 * cno), ∑ r ∈ range (2 * cno), F p r * L (CI.ann r (CI.ann p civ)) =
    ∑ k ∈ range (78 * cnd), enw k * (F (enP k) (enR k) - F (enR k) (enP k)) * L (enk k) := by
  simp only [ann2_civ H, map_sum, map_smul, smul_eq_mul, mul_sum, sum_comm (t := range (78 * cnd))]
  --> ⊢ ∑ y ∈ range (78 * cnd), ∑ x ∈ range (2 * cno), ∑ x_1 ∈ range (2 * cno), F x x_1 * (enw y * (kd (enP y) x * kd (enR y) x_1 - kd (enR y) x * kd (enP y) x_1) * L (enk y)) = …
  refine scongr fun k hk => ?_
  --> k : ℕ;  hk : k < 78 * cnd
  --> ⊢ ∑ x ∈ range (2 * cno), ∑ x_1 ∈ range (2 * cno), F x x_1 * (enw k * (kd (enP k) x * kd (enR k) x_1 - kd (enR k) x * kd (enP k) x_1) * L (enk k)) = …
  obtain ⟨a, b, -⟩ := en_ok H hk
  --> a : enP k < 2 * cno;  b : enR k < 2 * cno
  simp [kd_eq, mul_sub, sub_mul, a, b]; /-> ⊢ F (enP k) (enR k) * (enw k * L (enk k)) - F (enR k) (enP k) * (enw k * L (enk k)) = enw k * F (enP k) (enR k) * L (enk k) - enw k * F (enR k) (enP k) * L (enk k) -/ ring
theorem quad_civ (H : Det.Facts) (G : ℕ → ℕ → ℕ → ℕ → ℝ) : ∑ p ∈ range (2 * cno), ∑ q ∈ range (2 * cno), ∑ r ∈ range (2 * cno), ∑ s ∈ range (2 * cno),
    G p q r s * CI.dot (2 * cno) (CI.ann r (CI.ann p civ)) (CI.ann s (CI.ann q civ)) = ∑ l ∈ range (78 * cnd), ∑ k ∈ range (78 * cnd),
    enw k * (enw l * (G (enP k) (enP l) (enR k) (enR l) - G (enP k) (enR l) (enR k) (enP l)) - enw l * (G (enR k) (enP l) (enP k) (enR l) - G (enR k) (enR l) (enP k) (enP l))) * CI.dot (2 * cno) (enk l) (enk k) := by
  refine (scongr fun p _ => sum_comm.trans (scongr fun r _ => pair_civ H _ _)).trans ?_
  --> ⊢ ∑ i ∈ range (2 * cno), ∑ i_1 ∈ range (2 * cno), ∑ k ∈ range (78 * cnd), enw k * (G i (enP k) i_1 (enR k) - G i (enR k) i_1 (enP k)) * ((CI.dot (2 * cno)) ((CI.ann i_1) ((CI.ann i) civ))) (enk k) = …
  refine ((scongr fun p _ => sum_comm).trans sum_comm).trans (scongr fun l _ => ?_)
  --> l : ℕ;  x✝ : l < 78 * cnd
  --> ⊢ ∑ x ∈ range (2 * cno), ∑ x_1 ∈ range (2 * cno), enw l * (G x (enP l) x_1 (enR l) - G x (enR l) x_1 (enP l)) * ((CI.dot (2 * cno)) ((CI.ann x_1) ((CI.ann x) civ))) (enk l) = …
  simp only [CI.dot_comm (CI.ann _ _)]; /-> ⊢ ∑ x ∈ range (2 * cno), ∑ x_1 ∈ range (2 * cno), … * ((CI.dot (2 * cno)) (enk l)) ((CI.ann x_1) ((CI.ann x) civ)) = … -/ exact pair_civ H _ _
theorem lead_ok (H : Det.Facts) {k : ℕ} (h : k < 78 * cnd) : clead k ≤ k ∧ ∀ l ≤ k, skey l ≤ skey k ∧ (l < clead k → skey l < skey k) ∧ (clead k ≤ l → ∀ n < 11, crest (cms24 k) n = crest (cms24 l) n) := by
  induction k with
  --> h : 0 < 78 * cnd
  --> ⊢ clead 0 ≤ 0 ∧ ∀ l ≤ 0, skey l ≤ skey 0 ∧ (l < clead 0 → skey l < skey 0) ∧ (clead 0 ≤ l → ∀ n < 11, crest (cms24 0) n = crest (cms24 l) n)
  | zero => have := (H.2.2.2.1 0 h).resolve_right (fun h => by omega); /-> this : clead 0 = 0 ∧ (0 = 0 ∨ skey (0 - 1) < skey 0) -/ simp [this.1]
  | succ k ih =>
    --> ih : k < 78 * cnd → clead k ≤ k ∧ ∀ l ≤ k, skey l ≤ skey k ∧ (l < clead k → skey l < skey k) ∧ (clead k ≤ l → ∀ n < 11, crest (cms24 k) n = crest (cms24 l) n)
    --> h : k + 1 < 78 * cnd
    --> ⊢ clead (k + 1) ≤ k + 1 ∧ ∀ l ≤ k + 1, skey l ≤ skey (k + 1) ∧ (l < clead (k + 1) → skey l < skey (k + 1)) ∧ (clead (k + 1) ≤ l → ∀ n < 11, crest (cms24 (k + 1)) n = crest (cms24 l) n)
    obtain ⟨a, b⟩ := ih (by omega)
    --> a : clead k ≤ k
    --> b : ∀ l ≤ k, skey l ≤ skey k ∧ (l < clead k → skey l < skey k) ∧ (clead k ≤ l → ∀ n < 11, crest (cms24 k) n = crest (cms24 l) n)
    have c := H.2.2.2.1 _ h
    --> c : clead (k + 1) = k + 1 ∧ (k + 1 = 0 ∨ skey (k + 1 - 1) < skey (k + 1)) ∨ 0 < k + 1 ∧ clead (k + 1) = clead (k + 1 - 1) ∧ ∀ n < 11, crest (cms24 (k + 1)) n = crest (cms24 (k + 1 - 1)) n
    rw [Nat.add_sub_cancel] at c
    --> c : clead (k + 1) = k + 1 ∧ (k + 1 = 0 ∨ skey k < skey (k + 1)) ∨ 0 < k + 1 ∧ clead (k + 1) = clead k ∧ ∀ n < 11, crest (cms24 (k + 1)) n = crest (cms24 k) n
    have d : clead (k + 1) ≤ k + 1 := by rcases c with c | c <;> omega
    refine ⟨d, fun l hl => ?_⟩
    --> l : ℕ;  hl : l ≤ k + 1
    rcases hl.eq_or_lt with rfl | hl; /-> hl : k + 1 ≤ k + 1  ⊢ skey (k + 1) ≤ skey (k + 1) ∧ (k + 1 < clead (k + 1) → skey (k + 1) < skey (k + 1)) ∧ (clead (k + 1) ≤ k + 1 → ∀ n < 11, crest (cms24 (k + 1)) n = crest (cms24 (k + 1)) n) -/ exact ⟨le_rfl, by omega, fun _ _ _ => rfl⟩
    --> hl : l < k + 1
    obtain ⟨x, y, z⟩ := b l (by omega)
    --> x : skey l ≤ skey k;  y : l < clead k → skey l < skey k
    --> z : clead k ≤ l → ∀ n < 11, crest (cms24 k) n = crest (cms24 l) n
    rcases c with c | ⟨-, c, e⟩; /-> c : clead (k + 1) = k + 1 ∧ (k + 1 = 0 ∨ skey k < skey (k + 1)) -/ exact ⟨by omega, by omega, by omega⟩
    --> c : clead (k + 1) = clead k;  e : ∀ n < 11, crest (cms24 (k + 1)) n = crest (cms24 k) n
    have : skey (k + 1) = skey k := by rw [skey, skey, ckey, ckey]; /-> ⊢ ∑ n ∈ range 11, chv (crest (cms24 (k + 1)) n) = ∑ n ∈ range 11, chv (crest (cms24 k) n) -/ exact sum_congr rfl fun n hn => by rw [e n (mem_range.1 hn)]
    exact ⟨by omega, by omega, fun w n hn => (e n hn).trans (z (by omega) n hn)⟩
theorem group_civ (H : Det.Facts) (F : ℕ → ℕ → ℝ) (s : ∀ k l, F k l = F l k) : ∑ k ∈ range (78 * cnd), ∑ l ∈ range (78 * cnd), F k l * CI.dot (2 * cno) (enk k) (enk l) =
    ∑ k ∈ range (78 * cnd), (F k k + 2 * ∑ d ∈ range (k - clead k), F k (clead k + d)) := by
  have tri (T : ℕ → ℕ → ℝ) (s : ∀ k l, T k l = T l k) (n) : ∑ k ∈ range n, ∑ l ∈ range n, T k l = ∑ k ∈ range n, (T k k + 2 * ∑ l ∈ range k, T k l) := by
    induction n with
    --> ⊢ ∑ k ∈ range 0, ∑ l ∈ range 0, T k l = ∑ k ∈ range 0, (T k k + 2 * ∑ l ∈ range k, T k l)
    | zero => simp
    --> ih : ∑ k ∈ range n, ∑ l ∈ range n, T k l = ∑ k ∈ range n, (T k k + 2 * ∑ l ∈ range k, T k l)
    --> ⊢ ∑ k ∈ range (n + 1), ∑ l ∈ range (n + 1), T k l = ∑ k ∈ range (n + 1), (T k k + 2 * ∑ l ∈ range k, T k l)
    | succ n ih => simp only [sum_range_succ]; rw [sum_add_distrib, ih]; simp only [s _ n]; /-> ⊢ ∑ k ∈ range n, (T k k + 2 * ∑ l ∈ range k, T k l) + ∑ x ∈ range n, T n x + (∑ x ∈ range n, T n x + T n n) = ∑ k ∈ range n, (T k k + 2 * ∑ l ∈ range k, T k l) + (T n n + 2 * ∑ x ∈ range n, T n x) -/ ring
  rw [tri _ fun k l => by rw [s, CI.dot_comm]]; refine scongr fun k hk => ?_
  --> k : ℕ;  hk : k < 78 * cnd
  --> ⊢ F k k * ((CI.dot (2 * cno)) (enk k)) (enk k) + 2 * ∑ l ∈ range k, … = F k k + …
  obtain ⟨a, b⟩ := lead_ok H hk
  --> a : clead k ≤ k
  --> b : ∀ l ≤ k, skey l ≤ skey k ∧ (l < clead k → skey l < skey k) ∧ (clead k ≤ l → ∀ n < 11, crest (cms24 k) n = crest (cms24 l) n)
  have d (l) (h : l ≤ k) : CI.dot (2 * cno) (enk k) (enk l) = _ := dot_dket (en_ok H hk).2.2 (en_ok H (h.trans_lt hk)).2.2
  --> d : ∀ l ≤ k, ((CI.dot (2 * cno)) (enk k)) (enk l) = ∏ k_1 ∈ range 11, kd (crest (cms24 k) k_1) (crest (cms24 l) k_1)
  have o (l) (h : l ≤ k) (g : clead k ≤ l) := (d l h).trans (prod_eq_one fun n hn => by rw [(b l h).2.2 g n (mem_range.1 hn), kd_self])
  --> o : ∀ l ≤ k, clead k ≤ l → ((CI.dot (2 * cno)) (enk k)) (enk l) = 1
  rw [o k le_rfl a, mul_one, ← sum_range_add_sum_Ico _ a, sum_eq_zero, zero_add, sum_Ico_eq_sum_range]
  --> ⊢ F k k + 2 * ∑ k_1 ∈ range (k - clead k), F k (clead k + k_1) * ((CI.dot (2 * cno)) (enk k)) (enk (clead k + k_1)) = …
  · congr 2; /-> ⊢ ∑ k_1 ∈ range (k - clead k), F k (clead k + k_1) * ((CI.dot (2 * cno)) (enk k)) (enk (clead k + k_1)) = ∑ d ∈ range (k - clead k), F k (clead k + d) -/ exact scongr fun l hl => by rw [o _ (by omega) (by omega), mul_one]
  --> ⊢ ∀ x ∈ range (clead k), F k x * ((CI.dot (2 * cno)) (enk k)) (enk x) = 0
  intro l hl; rw [mem_range] at hl
  --> l : ℕ;  hl : l < clead k  ⊢ F k l * ((CI.dot (2 * cno)) (enk k)) (enk l) = 0
  rw [d l (by omega)]; refine mul_eq_zero_of_right _ (by_contra fun z => ((b l (by omega)).2.1 hl).ne' ?_)
  --> z : ¬∏ k_1 ∈ range 11, kd (crest (cms24 k) k_1) (crest (cms24 l) k_1) = 0  ⊢ skey k = skey l
  rw [skey, skey, ckey, ckey]; refine sum_congr rfl fun n hn => congrArg chv ?_
  --> n : ℕ;  hn : n ∈ range 11  ⊢ crest (cms24 k) n = crest (cms24 l) n
  exact by_contra fun w => z (prod_eq_zero hn (kd_ne w))
def Kof (h : ℕ → ℕ → ℝ) (g : ℕ → ℕ → ℕ → ℕ → ℝ) (p q r s : ℕ) : ℝ := g p q r s + (kd r s * h p q + kd p q * h r s)
def Fof (K : ℕ → ℕ → ℕ → ℕ → ℝ) (k l : ℕ) : ℝ := enw k * (enw l * (K (enP k) (enP l) (enR k) (enR l) - K (enP k) (enR l) (enR k) (enP l)))
def Kel (c : ℝ) (h : ℕ → ℕ → ℝ) (g : ℕ → ℕ → ℕ → ℕ → ℝ) : ℕ → ℕ → ℕ → ℕ → ℝ :=
  Kof (fun p q => ((if p % 2 = q % 2 then h p q else 0) + kd p q * (c / 13)) / 12) fun p q r s => if p % 2 = q % 2 ∧ r % 2 = s % 2 then g p q r s else 0
theorem two_civ (H : Det.Facts) (h : ℕ → ℕ → ℝ) (g : ℕ → ℕ → ℕ → ℕ → ℝ) (a : ∀ p q, h p q = h q p) (b : ∀ p q r s, g p q r s = g r s p q) (c : ∀ p q r s, g p q r s = g q p s r) :
    ∑ p ∈ range (2 * cno), ∑ q ∈ range (2 * cno), ∑ r ∈ range (2 * cno), ∑ s ∈ range (2 * cno),
    (g p q r s / 2 + kd r s * h p q) * CI.dot (2 * cno) (CI.ann r (CI.ann p civ)) (CI.ann s (CI.ann q civ)) =
    ∑ k ∈ range (78 * cnd), (Fof (Kof h g) k k + 2 * ∑ d ∈ range (k - clead k), Fof (Kof h g) k (clead k + d)) := by
  have x (p q r s) : Kof h g p q r s = Kof h g q p s r := by rw [Kof, Kof, c, a p, a r, kd_comm p, kd_comm r]
  have y (p q r s) : Kof h g p q r s = Kof h g r s p q := by rw [Kof, Kof, b]; /-> ⊢ g r s p q + (kd r s * h p q + kd p q * h r s) = g r s p q + (kd p q * h r s + kd r s * h p q) -/ ring
  have s (k l) : Fof (Kof h g) k l = Fof (Kof h g) l k := by rw [Fof, Fof, x, x (enP k), y (enR l)]; /-> ⊢ enw k * (enw l * (Kof h g (enP l) (enP k) (enR l) (enR k) - Kof h g (enP l) (enR k) (enR l) (enP k))) = enw l * (enw k * (Kof h g (enP l) (enP k) (enR l) (enR k) - Kof h g (enP l) (enR k) (enR l) (enP k))) -/ ring
  rw [← group_civ H _ s, quad_civ H]; refine scongr fun l _ => scongr fun k _ => ?_
  --> l : ℕ;  x✝¹ : l < 78 * cnd;  k : ℕ;  x✝ : k < 78 * cnd  ⊢ (long)
  rw [s, b (enR k), b (enR k)]; simp only [Fof, Kof]; ring
theorem element_civ (H : Det.Facts) (e : ℝ) (h : ℕ → ℕ → ℝ) (g : ℕ → ℕ → ℕ → ℕ → ℝ) (a : ∀ p q, h p q = h q p) (b : ∀ p q r s, g p q r s = g r s p q) (c : ∀ p q r s, g p q r s = g q p s r) :
    CI.element (2 * cno) (· % 2) e h g civ civ = ∑ k ∈ range (78 * cnd), (Fof (Kel e h g) k k + 2 * ∑ d ∈ range (k - clead k), Fof (Kel e h g) k (clead k + d)) := by
  rw [Kel, ← two_civ H]
  --> ⊢ … = ∑ p ∈ range (2 * cno), ∑ q ∈ range (2 * cno), ∑ r ∈ range (2 * cno), ∑ s ∈ range (2 * cno), ((if p % 2 = q % 2 ∧ r % 2 = s % 2 then g p q r s else 0) / 2 + kd r s * (((if p % 2 = q % 2 then h p q else 0) + kd p q * (e / 13)) / 12)) * ((CI.dot (2 * cno)) ((CI.ann r) ((CI.ann p) civ))) ((CI.ann s) ((CI.ann q) civ))
  · have n := num_all (civ_sec H) civ
    --> n : ∑ r ∈ range (2 * cno), ((CI.dot (2 * cno)) ((CI.ann r) civ)) ((CI.ann r) civ) = ↑13 * ((CI.dot (2 * cno)) civ) civ
    have m (p q) := num_all (ann_sec (civ_sec H) q) (CI.ann p civ)
    --> m : ∀ (p q : ℕ), ∑ r ∈ range (2 * cno), ((CI.dot (2 * cno)) ((CI.ann r) ((CI.ann p) civ))) ((CI.ann r) ((CI.ann q) civ)) = ↑(13 - 1) * ((CI.dot (2 * cno)) ((CI.ann p) civ)) ((CI.ann q) civ)
    have : e * CI.dot (2 * cno) civ civ = ∑ p ∈ range (2 * cno), ∑ q ∈ range (2 * cno), kd p q * (e / 13 * CI.dot (2 * cno) (CI.ann p civ) (CI.ann q civ)) := by
      rw [scongr fun p hp => sum_kd hp _, ← mul_sum, n]; push_cast; /-> ⊢ e * ((CI.dot (2 * cno)) civ) civ = e / 13 * (13 * ((CI.dot (2 * cno)) civ) civ) -/ ring
    rw [CI.element, this, sum_div, ← sum_add_distrib, ← sum_add_distrib]; refine scongr fun p _ => ?_
    --> p : ℕ;  x✝ : p < 2 * cno  ⊢ (long)
    rw [sum_div, ← sum_add_distrib, ← sum_add_distrib]; refine scongr fun q _ => ?_
    --> q : ℕ;  x✝ : q < 2 * cno  ⊢ (long)
    simp only [add_mul, sum_add_distrib, mul_assoc (kd _ _), sum_div]
    rw [scongr fun p hp => sum_kd hp _, ← mul_sum, m, add_comm]; congr 1
    --> ⊢ ∑ x ∈ range (2 * cno), ∑ i ∈ range (2 * cno), (if p % 2 = q % 2 ∧ x % 2 = i % 2 then g p q x i else 0) * ((CI.dot (2 * cno)) ((CI.ann x) ((CI.ann p) civ))) ((CI.ann i) ((CI.ann q) civ)) / 2 = ∑ x ∈ range (2 * cno), ∑ x_1 ∈ range (2 * cno), (if p % 2 = q % 2 ∧ x % 2 = x_1 % 2 then g p q x x_1 else 0) / 2 * ((CI.dot (2 * cno)) ((CI.ann x) ((CI.ann p) civ))) ((CI.ann x_1) ((CI.ann q) civ))
    · simp only [div_mul_eq_mul_div]
    --> ⊢ kd p q * (e / 13 * ((CI.dot (2 * cno)) ((CI.ann p) civ)) ((CI.ann q) civ)) + … * ((CI.dot (2 * cno)) ((CI.ann p) civ)) ((CI.ann q) civ) = ((if p % 2 = q % 2 then h p q else 0) + kd p q * (e / 13)) / 12 * (↑(13 - 1) * ((CI.dot (2 * cno)) ((CI.ann p) civ)) ((CI.ann q) civ))
    · push_cast; /-> ⊢ kd p q * (e / 13 * ((CI.dot (2 * cno)) ((CI.ann p) civ)) ((CI.ann q) civ)) + (if p % 2 = q % 2 then h p q else 0) * ((CI.dot (2 * cno)) ((CI.ann p) civ)) ((CI.ann q) civ) = ((if p % 2 = q % 2 then h p q else 0) + kd p q * (e / 13)) / 12 * (12 * ((CI.dot (2 * cno)) ((CI.ann p) civ)) ((CI.ann q) civ)) -/ ring
  --> ⊢ ∀ (p q : ℕ), ((if p % 2 = q % 2 then h p q else 0) + kd p q * (e / 13)) / 12 = ((if q % 2 = p % 2 then h q p else 0) + kd q p * (e / 13)) / 12
  · intro p q; rw [a, kd_comm]; /-> p q : ℕ  ⊢ ((if p % 2 = q % 2 then h q p else 0) + kd q p * (e / 13)) / 12 = … -/ simp only [eq_comm]
  --> ⊢ ∀ (p q r s : ℕ), (if p % 2 = q % 2 ∧ r % 2 = s % 2 then g p q r s else 0) = if r % 2 = s % 2 ∧ p % 2 = q % 2 then g r s p q else 0
  · intro p q r s; rw [b]; /-> p q r s : ℕ  ⊢ (if p % 2 = q % 2 ∧ r % 2 = s % 2 then g r s p q else 0) = … -/ simp only [and_comm]
  --> ⊢ ∀ (p q r s : ℕ), (if p % 2 = q % 2 ∧ r % 2 = s % 2 then g p q r s else 0) = if q % 2 = p % 2 ∧ s % 2 = r % 2 then g q p s r else 0
  · intro p q r s; rw [c]; /-> p q r s : ℕ  ⊢ (if p % 2 = q % 2 ∧ r % 2 = s % 2 then g q p s r else 0) = … -/ simp only [eq_comm]
end BN
end
end

-- Module Upper
def Upper.Facts : Prop :=
  (∀ «p» : ℕ, «p» < (Numerics.«cno») → (((Numerics.«ubt» «p») < (7 : ℕ)) ∧ (((Numerics.«ubj» «p») < (Numerics.«sn» (1 : ℕ) (Numerics.«tm» (Numerics.«ubt» «p»)))) ∧ (∀ «q» : ℕ, «q» < (Numerics.«cno») → (((Numerics.«ubt» «p») ≠ (Numerics.«ubt» «q»)) ∨ (((Numerics.«ubj» «p») ≠ (Numerics.«ubj» «q»)) ∨ («p» = «q»))))))) ∧
  (((∑ «k» ∈ Finset.range ((78 : ℕ) * (Numerics.«cnd»)), (Numerics.«enrow» «k» (Numerics.«enP» «k») (Numerics.«enR» «k»)))) < (0 : ℝ)) ∧
  (((Numerics.«cdown») = (5 : ℕ)) ∨ ((Numerics.«cdown») = (6 : ℕ))) ∧
  True
section
noncomputable section
namespace BN
open Real Finset QM Numerics
open MeasureTheory QM.HermiteGaussian
attribute [local irreducible] cms24 cinv
theorem coul_int (C : Space) (f : TF) : Integrable fun x => 1 / ‖x - C‖ * f.f x := (Weight.mul_rapid (by fun_prop) f.t.rapid).integrable
def coulL (C : Space) : TF →ₗ[ℝ] ℝ where
  toFun f := ∫ x, 1 / ‖x - C‖ * f.f x
  map_add' f g := by simp only [TF.add_f, mul_add]; /-> ⊢ ∫ (x : Space), 1 / ‖x - C‖ * f.f x + 1 / ‖x - C‖ * g.f x = (∫ (x : Space), 1 / ‖x - C‖ * f.f x) + ∫ (x : Space), 1 / ‖x - C‖ * g.f x -/ exact integral_add (coul_int C f) (coul_int C g)
  map_smul' c f := by simp only [TF.smul_f, mul_left_comm _ c, integral_const_mul]; /-> ⊢ c * ∫ (a : Space), 1 / ‖a - C‖ * f.f a = (RingHom.id ℝ) c • ∫ (x : Space), 1 / ‖x - C‖ * f.f x -/ rfl
def nucL : TF →ₗ[ℝ] ℝ := ∑ A ∈ range 3, zn A • coulL (zv (zc A))
theorem coul_row (H : Eri.Facts) (A : ℕ) : Row (coulL (zv (zc A))) 0 0 1 (Vn0 · A) := fun T r ⟨r1, r2, r3, r4⟩ => by
  --> ⊢ (coulL (zv (zc A))) (den T r) = kd 0 T * (fun x => Vn0 x A) r
  have a := (H.1 r r1).resolve_left (by omega)
  --> a : dM r + 2 * dm1 r ≤ 6 ∧ xS (di1 r) = dS r
  have := congrArg (2 * π / xp (di1 r) * ·) (AX_orth (T := T) (j := dm1 r) (U := 0) (k := 0) (by omega) (by decide)
    (fun n => (-2 * xp (di1 r)) ^ n * boys n (xp (di1 r) * (xP (di1 r) - zc A) ^ 2)) (dm2 r) 0 (xP (di1 r) - zc A))
  simp only [mul_sum] at this
  rw [den, if_pos r2, CH, br]; refine .trans (scongr fun a _ => ?_) (this.trans ?_)
  --> a : ℕ;  x✝ : a < tm T + 2 * dm1 r + 1
  --> ⊢ ↑(Pc T (dm1 r) a) * (coulL (zv (zc A))) (hT (di1 r) ![a, tm T + 2 * dm1 r - a, dm2 r]) = ∑ i ∈ range (tm 0 + 2 * 0 + 1), 2 * π / xp (di1 r) * (↑(Pc T (dm1 r) a) * ↑(Pc 0 0 i) * AX (fun n => (-2 * xp (di1 r)) ^ n * boys n (xp (di1 r) * (xP (di1 r) - zc A) ^ 2)) (![a, tm T + 2 * dm1 r - a, dm2 r] + ![i, tm 0 + 2 * 0 - i, 0]) (xP (di1 r) - zc A))
  · refine (congrArg _ (hermiteGauss_coulomb (xp_pos _))).trans ?_
    --> ⊢ ↑(Pc T (dm1 r) a) * (2 * π / xp (di1 r) * hermiteCoulomb 0 (xp (di1 r)) ![a, tm T + 2 * dm1 r - a, dm2 r] (zv (xP (di1 r)) - zv (zc A))) = …
    rw [zv_sub, hC_axis, show tm 0 + 2 * 0 = 0 from rfl, sum_range_one, show (![0, 0 - 0, 0] : Fin 3 → ℕ) = 0 by decide, add_zero, show Pc 0 0 0 = 1 from rfl]; push_cast; /-> ⊢ ↑(Pc T (dm1 r) a) * (2 * π / xp (di1 r) * AX … ![a, tm T + 2 * dm1 r - a, dm2 r] (xP (di1 r) - zc A)) = 2 * π / xp (di1 r) * (↑(Pc T (dm1 r) a) * 1 * AX (fun n => (-2 * xp (di1 r)) ^ n * boys n (xp (di1 r) * (xP (di1 r) - zc A) ^ 2)) ![a, tm T + 2 * dm1 r - a, dm2 r] (xP (di1 r) - zc A)) -/ ring
  --> ⊢ 2 * π / xp (di1 r) * (kd T 0 * (↑(twz (tm T) (dm1 r + 0)) * RR (fun n => (-2 * xp (di1 r)) ^ n * boys n (xp (di1 r) * (xP (di1 r) - zc A) ^ 2)) (dm2 r + 0) (xP (di1 r) - zc A) (tm T + dm1 r + 0))) = kd 0 T * (fun x => Vn0 x A) r
  · by_cases e : T = 0
    --> e : T = 0
    · subst e; rw [RR_eq, mul_left_comm, show tm 0 = 0 from rfl, zero_add]; /-> x✝ : Good 0 1 0 r;  r4 : dM r = tm 0  ⊢ kd 0 0 * (2 * π / xp (di1 r) * (↑(twz 0 (dm1 r + 0)) * ∑ k ∈ range (dm2 r + 0 + 1), if 2 * k < dm2 r + 0 then 0 else gcf (dm2 r + 0) k * (xP (di1 r) - zc A) ^ (2 * k - (dm2 r + 0)) * ((-2 * xp (di1 r)) ^ (dm1 r + 0 + k) * boys (dm1 r + 0 + k) …))) = kd 0 0 * (fun x => Vn0 x A) r -/ rfl
    --> e : ¬T = 0
    · simp [kd_ne e, kd_ne (Ne.symm e)]
theorem nuc_row (H : Eri.Facts) (lv : ℕ) : Row nucL 0 lv 1 (Vnu lv) := by
  have c {lv g} (h : Row nucL 0 lv 1 g) (e : ∀ r, dlv r = lv ∧ dS r = 1 ∧ dM r = 0 → Vnu lv r = g r) : Row nucL 0 lv 1 (Vnu lv) := fun T r hr => by
    --> g : ℕ → ℝ;  h : Row nucL 0 lv 1 g;  e : ∀ (r : ℕ), dlv r = lv ∧ dS r = 1 ∧ dM r = 0 → Vnu lv r = g r
    --> T r : ℕ;  hr : Good lv 1 T r  ⊢ nucL (den T r) = kd 0 T * Vnu lv r
    rw [h T r hr]; by_cases z : 0 = T
    --> z : 0 = T  ⊢ kd 0 T * g r = kd 0 T * Vnu lv r
    · subst z; /-> hr : Good lv 1 0 r  ⊢ kd 0 0 * g r = kd 0 0 * Vnu lv r -/ rw [e r hr.2]
    --> z : ¬0 = T  ⊢ kd 0 T * g r = kd 0 T * Vnu lv r
    · simp [kd_ne z]
  induction lv with
  | zero =>
    --> ⊢ Row nucL 0 0 1 (Vnu 0)
    refine c (g := fun r => ∑ A ∈ range 3, zn A * Vn0 r A) (fun T r h => ?_) fun r h => by rw [Vnu, if_pos h]; /-> r : ℕ;  h : dlv r = 0 ∧ dS r = 1 ∧ dM r = 0  ⊢ (if 0 = 0 then ∑ A ∈ range 3, zn A * Vn0 r A else ∑ k ∈ range (cn r), coT (coff r + k) * Vnu (0 - 1) (ixT (coff r + k))) = ∑ A ∈ range 3, zn A * Vn0 r A -/ rfl
    --> T r : ℕ;  h : Good 0 1 T r  ⊢ nucL (den T r) = kd 0 T * (fun r => ∑ A ∈ range 3, zn A * Vn0 r A) r
    rw [nucL, LinearMap.sum_apply, mul_sum]; refine scongr fun A _ => ?_
    --> A : ℕ;  x✝ : A < 3  ⊢ (zn A • coulL (zv (zc A))) (den T r) = kd 0 T * (zn A * Vn0 r A)
    rw [LinearMap.smul_apply, coul_row H A T r h]; /-> ⊢ zn A • (kd 0 T * (fun x => Vn0 x A) r) = kd 0 T * (zn A * Vn0 r A) -/ exact mul_left_comm _ _ _
  --> n : ℕ;  ih : Row nucL 0 n 1 (Vnu n)  ⊢ Row nucL 0 (n + 1) 1 (Vnu (n + 1))
  | succ n ih => exact c (ih.next H) fun r h => by rw [Vnu, if_pos h]; /-> r : ℕ;  h : dlv r = n + 1 ∧ dS r = 1 ∧ dM r = 0  ⊢ (if n + 1 = 0 then ∑ A ∈ range 3, zn A * Vn0 r A else ∑ k ∈ range (cn r), coT (coff r + k) * Vnu (n + 1 - 1) (ixT (coff r + k))) = ∑ k ∈ range (cn r), coT (coff r + k) * Vnu n (ixT (coff r + k)) -/ simp
def uo (p : ℕ) : TF := mo 1 (ubt p) (ubj p)
theorem uo_orb (O : Orb.Facts) (U : Upper.Facts) {p : ℕ} (h : p < cno) : uo p = orb (ubt p) (mc 1 (ubj p)) :=
  (orb_M (O.1 1 one_lt_two _ (tm4 (U.1 p h).1) _ (U.1 p h).2.1).2 _ _).symm
theorem uo_av (E : Eri.Facts) (U : Upper.Facts) {p q : ℕ} (h : p < cno) (g : q < cno) : av 4 1 (tm (ubt p)) (mc 1 (ubj p)) (tm (ubt q)) (mc 1 (ubj q)) = 1 :=
  E.2.2.2.2.1 1 one_lt_two _ (tm4 (U.1 p h).1) _ (U.1 p h).2.1 _ (tm4 (U.1 q g).1) _ (U.1 q g).2.1
def uh (p q : ℕ) : ℝ := form₁ (fun y => -(nuclei.map fun n => n.1 / ‖y - n.2‖).sum) (uo p).f (uo q).f
def ugg (p q r s : ℕ) : ℝ := II 1 (pmul (uo p) (uo q)) (pmul (uo r) (uo s))
theorem core_split (f g : TF) : form₁ (fun y => -(nuclei.map fun n => n.1 / ‖y - n.2‖).sum) f.f g.f = kf f g - nucL (pmul f g) := by
  have := (HasInt.lin 3 zn fun A => ⟨coul_int (zv (zc A)) (pmul f g), rfl⟩).e
  --> this : ∫ (x : Space), ∑ i ∈ range 3, zn i * (1 / ‖x - zv (zc i)‖ * ((pmul f) g).f x) = ∑ i ∈ range 3, zn i * ∫ (x : Space), 1 / ‖x - zv (zc i)‖ * ((pmul f) g).f x
  have e : nucL (pmul f g) = _ := (LinearMap.sum_apply _ _ _).trans this.symm
  --> e : nucL ((pmul f) g) = ∫ (x : Space), ∑ i ∈ range 3, zn i * (1 / ‖x - zv (zc i)‖ * ((pmul f) g).f x)
  simp only [nuclei_eq, List.map_cons, List.map_nil, List.sum_cons, List.sum_nil]
  --> ⊢ form₁ (fun y => -(zn 0 / ‖y - zv (zc 0)‖ + (zn 1 / ‖y - zv (zc 1)‖ + (zn 2 / ‖y - zv (zc 2)‖ + 0)))) f.f g.f = (kf f) g - nucL ((pmul f) g)
  rw [kf_def, form₁_eq (by fun_prop) f.t g.t, form₁_eq (by fun_prop) f.t g.t, e, add_sub_assoc]; congr 1
  --> ⊢ ∫ (x : Space), -(zn 0 / ‖x - zv (zc 0)‖ + (zn 1 / ‖x - zv (zc 1)‖ + (zn 2 / ‖x - zv (zc 2)‖ + 0))) * (f.f x * g.f x) = (∫ (x : Space), 0 * (f.f x * g.f x)) - ∫ (x : Space), ∑ i ∈ range 3, zn i * (1 / ‖x - zv (zc i)‖ * ((pmul f) g).f x)
  simp only [zero_mul, integral_zero, zero_sub, ← integral_neg]; congr 1; ext x
  --> x : Space
  --> ⊢ -(zn 0 / ‖x - zv (zc 0)‖ + (zn 1 / ‖x - zv (zc 1)‖ + (zn 2 / ‖x - zv (zc 2)‖ + 0))) * (f.f x * g.f x) = -∑ i ∈ range 3, zn i * (1 / ‖x - zv (zc i)‖ * ((pmul f) g).f x)
  simp only [sum_range_succ, sum_range_zero, pmul_f]; /-> ⊢ … = -(0 + zn 0 * (1 / ‖x - zv (zc 0)‖ * (f.f x * g.f x)) + zn 1 * (1 / ‖x - zv (zc 1)‖ * (f.f x * g.f x)) + zn 2 * (1 / ‖x - zv (zc 2)‖ * (f.f x * g.f x))) -/ ring
theorem uh_eq (O : Orb.Facts) (E : Eri.Facts) (U : Upper.Facts) {p q : ℕ} (hp : p < cno) (hq : q < cno) : uh p q = hup p q := by
  have a := (U.1 p hp).1; have b := (U.1 q hq).1
  --> a : ubt p < 7;  b : ubt q < 7
  rw [uh, core_split, hup]; refine congrArg₂ _ ?_ ?_
  --> ⊢ (kf (uo p)) (uo q) = if ubt p = ubt q then ∑ a ∈ range (sn 1 (tm (ubt q))), Cf 1 (tm (ubt q)) (ubj p) a * ∑ c ∈ range (sn 1 (tm (ubt q))), Cf 1 (tm (ubt q)) (ubj q) c * Tao (tm (ubt q)) a c else 0
  · have (x y : ℝ) (h : x = kd (ubt p) (ubt q) * y) : x = if ubt p = ubt q then y else 0 := by simp [h, kd_eq]
    apply this
    --> ⊢ (kf (uo p)) (uo q) = kd (ubt p) (ubt q) * …
    have k (i) (hi : i < sn 1 (tm (ubt p))) (j) (hj : j < sn 1 (tm (ubt q))) := kf_rad (O.1 1 one_lt_two _ (tm4 a) i hi).1 (O.1 1 one_lt_two _ (tm4 b) j hj).1
    --> k : ∀ i < sn 1 (tm (ubt p)), ∀ j < sn 1 (tm (ubt q)), (kf (radF (ubt p) (sr 1 i))) (radF (ubt q) (sr 1 j)) = kd (ubt p) (ubt q) * radO 7 (tm (ubt q)) (sr 1 i) (sr 1 j)
    refine (brk (kf.flip (uo q)) fun i hi => brk (kf _) (k i hi)).trans ?_
    --> ⊢ kd (ubt p) (ubt q) * ∑ i ∈ range (sn 1 (tm (ubt p))), Cf 1 (tm (ubt p)) (ubj p) i * ∑ i_1 ∈ range (sn 1 (tm (ubt q))), Cf 1 (tm (ubt q)) (ubj q) i_1 * radO 7 (tm (ubt q)) (sr 1 i) (sr 1 i_1) = …
    by_cases e : ubt p = ubt q; swap; /-> e : ¬ubt p = ubt q -/ simp [kd_ne e]
    --> e : ubt p = ubt q
    rw [e]; refine congrArg _ (scongr fun i hi => congrArg _ (scongr fun j hj => ?_))
    --> i : ℕ;  hi : i < sn 1 (tm (ubt q));  j : ℕ;  hj : j < sn 1 (tm (ubt q))
    --> ⊢ Cf 1 (tm (ubt q)) (ubj q) j * radO 7 (tm (ubt q)) (sr 1 i) (sr 1 j) = Cf 1 (tm (ubt q)) (ubj q) j * Tao (tm (ubt q)) i j
    rw [Tao, if_pos ⟨hi, hj⟩]
  --> ⊢ nucL ((pmul (uo p)) (uo q)) = cg (ubt p) (ubt q) 0 * Vnu 4 (dpos 1 0 (tm (ubt p)) (mc 1 (ubj p)) (tm (ubt q)) (mc 1 (ubj q)))
  · rw [uo_orb O U hp, uo_orb O U hq, orb_mul a b, br]
    --> ⊢ ∑ i ∈ range 13, cg (ubt p) (ubt q) i * nucL (((dens i (tm (ubt p)) (tm (ubt q))) (red (tm (ubt p)) (mc 1 (ubj p)))) (red (tm (ubt q)) (mc 1 (ubj q)))) = …
    refine .trans (scongr fun T _ => ?_) (sum_kd (by omega : 0 < 13) fun T => cg (ubt p) (ubt q) T * Vnu 4 (dpos 1 (tm T) (tm (ubt p)) (mc 1 (ubj p)) (tm (ubt q)) (mc 1 (ubj q))))
    --> T : ℕ;  x✝ : T < 13
    --> ⊢ cg (ubt p) (ubt q) T * nucL (((dens T (tm (ubt p)) (tm (ubt q))) (red (tm (ubt p)) (mc 1 (ubj p)))) (red (tm (ubt q)) (mc 1 (ubj q)))) = kd 0 T * (cg (ubt p) (ubt q) T * Vnu 4 (dpos 1 (tm T) (tm (ubt p)) (mc 1 (ubj p)) (tm (ubt q)) (mc 1 (ubj q))))
    by_cases x : adm (tm T) (tm (ubt p)) (tm (ubt q)) = 1; swap; /-> x : ¬adm (tm T) (tm (ubt p)) (tm (ubt q)) = 1 -/ simp [cg_zero x]
    --> x : adm (tm T) (tm (ubt p)) (tm (ubt q)) = 1
    obtain ⟨a1, a2⟩ := dok_ok (by omega) (av_ok (uo_av E U hp hq) x)
    --> a1 : Good 4 1 T (dpos 1 (tm T) (tm (ubt p)) (mc 1 (ubj p)) (tm (ubt q)) (mc 1 (ubj q)))
    --> a2 : den T (dpos 1 (tm T) (tm (ubt p)) (mc 1 (ubj p)) (tm (ubt q)) (mc 1 (ubj q))) = ((dens T (tm (ubt p)) (tm (ubt q))) (red (tm (ubt p)) (mc 1 (ubj p)))) (red (tm (ubt q)) (mc 1 (ubj q)))
    rw [← a2, nuc_row E 4 _ _ a1, mul_left_comm]
theorem guy_eq {s u : ℕ} (a : s < 7) (b : u < 7) (i k t j v l : ℕ) : eri 1 s i u k t j v l = guy s i u k t j v l := by
  have x := tm4 a; have y := tm4 b
  --> x : tm s < 4;  y : tm u < 4
  have z (M) (h : ¬(M = tm s + tm u ∨ M = tm s - tm u + (tm u - tm s))) : gux s i u k t j v l M = 0 := by
    rw [gux, Gv, if_neg fun w => h (of_one w.1), mul_zero]
  rw [guy]; split_ifs with h
  --> h : tm s = 0 ∨ tm u = 0  ⊢ eri 1 s i u k t j v l = gux s i u k t j v l (tm s + tm u)
  · exact sum_eq_single_of_mem (f := gux s i u k t j v l) _ (mem_range.2 (by omega)) fun M _ _ => z M (by omega)
  --> h : ¬(tm s = 0 ∨ tm u = 0)
  --> ⊢ eri 1 s i u k t j v l = gux s i u k t j v l (tm s + tm u) + gux s i u k t j v l (tm s - tm u + (tm u - tm s))
  · exact sum_eq_add_of_mem (f := gux s i u k t j v l) _ _ (mem_range.2 (by omega)) (mem_range.2 (by omega)) (by omega) fun M _ _ => z M (by omega)
theorem Ksp_eq (O : Orb.Facts) (E : Eri.Facts) (U : Upper.Facts) {p q r s : ℕ} (hp : p < 2 * cno) (hq : q < 2 * cno) (hr : r < 2 * cno) (hs : s < 2 * cno) :
    Kel (nuclearRepulsion nuclei - upb) (fun p q => uh (p / 2) (q / 2)) (fun p q r s => ugg (p / 2) (q / 2) (r / 2) (s / 2)) p q r s = Ksp p q r s := by
  replace hp := Nat.div_lt_of_lt_mul hp; replace hq := Nat.div_lt_of_lt_mul hq; replace hr := Nat.div_lt_of_lt_mul hr; replace hs := Nat.div_lt_of_lt_mul hs
  --> hp : p / 2 < cno;  hq : q / 2 < cno;  hr : r / 2 < cno;  hs : s / 2 < cno
  have : Ksp p q r s = gsp p q r s + (kd r s * hsp p q + kd p q * hsp r s) := by
    rw [Ksp]; split_ifs with h; /-> h : p = q ∨ r = s  ⊢ gsp p q r s + (kd r s * hsp p q + kd p q * hsp r s) = gsp p q r s + (kd r s * hsp p q + kd p q * hsp r s) -/ rfl
    --> h : ¬(p = q ∨ r = s)  ⊢ gsp p q r s = gsp p q r s + (kd r s * hsp p q + kd p q * hsp r s)
    rw [not_or] at h; /-> h : ¬p = q ∧ ¬r = s -/ simp [kd_ne h.1, kd_ne h.2]
  simp only [this, Kel, Kof]
  --> ⊢ (if p % 2 = q % 2 ∧ r % 2 = s % 2 then ugg (p / 2) (q / 2) (r / 2) (s / 2) else 0) + (kd r s * (((if p % 2 = q % 2 then uh (p / 2) (q / 2) else 0) + kd p q * ((nuclearRepulsion nuclei - upb) / 13)) / 12) + kd p q * (((if r % 2 = s % 2 then uh (r / 2) (s / 2) else 0) + kd r s * ((nuclearRepulsion nuclei - upb) / 13)) / 12)) = gsp p q r s + (kd r s * hsp p q + kd p q * hsp r s)
  rw [uh_eq O E U hp hq, uh_eq O E U hr hs, ugg, uo_orb O U hp, uo_orb O U hq, uo_orb O U hr, uo_orb O U hs,
    eri_eq E (by omega) le_rfl (U.1 _ hp).1 (U.1 _ hq).1 (U.1 _ hr).1 (U.1 _ hs).1 (uo_av E U hp hq) (uo_av E U hr hs), guy_eq (U.1 _ hp).1 (U.1 _ hq).1, nucrep]
  rfl
theorem upper_bound (O : Orb.Facts) (E : Eri.Facts) (D : Det.Facts) (U : Upper.Facts) : quantity < upb := by
  have pc (f g) : pmul f g = pmul g f := by ext; /-> x✝ : Space  ⊢ ((pmul f) g).f x✝ = ((pmul g) f).f x✝ -/ simp [mul_comm]
  have n : CI.element (2 * cno) (· % 2) (nuclearRepulsion nuclei - upb) (fun p q => uh (p / 2) (q / 2)) (fun p q r s => ugg (p / 2) (q / 2) (r / 2) (s / 2)) civ civ < 0 := by
    rw [element_civ D _ _ _ (fun _ _ => by exact form₁_comm ..) (fun _ _ _ _ => by exact II_comm ..) fun p q r s => by rw [ugg, ugg, pc, pc (uo (r / 2))]]
    --> ⊢ ∑ k ∈ range (78 * cnd), (Fof (Kel (nuclearRepulsion nuclei - upb) (fun p q => uh (p / 2) (q / 2)) fun p q r s => ugg (p / 2) (q / 2) (r / 2) (s / 2)) k k + 2 * ∑ d ∈ range (k - clead k), Fof (Kel (nuclearRepulsion nuclei - upb) (fun p q => uh (p / 2) (q / 2)) fun p q r s => ugg (p / 2) (q / 2) (r / 2) (s / 2)) k (clead k + d)) < 0
    refine lt_of_eq_of_lt (scongr fun k hk => ?_) U.2.1
    --> k : ℕ;  hk : k < 78 * cnd  ⊢ … + … = enrow k (enP k) (enR k)
    obtain ⟨a, b, -⟩ := en_ok D hk
    --> a : enP k < 2 * cno;  b : enR k < 2 * cno
    rw [enrow, mul_add, mul_left_comm _ 2, mul_sum _ _ (enw k), Fof, Ksp_eq O E U a a b b, Ksp_eq O E U a b b a]
    --> ⊢ enw k * (enw k * (Ksp (enP k) (enP k) (enR k) (enR k) - Ksp (enP k) (enR k) (enR k) (enP k))) + … = enw k * (enw k * Ken (enP k) (enP k) (enR k) (enR k)) + 2 * ∑ i ∈ range (k - clead k), enw k * (enw (clead k + i) * Ken (enP k) (enP (clead k + i)) (enR k) (enR (clead k + i)))
    refine congrArg _ (congrArg _ (scongr fun d hd => ?_))
    --> d : ℕ;  hd : d < k - clead k
    --> ⊢ … = enw k * (enw (clead k + d) * Ken (enP k) (enP (clead k + d)) (enR k) (enR (clead k + d)))
    obtain ⟨x, y, -⟩ := en_ok D (k := clead k + d) (by omega)
    --> x : enP (clead k + d) < 2 * cno;  y : enR (clead k + d) < 2 * cno
    rw [Fof, Ksp_eq O E U a x b y, Ksp_eq O E U a y b x]; /-> ⊢ enw k * (enw (clead k + d) * (Ksp (enP k) (enP (clead k + d)) (enR k) (enR (clead k + d)) - Ksp (enP k) (enR (clead k + d)) (enR k) (enP (clead k + d)))) = … -/ rfl
  obtain ⟨v, hv, e⟩ : ∃ v ∈ Sec (2 * cno) 13 6, CI.element (2 * cno) (· % 2) (nuclearRepulsion nuclei - upb) (fun p q => uh (p / 2) (q / 2)) (fun p q r s => ugg (p / 2) (q / 2) (r / 2) (s / 2)) v v < 0 := by
    rcases U.2.2.1 with h | h
    --> h : cdown = 5
    exacts [spin_lower (h ▸ civ_sec D) n, ⟨civ, h ▸ civ_sec D, n⟩]
  have hb : CI.SpinOrbitals (2 * cno) (· % 2) fun p => (uo (p / 2)).f := .interleave (φ := fun _ p => (uo p).f) fun _ _ => ⟨fun p _ => (uo p).t, fun p hp q hq => by
    --> x✝¹ : ℕ;  x✝ : x✝¹ < 2;  p : ℕ;  hp : p < cno;  q : ℕ;  hq : q < cno
    --> ⊢ ∫ (y : Space), (uo p).f y * (uo q).f y = if p = q then 1 else 0
    obtain ⟨a, b, c⟩ := U.1 p hp
    --> a : ubt p < 7;  b : ubj p < sn 1 (tm (ubt p));  c : ∀ q < cno, ubt p ≠ ubt q ∨ ubj p ≠ ubj q ∨ p = q
    rw [← ip_def, uo, uo, mo_ip O one_lt_two a b]; split_ifs with h
    --> h : p = q  ⊢ kd (ubt p) (ubt q) * kd (ubj p) (ubj q) = 1
    · simp [h, kd_self]
    --> h : ¬p = q  ⊢ kd (ubt p) (ubt q) * kd (ubj p) (ubj q) = 0
    · rcases c q hq with c | c | c; /-> c : ubt p ≠ ubt q -/ exacts [by simp [kd_ne c], by simp [kd_ne c], (h c).elim]⟩
  have s := sec_sector hv
  --> s : v ∈ CI.sector (2 * cno) (fun x => x % 2) 7 6
  refine (regular_molecule 13 7 nuclei).groundEnergy_lt (φ := CI.wave 13 7 (2 * cno) (· % 2) (fun p => (uo (p / 2)).f) v) ((smoothable_pauli 7).admits (CI.trial_wave hb) CI.pauli_wave) ?_
  --> ⊢ (molecule 13 7 nuclei).energy (CI.wave 13 7 (2 * cno) (fun x => x % 2) (fun p => (uo (p / 2)).f) v) < upb * ∫ (x : Config 13), CI.wave 13 7 (2 * cno) (fun x => x % 2) (fun p => (uo (p / 2)).f) v x ^ 2
  simp only [sq]
  --> ⊢ … < upb * ∫ (x : Config 13), … * CI.wave 13 7 (2 * cno) (fun x => x % 2) (fun p => (uo (p / 2)).f) v x
  rw [← form_self, CI.element_wave (elements_molecule 13 7 nuclei) hb rfl s s, CI.overlap_wave hb rfl s s]
  --> ⊢ CI.element (2 * cno) (fun x => x % 2) (nuclearRepulsion nuclei) (fun p q => form₁ (fun y => -(List.map (fun n => n.1 / ‖y - n.2‖) nuclei).sum) (uo (p / 2)).f (uo (q / 2)).f) (fun p q r s => ∫ (y : Space) (z : Space), ((uo (p / 2)).f * (uo (q / 2)).f) y * ((uo (r / 2)).f * (uo (s / 2)).f) z / ‖y - z‖) v v < upb * ((CI.dot (2 * cno)) v) v
  have g (p q r s) : ∫ y, ∫ z, ((uo p).f * (uo q).f) y * ((uo r).f * (uo s).f) z / ‖y - z‖ = ugg p q r s := by
    simp only [ugg, II_eq, ker, if_true, mul_one_div]; /-> ⊢ … = ∫ (x : Space) (y : Space), ((pmul (uo p)) (uo q)).f x * ((pmul (uo r)) (uo s)).f y / ‖x - y‖ -/ rfl
  simp only [g, CI.element, uh] at e ⊢
  linarith
end BN
end
end

-- Module Main
def Main.Facts : Prop :=
  ((-(83.500992 : ℝ)) < ((Numerics.«lowerb»))) ∧
  (((Numerics.«upb»)) < (-(83.100664 : ℝ))) ∧
  True
theorem Facts.Base (h : _root_.Facts) : Base.Facts :=
  ⟨h.1, trivial⟩
theorem Facts.Point (h : _root_.Facts) : Point.Facts :=
  ⟨h.2.1, h.2.2.1, h.2.2.2.1, h.2.2.2.2.1, trivial⟩
theorem Facts.One (h : _root_.Facts) : One.Facts :=
  ⟨h.2.2.2.2.2.1, h.2.2.2.2.2.2.1, trivial⟩
theorem Facts.Orb (h : _root_.Facts) : Orb.Facts :=
  ⟨h.2.2.2.2.2.2.2.1, h.2.2.2.2.2.2.2.2.1, trivial⟩
theorem Facts.Eri (h : _root_.Facts) : Eri.Facts := …  -- left out, as it's much like another proof
theorem Facts.Cusp (h : _root_.Facts) : Cusp.Facts := …  -- left out, as it's much like another proof
theorem Facts.Count (h : _root_.Facts) : Count.Facts := …  -- left out, as it's much like another proof
theorem Facts.Goer (h : _root_.Facts) : Goer.Facts := …  -- left out, as it's much like another proof
theorem Facts.Pair (h : _root_.Facts) : Pair.Facts := …  -- left out, as it's much like another proof
theorem Facts.Blk (h : _root_.Facts) : Blk.Facts := …  -- left out, as it's much like another proof
theorem Facts.Lower (h : _root_.Facts) : Lower.Facts := …  -- left out, as it's much like another proof
theorem Facts.Det (h : _root_.Facts) : Det.Facts := …  -- left out, as it's much like another proof
theorem Facts.Upper (h : _root_.Facts) : Upper.Facts :=
  ⟨h.2.2.2.2.2.2.2.2.2.2.2.2.2.2.2.2.2.2.2.2.2.2.2.2.2.2.2.2.2.2.2.2.2.2.2.2.2.2.2.2.2.2.2.2.2.2.2.2.2.2.1, h.2.2.2.2.2.2.2.2.2.2.2.2.2.2.2.2.2.2.2.2.2.2.2.2.2.2.2.2.2.2.2.2.2.2.2.2.2.2.2.2.2.2.2.2.2.2.2.2.2.2.2.1, h.2.2.2.2.2.2.2.2.2.2.2.2.2.2.2.2.2.2.2.2.2.2.2.2.2.2.2.2.2.2.2.2.2.2.2.2.2.2.2.2.2.2.2.2.2.2.2.2.2.2.2.2.1, trivial⟩
theorem Facts.Main (h : _root_.Facts) : Main.Facts := …  -- left out, as it's much like another proof
section
theorem main : Facts → Claim (-83.500992) ∧ ¬Claim (-83.100664) := by
  intro h
  --> h : Facts
  refine ⟨h.Main.1.le.trans ?_, not_le.2 ((BN.upper_bound h.Orb h.Eri h.Det h.Upper).trans h.Main.2.1)⟩
  --> ⊢ Numerics.lowerb ≤ quantity
  exact (QM.regular_molecule 13 7 nuclei).le_groundEnergy_iff_states.2 fun ψ s =>
    BN.lower_state h.Base h.Point h.One h.Count h.Goer h.Orb h.Eri h.Cusp h.Pair h.Blk h.Lower ⟨s.1, s.2.1⟩ s.2.2.1 s.2.2.2
end
```
